# The two-dimensional Wigner crystal: bounds proved in Lean

## Problem

I want rigorous lower and upper bounds on the ground-state energy of the two-dimensional electron gas at a density low enough that it forms a Wigner crystal, in hartree per electron. There is one electron for each 60° rhombus of side 76.18 bohr, so the Wigner–Seitz radius is 40 bohr. You may not assume that the electrons form a lattice. The electrons are nonrelativistic, have spin 1/2 and repel as 1/r, and a rigid, uniform positive background makes the system neutral. The energy includes the background's own. The n² electrons move in a plane, and the background covers n × n cells of it, in the limit of large n.

## Result

The exact value is between -0.02490282 and -0.0243169. The bounds differ by 2.4% of the size of the lower one.

## The claim in Lean 4

```lean
import Mathlib

open MeasureTheory

abbrev Space := EuclideanSpace ℝ (Fin 2)

/-- `ψ` is a normalised state of `N` electrons, of which the first `up` have spin up. -/
def IsState (N up : ℕ) (ψ : (Fin N → Space) → ℝ) : Prop :=
  ContDiff ℝ (⊤ : ℕ∞) ψ ∧ HasCompactSupport ψ ∧
    (∀ i j : Fin N, i ≠ j → (i.val < up ↔ j.val < up) → ∀ x, ψ (x ∘ Equiv.swap i j) = -ψ x) ∧
    ∫ x, ψ x ^ 2 = 1

noncomputable def kinetic {N : ℕ} (ψ : (Fin N → Space) → ℝ) : ℝ :=
  1 / 2 * ∫ x, ∑ i, ∑ k, fderiv ℝ ψ x (Pi.single i (EuclideanSpace.single k 1)) ^ 2

/-- The mean energy of `ψ`, if particles at `x` have the potential energy `V x`. -/
noncomputable def energy {N : ℕ} (V ψ : (Fin N → Space) → ℝ) : ℝ :=
  kinetic ψ + ∫ x, V x * ψ x ^ 2

/-- The edges of a cell, which has one electron and a unit of uniform positive charge. -/
noncomputable def edge : Fin 2 → Space :=
  ![!₂[76.18, 0], !₂[38.09, 38.09 * √3]]

/-- The electric potential at `r` of the positive charge in `n` cells along each edge. -/
noncomputable def background (n : ℕ) (r : Space) : ℝ :=
  ∫ t in Set.Icc (0 : Fin 2 → ℝ) (fun _ => n), 1 / ‖r - ∑ k, t k • edge k‖

/-- The Coulomb energy of electrons at `x` and of that positive charge. -/
noncomputable def coulomb {N : ℕ} (n : ℕ) (x : Fin N → Space) : ℝ :=
  (∑ i, ∑ j ∈ Finset.Iio i, 1 / ‖x i - x j‖) - (∑ i, background n (x i)) +
    (∫ t in Set.Icc (0 : Fin 2 → ℝ) (fun _ => n), background n (∑ k, t k • edge k)) / 2

/-- At every large enough size, every state's energy per electron is at least `bound`. -/
def Claim (bound : ℝ) : Prop :=
  ∀ᶠ n : ℕ in Filter.atTop, ∀ ψ, IsState (n ^ 2) (n ^ 2 / 2) ψ →
    n ^ 2 * bound ≤ energy (coulomb n) ψ
```

## Numerical facts

These assertions were checked in ball arithmetic. The proof assumes them, as the proposition `Facts` about exact real numbers, with their definitions in the namespace `Numerics`. A body of `...` stands for an array in the certificate.

```python
# The monomials of the three inequalities. Solution.lean regenerates them and compares.
def code1_0(m: Nat) -> Nat:
    return (((((13209037706719761984 if m < 1 else 13209040493637125184) if m < 2 else (13209040891768326912 if m < 3 else 13209041289899528640)) if m < 4 else ((13209044076817920025 if m < 5 else 13209044474949121753) if m < 6 else (13209052039441920073 if m < 7 else 13209052437573121801))) if m < 8 else (((13209052835704320075 if m < 9 else 13209053233835521803) if m < 10 else (13209060002065920121 if m < 11 else 13209060400197121849)) if m < 12 else ((13209060798328320123 if m < 13 else 13209061196459521851) if m < 14 else (13209061594590720125 if m < 15 else 13209061992721921853)))) if m < 16 else ((((13209070353477120175 if m < 17 else 13209070751608321903) if m < 18 else (13209078316101120223 if m < 19 else 13209078714232321951)) if m < 20 else ((13209079112363520225 if m < 21 else 13209079510494721953) if m < 22 else (13209123703058034072 if m < 23 else 12882974624018035800))) if m < 24 else (((13209124101189235800 if m < 25 else 12882975022149237528) if m < 26 else (13209124499320434120 if m < 27 else 12882975420280435848)) if m < 28 else ((13209124897451635848 if m < 29 else 12882975818411637576) if m < 30 else (13209125295582834168 if m < 31 else 12882976216542835896)))))
# Left out here: 94 repetitive lines, which define code1_1, code1_2, code1_3, code1_4, code1_5, code1_6, code1_7, code1_8, code1_9, code1_10, code1_11, code1_12 and more.

def code32_0(m: Nat) -> Nat:
    return (((((code1_0(m) if m < 32 else code1_1(m)) if m < 64 else (code1_2(m) if m < 96 else code1_3(m))) if m < 128 else ((code1_4(m) if m < 160 else code1_5(m)) if m < 192 else (code1_6(m) if m < 224 else code1_7(m)))) if m < 256 else (((code1_8(m) if m < 288 else code1_9(m)) if m < 320 else (code1_10(m) if m < 352 else code1_11(m))) if m < 384 else ((code1_12(m) if m < 416 else code1_13(m)) if m < 448 else (code1_14(m) if m < 480 else code1_15(m))))) if m < 512 else ((((code1_16(m) if m < 544 else code1_17(m)) if m < 576 else (code1_18(m) if m < 608 else code1_19(m))) if m < 640 else ((code1_20(m) if m < 672 else code1_21(m)) if m < 704 else (code1_22(m) if m < 736 else code1_23(m)))) if m < 768 else (((code1_24(m) if m < 800 else code1_25(m)) if m < 832 else (code1_26(m) if m < 864 else code1_27(m))) if m < 896 else ((code1_28(m) if m < 928 else code1_29(m)) if m < 960 else (code1_30(m) if m < 992 else code1_31(m))))))
def code32_1(m: Nat) -> Nat:
    return ((((code1_32(m) if m < 1056 else code1_33(m)) if m < 1088 else (code1_34(m) if m < 1120 else code1_35(m))) if m < 1152 else ((code1_36(m) if m < 1184 else code1_37(m)) if m < 1216 else (code1_38(m) if m < 1248 else code1_39(m)))) if m < 1280 else (((code1_40(m) if m < 1312 else code1_41(m)) if m < 1344 else (code1_42(m) if m < 1376 else code1_43(m))) if m < 1408 else ((code1_44(m) if m < 1440 else code1_45(m)) if m < 1472 else (code1_46(m) if m < 1504 else code1_47(m)))))
def code(m: Nat) -> Nat:
    return (code32_0(m) if m < 1024 else code32_1(m))
def nM(P: Nat) -> Nat:
    return 1080 if P == 0 else 43 if P == 1 else 394
def nR(P: Nat) -> Nat:
    return 2 if P == 1 else 1
# Lower bound. Problem 0 is the pair inequality, 1 the Fourier one, 2 the one-body one.
def nE() -> Nat: ...
def nJ() -> Nat: ...
def nK() -> Nat: ...
def first(P: Nat) -> Nat: ...
def nI(P: Nat) -> Nat: ...
def pr(I: Nat) -> Nat: ...
def tl(I: Nat) -> Nat: ...
def grid(I: Nat) -> Real: ...
def knot(p: Nat) -> Real: ...
def ea(e: Nat) -> Real: ...
def fc(g: Nat, e: Nat) -> Real: ...
def sc(s: Nat) -> Real: ...
def jt(m: Nat) -> Real: ...
def size(i: Nat) -> Nat: ...
def dim(P: Nat) -> Nat: ...
def aslot(P: Nat, a: Nat) -> Nat: ...
def acode(P: Nat, s: Nat) -> Nat: ...
def slot(P: Nat, u: Nat, v: Nat, w: Nat) -> Nat: ...
def cnt(P: Nat, s: Nat) -> Nat: ...
def bk(P: Nat, s: Nat, l: Nat) -> Nat: ...
def place(P: Nat, m: Nat) -> Nat: ...
@table(3, nM(0))
def cd(P: Nat, m: Nat) -> Nat:
    return code(m + (0 if P == 0 else nM(0) if P == 1 else nM(0) + nM(1)))
def fu(c: Nat) -> Nat:
    return c % 24
def fv(c: Nat) -> Nat:
    return c // 24 % 24
def fw(c: Nat) -> Nat:
    return c // 576 % 9
def fs(c: Nat) -> Nat:
    return c // 5184 % 2
def fn(c: Nat) -> Nat:
    return c // 10368 % 10
def fa(c: Nat) -> Nat:
    return c // 103680 % 6000
def fb(c: Nat) -> Nat:
    return c // 622080000 % 640
def f1(c: Nat) -> Nat:
    return c // 398131200000 % 640
def f2(c: Nat) -> Nat:
    return c // 254803968000000 % 640
def fz(c: Nat) -> Nat:
    return c // 163074539520000000
def wt(c: Nat) -> Real:
    return (real(fz(c)) - 80) * sc(f1(c)) * sc(f2(c))
def ex(P: Nat, e: Nat) -> Real:
    return (ea(e) if e < nE() else (jt(e - nE())**2 + jt(e - nE()) * jt(e - nE() + 1) + jt(e - nE() + 1)**2) / 3) if P == 0 else 1 / (4 * ea(e)) if P == 1 else 0
def nX(a: Nat) -> Nat:
    return nE() + nJ() if a == 10 else nE()
@table(6000, nE())
def co0(a: Nat, e: Nat) -> Real:
    return fc(a // 10, e) * (1 / (1.9045 * (0.95225 * sqrt(3))) * pi / ea(e) if a % 10 == 9 else (-2 * ea(e))**(a % 10))
@table(nJ())
def co1(m: Nat) -> Real:
    return (1 - 1 / 524288 - 0.000000001) / sqrt(pi) * (jt(m + 1) - jt(m))
def co(a: Nat, e: Nat) -> Real:
    return co0(a, e) if e < nE() else co1(e - nE())
def ct(P: Nat, a: Nat) -> Real:
    return (1 / 262144 if a == 0 or a == 10 else -1 / 65536 if a == 1 else 0) if P == 0 else 0
def ld(P: Nat, a: Nat) -> Real:
    return co(a, 0) if P == 1 else ct(P, a)
def lead(P: Nat, a: Nat, r: Real) -> Real:
    return ld(P, a) * (exp(-ex(P, 0) * r**2) if P == 1 else (1 / (64 + r**2))**(2 + a % 10))
def rest(P: Nat, a: Nat, r: Real) -> Real:
    return sum(0 if e < P else abs(co(a, e)) * exp(-ex(P, e) * r**2) for e in range(nX(a)))
def tot(P: Nat, a: Nat, r: Real) -> Real:
    return abs(lead(P, a, r)) + rest(P, a, r)
def tailA(P: Nat, c: Nat, r: Real) -> Real:
    return lead(P, fa(c), r) if fn(c) == 0 and fb(c) == 9 and (P == 1 or fa(c) % 10 == 0) else 0
def tailE(P: Nat, c: Nat, r: Real) -> Real:
    return rest(P, fa(c), r) if fn(c) == 0 and fb(c) == 9 and (P == 1 or fa(c) % 10 == 0) else r**fn(c) * tot(P, fa(c), r) * (1 if fb(c) == 9 else tot(P, fb(c), r))
def me(a: Real, b: Real, e: Real, A: Real, B: Real, E: Real) -> Real:
    return abs(b) * abs(B) + (abs(a) + abs(b) + e) * E + e * (abs(A) + abs(B))
def pb(n: Nat, a: Real, b: Real) -> Real:
    return n * a**(n - 1) * b
def pe(n: Nat, a: Real, b: Real, e: Real) -> Real:
    return 0 if n == 0 else me(a**(n - 1), pb(n - 1, a, b), pe(n - 1, a, b, e), a, b, e)
def bl(p: Nat, i: Nat) -> Real:
    return 1 if i == 0 else (knot(p) + knot(p + 1)) / 2 if i == 1 else knot(p) * knot(p + 1)
@table(nK() + 3, nK() + 3, 9)
def bw(p: Nat, q: Nat, w: Nat) -> Real:
    return bl(p, w // 3) * bl(q, w % 3)
def nS(P: Nat) -> Nat:
    return nK() + 3 if P == 0 else 1
def mid(I: Nat) -> Real:
    return (grid(I) + grid(I + 1)) / 2
def rad(I: Nat) -> Real:
    return (grid(I + 1) - grid(I)) / 2
def term(P: Nat, a: Nat, r: Real, e: Nat) -> Real:
    return co(a, e) * exp(-ex(P, e) * r**2)
def atA(P: Nat, a: Nat, r: Real) -> Real:
    return sum(term(P, a, r, e) for e in range(nX(a))) + ct(P, a) * (1 / (64 + r**2))**(2 + a % 10)
def atB(P: Nat, a: Nat, r: Real, h: Real) -> Real:
    return sum(term(P, a, r, e) * -ex(P, e) for e in range(nX(a))) * (2 * r * h) + ct(P, a) * pb(2 + a % 10, 1 / (64 + r**2), -(2 * r * h) / (64 + r**2)**2)
def atE(P: Nat, a: Nat, r: Real, h: Real) -> Real:
    d = abs(2 * r * h) + h**2
    @table(nX(a))
    def T(e: Nat) -> Real:
        return term(P, a, r, e)
    @table(nX(a))
    def X(e: Nat) -> Real:
        return -ex(P, e)
    return (abs(sum(T(e) * X(e) for e in range(nX(a)))) * h**2 + sum(abs(sum(T(e) * X(e)**(2 + k) for e in range(nX(a))) / factorial(2 + k)) * d**(2 + k) for k in range(8))
        + sum(abs(T(e)) * ((abs(X(e)) * d)**(2 + 8) * exp(abs(X(e)) * d)) for e in range(nX(a)))
        + abs(ct(P, a)) * pe(2 + a % 10, 1 / (64 + r**2), -(2 * r * h) / (64 + r**2)**2, (d**2 / 64 + h**2) / (64 + r**2)**2))
@table(first(3), size(0))
def AA(I: Nat, s: Nat) -> Real:
    return 1 if acode(pr(I), s) == 9 else atA(pr(I), acode(pr(I), s), mid(I))
@table(first(3), size(0))
def AB(I: Nat, s: Nat) -> Real:
    return 0 if acode(pr(I), s) == 9 else atB(pr(I), acode(pr(I), s), mid(I), rad(I))
@table(first(3), size(0))
def AE(I: Nat, s: Nat) -> Real:
    return 0 if acode(pr(I), s) == 9 else atE(pr(I), acode(pr(I), s), mid(I), rad(I))
def monA(I: Nat, c: Nat) -> Real:
    return tailA(pr(I), c, grid(I)) if tl(I) == 1 else mid(I)**fn(c) * AA(I, aslot(pr(I), fa(c))) * AA(I, aslot(pr(I), fb(c)))
def xB(I: Nat, n: Nat, a: Nat) -> Real:
    return mid(I)**n * AB(I, a) + pb(n, mid(I), rad(I)) * AA(I, a)
def monB(I: Nat, c: Nat) -> Real:
    a = aslot(pr(I), fa(c))
    b = aslot(pr(I), fb(c))
    return 0 if tl(I) == 1 else mid(I)**fn(c) * AA(I, a) * AB(I, b) + xB(I, fn(c), a) * AA(I, b)
def monE(I: Nat, c: Nat) -> Real:
    a = aslot(pr(I), fa(c))
    b = aslot(pr(I), fb(c))
    n = fn(c)
    r = mid(I)
    h = rad(I)
    return tailE(pr(I), c, grid(I)) if tl(I) == 1 else me(r**n * AA(I, a), xB(I, n, a), me(r**n, pb(n, r, h), pe(n, r, h, 0), AA(I, a), AB(I, a), AE(I, a)), AA(I, b), AB(I, b), AE(I, b))
def monV(I: Nat, t: Real, e: Nat, c: Nat) -> Real:
    return wt(c) * (monA(I, c) + monB(I, c) * t) * (-1)**(e * fs(c))
def monM(I: Nat, c: Nat) -> Real:
    return abs(wt(c)) * monE(I, c)
@table(first(3), 2, 2, size(1))
def CC(I: Nat, t: Nat, e: Nat, s: Nat) -> Real:
    return sum(monV(I, 2 * real(t) - 1, e, cd(pr(I), bk(pr(I), s, l))) for l in range(cnt(pr(I), s)))
@table(first(3), size(2), size(2))
def EE(I: Nat, u: Nat, v: Nat) -> Real:
    return sum(monM(I, cd(pr(I), bk(pr(I), slot(pr(I), u, v, w), l))) for w in range(9) for l in range(cnt(pr(I), slot(pr(I), u, v, w))))
@table(first(3), size(2))
def MG(I: Nat, u: Nat) -> Real:
    return sum(EE(I, u, v) + EE(I, v, u) for v in range(dim(pr(I)))) / 2
def entry(I: Nat, t: Nat, e: Nat, p: Nat, q: Nat, u: Nat, v: Nat) -> Real:
    return sum(CC(I, t, e, slot(pr(I), u, v, w)) * bw(p, q, w) for w in range(9)) - (MG(I, u) if u == v else 0)
assert all(0 < ea(e) and fc(1, e) == 0 for e in range(nE())) and 0 < nE() and sum(fc(2, e) for e in range(nE())) == 1  #ea
assert 0 < jt(0) and all(jt(m) <= jt(m + 1) for m in range(nJ()))  #jt
assert sc(0) == 1 and sc(1) == 80 and 0 < sc(3)  #sc
assert knot(0) == 0 and knot(1) == 0 and knot(nK() + 2) == 1 and all(knot(p) <= knot(p + 1) for p in range(nK() + 3))  #kn
assert all(grid(first(P)) == 0 and tl(first(P) + (nI(P) + 1)) == 1 and all(tl(first(P) + i) == 0 for i in range(nI(P) + 1)) and all(pr(first(P) + i) == P and first(P) + i < first(3) for i in range(nI(P) + 2 - P // 2)) for P in range(3)) and grid(first(2) + (nI(2) + 1)) == 1  #gr
assert all(bk(P, slot(P, u, v, w), l) < nM(P) and fu(cd(P, bk(P, slot(P, u, v, w), l))) == u and fv(cd(P, bk(P, slot(P, u, v, w), l))) == v and fw(cd(P, bk(P, slot(P, u, v, w), l))) == w and place(P, bk(P, slot(P, u, v, w), l)) == l for P in range(3) for u in range(dim(P)) for v in range(dim(P)) for w in range(9) for l in range(cnt(P, slot(P, u, v, w))))  #b1
assert all(fu(cd(P, m)) < dim(P) and fv(cd(P, m)) < dim(P) and place(P, m) < cnt(P, slot(P, fu(cd(P, m)), fv(cd(P, m)), fw(cd(P, m)))) and bk(P, slot(P, fu(cd(P, m)), fv(cd(P, m)), fw(cd(P, m))), place(P, m)) == m for P in range(3) for m in range(nM(P)))  #b2
assert all(acode(P, aslot(P, fa(cd(P, m)))) == fa(cd(P, m)) and acode(P, aslot(P, fb(cd(P, m)))) == fb(cd(P, m)) and fa(cd(P, m)) != 9 for P in range(3) for m in range(nM(P)))  #sl
assert all(fn(cd(P, m)) == 0 or (P == 0 and fa(cd(P, m)) == 1 and fn(cd(P, m)) == 1) or ld(P, fa(cd(P, m))) == 0 for P in range(2) for m in range(nM(P)))  #ld
assert all(0 < grid(first(P) + (nI(P) + 1)) and all(e < P or 7 <= (ex(P, e) - P * ex(P, 0)) * grid(first(P) + (nI(P) + 1))**2 for e in range(nE() + (1 - P) * nJ())) for P in range(2)) and all(fa(cd(1, m)) != 10 and fb(cd(1, m)) == 9 for m in range(nM(1)))  #dc
assert 8 <= grid(first(0) + (nI(0) + 1))  #r8
assert all(abs(atB(0, 0, mid(first(0) + i), rad(first(0) + i))) + atE(0, 0, mid(first(0) + i), rad(first(0) + i)) <= atA(0, 0, mid(first(0) + i)) for i in range(nI(0) + 1)) and rest(0, 0, grid(first(0) + (nI(0) + 1))) <= lead(0, 0, grid(first(0) + (nI(0) + 1)))  #w
assert all(psd(dim(pr(I)), lambda u, v: (1 if u == v else 0) if u < e * nR(pr(I)) or v < e * nR(pr(I)) else entry(I, t, e, p, q, u, v)) for I in range(first(3)) for t in range(2) for p in range(nS(pr(I))) for q in range(nS(pr(I))) for e in range(2))  #ps
lowB = -0.02490282
assert 40 * lowB <= show(sc(2) - 5 * sc(3) - (1 - 1 / 524288 - 0.000000001) / sqrt(pi) * (jt(0) + 1 / (1.9045 * (0.95225 * sqrt(3))) * pi / jt(0) + 0.000000001) - 9 / 1048576 - 0.000000006)  #fin
# Upper bound. fl(0), fl(1), fl(2) are the filters B, C, A, and fq is the quadratic shear.
def fl(v: Nat, a: Nat) -> Real: ...
def fq(a: Nat, b: Nat) -> Real: ...
def iv(v: Nat, i: Nat, j: Nat) -> Real: ...
def eig(k: Nat) -> Real: ...
def cap(k: Nat) -> Real: ...
def cut(k: Nat) -> Real: ...
def nT(i: Nat) -> Nat: ...
def tq(m: Nat) -> Real: ...
@table(81, 81)
def Qs(a: Nat, b: Nat) -> Real:
    return fq(a, b) + fq(b, a)
@table(361, 2, 81)
def JJ(k: Nat, s: Nat, a: Nat) -> Nat:
    return a if s == 0 else (k // 19 + a // 9 - 9) * 9 + (k % 19 + a % 9 - 9) if 9 <= k // 19 + a // 9 and k // 19 + a // 9 < 18 and 9 <= k % 19 + a % 9 and k % 19 + a % 9 < 18 else 81 + a
def sgn(k: Nat, s: Nat) -> Real:
    return 1 if s == 0 else 0 if k == 180 else -1
@table(361, 3, 162)
def vec(k: Nat, v: Nat, i: Nat) -> Real:
    return sum(sgn(k, s) * fl(v, a) if JJ(k, s, a) == i else 0 for s in range(2) for a in range(81))
@table(361, 162, 162)
def q1(k: Nat, i: Nat, j: Nat) -> Real:
    return sum(sum(sgn(k, s) * Qs(a, b) if JJ(k, s, b) == j else 0 for b in range(81)) if JJ(k, s, a) == i else 0 for s in range(2) for a in range(81))
@table(361, 162, 162)
def q2(k: Nat, i: Nat, j: Nat) -> Real:
    return sum(q1(k, i, l) * q1(k, l, j) for l in range(162))
@table(361, 162, 162)
def q4(k: Nat, i: Nat, j: Nat) -> Real:
    return sum(q2(k, i, l) * q2(k, l, j) for l in range(162))
def qp(k: Nat, n: Nat, i: Nat, j: Nat) -> Real:
    return (1 if i == j else 0) if n == 0 else q1(k, i, j) if n == 1 else q2(k, i, j) if n == 2 else q4(k, i, j)
def top2(n: Nat) -> Nat:
    return 4 if 4 <= n else 2 if 2 <= n else n
@table(361, 9)
def trq(k: Nat, n: Nat) -> Real:
    return sum(qp(k, top2(n), i, j) * qp(k, n - top2(n), j, i) for i in range(162) for j in range(162))
@table(361, 2, 16, 162)
def kry(k: Nat, v: Nat, n: Nat, i: Nat) -> Real:
    return vec(k, v, i) if n == 0 else sum(q1(k, i, ((a * 3 + b) * 3 + c) * 3 + d) * kry(k, v, n - 1, ((a * 3 + b) * 3 + c) * 3 + d) for a in range(6) for b in range(3) for c in range(3) for d in range(3))
@table(361, 2, 2, 16)
def mom(k: Nat, u: Nat, v: Nat, n: Nat) -> Real:
    return sum(vec(k, u, i) * kry(k, v, n, i) for i in range(162))
@table(361, 3)
def vr(k: Nat, v: Nat) -> Real:
    return sum(vec(k, v, i)**2 for i in range(162))
def rsv(k: Nat, u: Nat, v: Nat, l: Real) -> Real:
    return sum(l**n * mom(k, u, v, n) for n in range(16))
def rse(k: Nat, u: Nat, v: Nat, l: Real) -> Real:
    return (vr(k, u) + vr(k, v)) / 2 * ((abs(l) * eig(k))**16 / (1 - abs(l) * eig(k)))
def lz(k: Nat, l: Real) -> Real:
    return (sum(l**(n + 1) * trq(k, n + 1) / (n + 1) for n in range(6)) + l**2 * rsv(k, 0, 0, l)) / 2
def lze(k: Nat, l: Real) -> Real:
    return (l**6 * trq(k, 6) * (abs(l) * eig(k)) / (1 - abs(l) * eig(k)) + l**2 * rse(k, 0, 0, l)) / 2
def slo(k: Nat) -> Real:
    return vr(k, 1) / 2
def mgU(k: Nat, l: Real, s: Real, y: Real, d: Real) -> Real:
    S = rsv(k, 1, 1, l)
    e = rse(k, 1, 1, l)
    return exp(lz(k, l) + lze(k, l)) * (exp(-(s * max(abs(y + l * rsv(k, 0, 1, l)) - abs(l) * rse(k, 0, 1, l) - d, 0)**2 / (1 + 2 * s * (S + e)))) / sqrt(1 + 2 * s * max(S - e, slo(k))))
def mgL(k: Nat, l: Real, s: Real, y: Real) -> Real:
    S = rsv(k, 1, 1, l)
    e = rse(k, 1, 1, l)
    return exp(lz(k, l) - lze(k, l)) * (exp(-(s * (abs(y + l * rsv(k, 0, 1, l)) + abs(l) * rse(k, 0, 1, l))**2 / (1 + 2 * s * max(S - e, slo(k))))) / sqrt(1 + 2 * s * (S + e)))
def eff(k: Nat, t: Real) -> Real:
    return t**2 / (1 + 2 * t**2 * vr(k, 2))
def ctr(k: Nat, t: Real, x: Real) -> Real:
    return x / max(1 + 2 * eff(k, t) * vr(k, 0), 3.2 * eff(k, t) * abs(x) * eig(k))
def tilt(k: Nat, t: Real, x: Real, j: Nat) -> Real:
    return (real(j) - 2) * (t / sqrt(1 + 2 * t**2 * vr(k, 2))) - 2 * eff(k, t) * ctr(k, t, x)
def pref(k: Nat, t: Real, x: Real, j: Nat) -> Real:
    c = ctr(k, t, x)
    r = sqrt(1 + 2 * t**2 * vr(k, 2))
    return exp(eff(k, t) * c * (c - 2 * x) + (real(j) - 2) * (t / r) * (x - c)) / r
def tU(k: Nat, t: Real, x: Real, y: Real, j: Nat) -> Real:
    return pref(k, t, x, j) * mgU(k, tilt(k, t, x, j), t**2, y, 0)
def tL(k: Nat, t: Real, x: Real, y: Real, j: Nat) -> Real:
    return pref(k, t, x, j) * mgL(k, tilt(k, t, x, j), t**2, y)
def gU(k: Nat, t: Real, x: Real, y: Real) -> Real:
    return 7 / 12 * (tU(k, t, x, y, 0) + tU(k, t, x, y, 4)) + 13 / 2 * tU(k, t, x, y, 2) - 10 / 3 * (tL(k, t, x, y, 1) + tL(k, t, x, y, 3))
def gL(k: Nat, t: Real, x: Real, y: Real) -> Real:
    return 3 * tL(k, t, x, y, 2) - (tU(k, t, x, y, 1) + tU(k, t, x, y, 3))
def big(k: Nat, t: Real, x: Real, y: Real, d: Real) -> Real:
    return t * (1 + 1 / (2 * t**2 * vr(k, 2))) * (1 + 1 / (2 * t**2 * slo(k))) * pref(k, t, x, 2) * exp(abs(tilt(k, t, x, 2)) * d) * mgU(k, tilt(k, t, x, 2), t**2, y, d)
def mil(S: Real, l: Real, L: Real) -> Real:
    return exp(l**2 * S / 2 - l * L) / (l * sqrt(2 * pi * S))
def lx(k: Nat, L: Real) -> Real:
    return min(0.97 * L / (vr(k, 0) + vr(k, 2)), 0.7 / eig(k))
def tX(k: Nat, s: Real, L: Real) -> Real:
    return mil(vr(k, 2), lx(k, L), L) * mgU(k, s * lx(k, L), 0, 0, 0)
def tY(k: Nat, L: Real) -> Real:
    return mil(vr(k, 1), L / vr(k, 1), L)
def huge(k: Nat) -> Real:
    return tX(k, 1, 3.1) + tX(k, -1, 3.1) + tY(k, 3.1) + tY(k, 3.1)
prel = show(tX(199, 1, 1.844))
pbad = show(tX(180, 1, 1.694) + tX(180, -1, 1.694) + tY(180, 1.589) + tY(180, 1.589) + prel)
def Rx(k: Nat) -> Real:
    return 1.9045 * (9 - real(k // 19)) + 0.95225 * (9 - real(k % 19))
def Ry(k: Nat) -> Real:
    return 0.95225 * sqrt(3) * (9 - real(k % 19))
def Rn(k: Nat) -> Real:
    return sqrt(Rx(k)**2 + Ry(k)**2)
def tm(m: Nat) -> Real:
    return sqrt((tq(m)**2 + tq(m) * tq(m + 1) + tq(m + 1)**2) / 3)
def wq(m: Nat) -> Real:
    return (tq(m + 1) - tq(m)) * (2 * tq(m) + tq(m + 1)) / (3 * (tq(m) + tq(m + 1)))
def cvU(k: Nat) -> Real:
    @table(nT(1) + 1)
    def G(m: Nat) -> Real:
        return gU(k, tq(m), Rx(k), Ry(k))
    return sum((tq(m + 1) - tq(m) - wq(m)) * G(m) + wq(m) * G(m + 1) for m in range(nT(1))) + big(k, tq(nT(1)), Rx(k), Ry(k), 0)
def pairU(k: Nat) -> Real:
    return cvU(k) + abs(cap(k) - sqrt(pi) / 2 / (Rn(k) + 4.4)) * (pbad + pbad) + sqrt(pi) / 2 / (Rn(k) + 4.4) * huge(k) + (big(180, cut(k), Rx(k), Ry(k), 0.15) + big(180, cut(k), -Rx(k), -Ry(k), 0.15))
def vL(r: Real) -> Real:
    return sum((tq(m + 1) - tq(m)) * exp(-tm(m)**2 * r**2) for m in range(nT(0)))
def pairL(k: Nat) -> Real:
    return sum((tq(m + 1) - tq(m)) * gL(189, tm(m), Rx(k), Ry(k)) for m in range(nT(0))) - abs(vL(max(Rn(k) - 4.4, 0)) - vL(Rn(k) + 2.7)) * (pbad + pbad) - vL(0) * huge(189)
potB = show((sum(0 if k == 180 else pairU(k) for k in range(361)) - sum(pairL(k) for k in range(361)) + 0.00003 - 1 / (1.9045 * (0.95225 * sqrt(3))) * pi / 0.4) / sqrt(pi))
@table(3, 121, 121)
def ip(v: Nat, i: Nat, j: Nat) -> Real:
    return iv(v, i, j) if 12 <= i and i <= 104 and 12 <= j and j <= 104 else 0
def ish(v: Nat, k: Nat, a: Nat) -> Real:
    return ip(v, k // 109 + a // 9, k % 109 + a % 9)
def icv(f: Nat, v: Nat, k: Nat) -> Real:
    return sum(fl(f, a) * ish(v, k, a) for a in range(81))
def inm(v: Nat) -> Real:
    return sqrt(sum(ish(v, k, 40)**2 for k in range(11881)))
@table(81, 11881)
def iq(a: Nat, k: Nat) -> Real:
    return sum(Qs(a, b) * ip(1, k // 109 + b // 9 + 4 - a // 9, k % 109 + b % 9 + 4 - a % 9) for b in range(81))
kinQ = sum(sum(iq(a, k) * iq(b, k) for k in range(11881)) * sum(ish(2, k, a) * ish(2, k, b) for k in range(11881)) for a in range(81) for b in range(81))
kinB = show((inm(2) + 0.000001)**2 + ((inm(1) + 0.000001)**2 + (inm(0) + 0.000001)**2 + (1.0001 * kinQ + 0.0001)))
assert all(0 < eig(k) and trq(k, 8) <= eig(k)**8 and 0 < vr(k, 0) and 0 < vr(k, 1) and (4 * eig(k))**2 <= vr(k, 2) for k in range(361))  #ei
assert tq(0) == 0 and all(0 <= tq(m) and tq(m) < tq(m + 1) for m in range(nT(1))) and nT(0) <= nT(1) and tq(nT(0)) <= 0.4 and 0 < tq(nT(1))  #tq
assert all(0 < cut(k) and 0 < cap(k) and (1 <= cap(k) and cut(k) <= cap(k) or sqrt(pi) / 2 <= cap(k) * sqrt(max(abs(Rx(k)) - 1.904, 0)**2 + max(abs(Ry(k)) - 1.8, 0)**2)) for k in range(361))  #cp
assert all(sum(abs(fl(v + 1, a)) for a in range(81)) + 0.001 <= 2 * abs(fl(v + 1, 40)) and sqrt(sum(((1 if k == 5940 else 0) - icv(v + 1, v + 1, k))**2 for k in range(11881))) <= 0.0000000000001 for v in range(2))  #dd
assert sum(abs(fl(0, a)) for a in range(81)) <= 1 and all(sum(abs(Qs(a, b)) for b in range(81)) <= 1 for a in range(81)) and inm(1) <= 10 and sqrt(sum((icv(0, 1, k) - icv(2, 0, k))**2 for k in range(11881))) <= 0.0000000000001  #rs
upB = -0.0243169
assert show(potB + (kinB / 4 + 662 * pbad + 757 * (pbad + prel)) / 80 + 0.000001) < 40 * upB  #fin
```

The certificate's arrays, by value or by size: nE = 27; nJ = 2699; nK = 4; knot = [0.0, 0.0, 0.06355175990531624, 0.15067680185167182, 0.2936924556769619, 0.5456475802787225, 1.0, 1.0]; ea: 27; fc: 600 × 27; sc: 720; jt: 2700; grid: 27099; first = [0, 15017, 24067, 27098]; nI = [15015, 9048, 3030]; pr: 27099; tl: 27099; aslot: 3 × 6000; acode: 3 × 999; slot: 3 × 24 × 24 × 9; cnt: 3 × 2000; bk: 3 × 2000 × 300; place: 3 × 1080; dim = [11, 7, 11]; size = [73, 162, 11]; fl: 3 × 81; fq: 81 × 81; iv: 3 × 117 × 117; eig: 361; cap: 361; cut: 361; nT = [4025, 5803]; tq: 5804.

The calls to `show` printed:

```text
[-0.9961125052320660022587911 +/- 3.34e-26]
[2.358179162839591615538280e-6 +/- 1.36e-31]
[4.562488161489481925822120e-6 +/- 5.41e-32]
[-1.044508418872823824388720 +/- 3.16e-25]
[22.95300002566517568292563 +/- 3.46e-25]
[-0.9726760523885273610582564 +/- 1.94e-26]
```

## Proof

Comments that start with `-->` or `/->` are Lean's own output: what is new in the first goal and its hypotheses before the next tactic, apart from very long entries. In them, … is a subterm that hasn't changed since that goal or hypothesis was last shown.

```lean
/-! ## Units of 40 bohr, the Gaussian decomposition of 1/r, boundary estimates -/
section
open MeasureTheory Finset Filter Topology Real ComplexConjugate
noncomputable section
namespace WC
abbrev T2 := Fin 2 → ℝ
def hh : ℝ := 0.95225 * √3
def dens : ℝ := 1 / (1.9045 * hh)
lemma hh_bd : 1.6493 ≤ hh ∧ hh ≤ 1.6494 := by
  have := Real.sq_sqrt (show (0:ℝ) ≤ 3 by norm_num); have := sqrt_nonneg 3
  --> this✝ : √3 ^ 2 = 3;  this : 0 ≤ √3
  unfold hh; /-> ⊢ 1.6493 ≤ 0.95225 * √3 ∧ 0.95225 * √3 ≤ 1.6494 -/ constructor <;> nlinarith
lemma hh_pos : 0 < hh := by linarith [hh_bd.1]
lemma dens_pos : 0 < dens := by have := hh_pos; unfold dens; /-> this : 0 < hh  ⊢ 0 < 1 / (1.9045 * hh) -/ positivity
lemma dens_le : dens * π ≤ 1.01 := by
  rw [dens, one_div_mul_eq_div, div_le_iff₀] <;> linarith [hh_bd.1, pi_lt_d2]
def Lm (t : T2) : ℂ := ⟨1.9045 * t 0 + 0.95225 * t 1, hh * t 1⟩
@[fun_prop] lemma Lm_cont : Continuous Lm := by
  unfold Lm; simp only [Complex.mk_eq_add_mul_I]; /-> ⊢ Continuous fun t => ↑(1.9045 * t 0 + 0.95225 * t 1) + ↑(hh * t 1) * Complex.I -/ fun_prop
@[fun_prop] lemma Lm_meas : Measurable Lm := Lm_cont.measurable
lemma Lm_sub (s t : T2) : Lm (s - t) = Lm s - Lm t := by
  apply Complex.ext <;> simp [Lm] <;> ring
lemma Lm_surj (z : ℂ) : ∃ t, Lm t = z := by
  have := hh_pos
  --> this : 0 < hh
  refine ⟨![(z.re - 0.95225 * (z.im / hh)) / 1.9045, z.im / hh], ?_⟩
  --> ⊢ Lm ![(z.re - 0.95225 * (z.im / hh)) / 1.9045, z.im / hh] = z
  apply Complex.ext <;> simp [Lm]
  --> ⊢ 1.9045 * ((z.re - 0.95225 * (z.im / hh)) / 1.9045) + 0.95225 * (z.im / hh) = z.re
  ring; /-> ⊢ hh * (z.im / hh) = z.im -/ field_simp
lemma Lm_le (t : T2) : ‖Lm t‖ ≤ 5 * ‖t‖ := by
  have a := abs_le.1 (norm_le_pi_norm t 0); have b := abs_le.1 (norm_le_pi_norm t 1)
  --> a : -‖t‖ ≤ t 0 ∧ t 0 ≤ ‖t‖;  b : -‖t‖ ≤ t 1 ∧ t 1 ≤ ‖t‖
  have := hh_bd
  --> this : 1.6493 ≤ hh ∧ hh ≤ 1.6494
  have : |(Lm t).re| ≤ 3 * ‖t‖ := by simp only [Lm, abs_le]; /-> ⊢ -(3 * ‖t‖) ≤ 1.9045 * t 0 + 0.95225 * t 1 ∧ 1.9045 * t 0 + 0.95225 * t 1 ≤ 3 * ‖t‖ -/ constructor <;> linarith
  have : |(Lm t).im| ≤ 2 * ‖t‖ := by simp only [Lm, abs_le]; /-> ⊢ -(2 * ‖t‖) ≤ hh * t 1 ∧ hh * t 1 ≤ 2 * ‖t‖ -/ constructor <;> nlinarith
  linarith [Complex.norm_le_abs_re_add_abs_im (Lm t)]
lemma le_Lm (t : T2) (k) : |t k| ≤ ‖Lm t‖ := by
  have a := abs_le.1 (Complex.abs_re_le_norm (Lm t)); have b := abs_le.1 (Complex.abs_im_le_norm (Lm t))
  --> a : -‖Lm t‖ ≤ (Lm t).re ∧ (Lm t).re ≤ ‖Lm t‖;  b : -‖Lm t‖ ≤ (Lm t).im ∧ (Lm t).im ≤ ‖Lm t‖
  have := hh_bd; have := norm_nonneg (Lm t)
  --> this✝ : 1.6493 ≤ hh ∧ hh ≤ 1.6494;  this : 0 ≤ ‖Lm t‖
  generalize ‖Lm t‖ = r at *
  --> r : ℝ;  a : -r ≤ (Lm t).re ∧ (Lm t).re ≤ r;  b : -r ≤ (Lm t).im ∧ (Lm t).im ≤ r;  this : 0 ≤ r
  --> ⊢ |t k| ≤ r
  simp only [Lm] at a b
  --> a : -r ≤ 1.9045 * t 0 + 0.95225 * t 1 ∧ 1.9045 * t 0 + 0.95225 * t 1 ≤ r
  --> b : -r ≤ hh * t 1 ∧ hh * t 1 ≤ r
  have : -r ≤ t 1 * 1.5 ∧ t 1 * 1.5 ≤ r := by constructor <;> nlinarith
  revert k; simp only [Fin.forall_fin_two, abs_le]; /-> ⊢ (-r ≤ t 0 ∧ t 0 ≤ r) ∧ -r ≤ t 1 ∧ t 1 ≤ r -/ and_intros <;> linarith
lemma Lm_map : volume.map Lm = ENNReal.ofReal dens • volume := by
  let M : Matrix (Fin 2) (Fin 2) ℝ := !![1.9045, 0.95225; 0, hh]
  have d : M.det⁻¹ = dens := by simp [M, dens]
  have : Lm = Complex.measurableEquivPi.symm ∘ Matrix.toLin' M := by
    ext t; /-> t : T2  ⊢ Lm t = (⇑Complex.measurableEquivPi.symm ∘ ⇑(Matrix.toLin' M)) t -/ apply Complex.ext <;> simp [Lm, M, Matrix.vecHead, Matrix.vecTail]
  rw [this, ← Measure.map_map (by fun_prop) (LinearMap.continuous_on_pi _).measurable,
    Real.map_matrix_volume_pi_eq_smul_volume_pi (inv_pos.1 (d ▸ dens_pos)).ne', Measure.map_smul,
    Complex.volume_preserving_equiv_pi.symm.map_eq, d, abs_of_pos dens_pos]
lemma int_Lm {f : ℂ → ℂ} (hf : Measurable f) (z) : ∫ s, f (z - Lm s) = dens * ∫ w, f w := by
  rw [← integral_map (f := fun w => f (z - w)) Lm_meas.aemeasurable (Measurable.aestronglyMeasurable (by fun_prop)), Lm_map]
  --> ⊢ ∫ (y : ℂ), f (z - y) ∂ENNReal.ofReal dens • volume = ↑dens * ∫ (w : ℂ), f w
  simp [dens_pos.le, integral_sub_left_eq_self]
lemma int_LmR {f : ℂ → ℝ} (hf : Measurable f) (z) : ∫ s, f (z - Lm s) = dens * ∫ w, f w := by
  have := int_Lm (f := fun w => f w) (by fun_prop) z
  --> this : ∫ (s : T2), ↑(f (z - Lm s)) = ↑dens * ∫ (w : ℂ), ↑(f w)
  simp only [integral_complex_ofReal] at this; /-> this : ↑(∫ (x : T2), f (z - Lm x)) = ↑dens * ↑(∫ (x : ℂ), f x) -/ exact_mod_cast this
lemma itg_Lm {E} [NormedAddCommGroup E] {f : ℂ → E} (hf : Integrable f) (z) : Integrable fun s => f (z - Lm s) :=
  Integrable.comp_measurable (g := fun w => f (z - w)) (Lm_map ▸ (hf.comp_sub_left z).smul_measure (by simp)) Lm_meas
def g (t : ℝ) (z : ℂ) : ℝ := exp (-t ^ 2 * ‖z‖ ^ 2)
@[fun_prop] lemma g_cont {α} [TopologicalSpace α] {a : α → ℝ} {b : α → ℂ} (h : Continuous a) (k : Continuous b) :
    Continuous fun x => g (a x) (b x) := by unfold g; /-> ⊢ Continuous[inst✝, _] fun x => rexp (-a x ^ 2 * ‖b x‖ ^ 2) -/ fun_prop
@[fun_prop] lemma g_meas {α} [MeasurableSpace α] {a : α → ℝ} {b : α → ℂ} (h : Measurable a) (k : Measurable b) :
    Measurable fun x => g (a x) (b x) := by unfold g; /-> ⊢ Measurable fun x => rexp (-a x ^ 2 * ‖b x‖ ^ 2) -/ fun_prop
lemma g_pos {t z} : 0 < g t z := exp_pos _
lemma g_le {t z} : g t z ≤ 1 := by simp [g]; /-> ⊢ 0 ≤ t ^ 2 * ‖z‖ ^ 2 -/ positivity
@[simp] lemma g_abs {t z} : |g t z| = g t z := abs_of_pos g_pos
lemma int_g {t} (h : 0 < t) : ∫ z, g t z = π / t ^ 2 := by
  simpa [g] using GaussianFourier.integral_rexp_neg_mul_sq_norm (V := ℂ) (pow_pos h 2)
lemma itg_g {t} (h : 0 < t) : Integrable (g t) := .of_integral_ne_zero (by rw [int_g h]; /-> ⊢ π / t ^ 2 ≠ 0 -/ positivity)
lemma int_gL {t} (h : 0 < t) (z) : ∫ s, g t (z - Lm s) = dens * π / t ^ 2 := by
  rw [int_LmR (by fun_prop), int_g h]; /-> ⊢ dens * (π / t ^ 2) = dens * π / t ^ 2 -/ ring
lemma int_t (z) : ∫ t in Set.Ioi 0, g t z = √π / 2 * ‖z‖⁻¹ := by
  convert integral_gaussian_Ioi (‖z‖ ^ 2) using 1
  --> ⊢ ∫ (t : ℝ) in Set.Ioi 0, g t z = ∫ (x : ℝ) in Set.Ioi 0, rexp (-‖z‖ ^ 2 * x ^ 2)
  · simp [g, mul_comm]
  --> ⊢ √π / 2 * ‖z‖⁻¹ = √(π / ‖z‖ ^ 2) / 2
  · simp; /-> ⊢ √π / 2 * ‖z‖⁻¹ = √π / ‖z‖ / 2 -/ ring
lemma itg_t {z} (h : z ≠ 0) : Integrable (g · z) (volume.restrict (Set.Ioi 0)) := .of_integral_ne_zero (by rw [int_t]; /-> ⊢ √π / 2 * ‖z‖⁻¹ ≠ 0 -/ positivity)
def box (n : ℕ) : Set T2 := Set.Icc 0 fun _ => n
def bx (n : ℕ) : Measure T2 := volume.restrict (box n)
instance (n) : IsFiniteMeasure (bx n) := isFiniteMeasure_restrict.2 isCompact_Icc.measure_ne_top
@[simp] lemma bx_univ (n) : (bx n).real Set.univ = n ^ 2 := by simp [bx, box, Measure.real, Real.volume_Icc_pi]
def bgp (n) (f : ℂ → ℝ) (z : ℂ) := ∫ s, f (z - Lm s) ∂bx n
def bb (n) (f : ℂ → ℝ) := ∫ s, bgp n f (Lm s) ∂bx n
variable {ι : Type} [Fintype ι] [DecidableEq ι]
def PS (f : ℂ → ℝ) (z : ι → ℂ) := ∑ i, ∑ j ∈ univ.erase i, f (z i - z j)
def En (n) (f : ℂ → ℝ) (z : ι → ℂ) := PS f z - 2 * ∑ i, bgp n f (z i) + bb n f
def cv (z : ℂ) := ‖z‖⁻¹
@[fun_prop] lemma cv_meas : Measurable cv := by unfold cv; /-> ⊢ Measurable fun z => ‖z‖⁻¹ -/ fun_prop
lemma cv_nn {z} : 0 ≤ cv z := by simp [cv]
lemma cv_loc : LocallyIntegrable cv :=
  locallyIntegrable_of_norm_le_rpow (C := 1) (α := 1) (by simp) (by simp) (by simp [cv, rpow_neg_one]) cv_meas.aestronglyMeasurable
lemma cv_dom : ∃ f : ℂ → ℝ, Measurable f ∧ Integrable f ∧ (∀ z, 0 ≤ f z) ∧ ∀ z, ‖cv z‖ ≤ f z + 1 := by
  refine ⟨(Metric.closedBall 0 1).indicator cv, cv_meas.indicator measurableSet_closedBall,
    (cv_loc.integrableOn_isCompact (isCompact_closedBall _ _)).integrable_indicator measurableSet_closedBall,
    Set.indicator_nonneg fun _ _ => cv_nn, fun z => ?_⟩
  --> z : ℂ  ⊢ ‖cv z‖ ≤ (Metric.closedBall 0 1).indicator cv z + 1
  by_cases h : ‖z‖ ≤ 1 <;> simp [Set.indicator, h, cv]
  --> h : ¬‖z‖ ≤ 1  ⊢ ‖z‖⁻¹ ≤ 1
  exact inv_le_one_of_one_le₀ (not_le.1 h).le
macro "aesm" : tactic => `(tactic| exact Measurable.aestronglyMeasurable (by fun_prop))
lemma itg_cv (n z) : Integrable (fun s => cv (z - Lm s)) (bx n) := by
  obtain ⟨f, -, a, -, b⟩ := cv_dom
  --> f : ℂ → ℝ;  a : Integrable f volume;  b : ∀ (z : ℂ), ‖cv z‖ ≤ f z + 1
  exact (Integrable.add (μ := bx n) (itg_Lm a z).restrict (integrable_const 1)).mono' (by aesm) (ae_of_all _ fun _ => b _)
lemma bgp_cv (n) : ∃ C, ∀ z, ‖bgp n cv z‖ ≤ C := by
  obtain ⟨f, m, a, p, b⟩ := cv_dom
  --> f : ℂ → ℝ;  m : Measurable f;  a : Integrable f volume;  p : ∀ (z : ℂ), 0 ≤ f z
  --> b : ∀ (z : ℂ), ‖cv z‖ ≤ f z + 1
  refine ⟨dens * (∫ w, f w) + n ^ 2, fun z => ?_⟩
  --> z : ℂ  ⊢ ‖bgp n cv z‖ ≤ (dens * ∫ (w : ℂ), f w) + ↑n ^ 2
  have i : Integrable _ (bx n) := (itg_Lm a z).restrict
  --> i : Integrable (fun s => f (z - Lm s)) (bx n)
  refine (norm_integral_le_of_norm_le (i.add (integrable_const 1)) (ae_of_all _ fun _ => b _)).trans ?_
  --> ⊢ ∫ (x : T2), ((fun s => f (z - Lm s)) + fun x => 1) x ∂bx n ≤ (dens * ∫ (w : ℂ), f w) + ↑n ^ 2
  rw [integral_add' i (integrable_const _), ← int_LmR m z]
  --> ⊢ ∫ (a : T2), f (z - Lm a) ∂bx n + ∫ (a : T2), 1 ∂bx n ≤ (∫ (s : T2), f (z - Lm s)) + ↑n ^ 2
  simp; /-> ⊢ ∫ (a : T2), f (z - Lm a) ∂bx n ≤ ∫ (a : T2), f (z - Lm a) -/ exact setIntegral_le_integral (itg_Lm a z) (ae_of_all _ fun _ => p _)
lemma meas_int {α β} [MeasurableSpace α] [MeasurableSpace β] {μ : Measure β} [SFinite μ] {f : α → β → ℝ}
    (h : Measurable fun p : α × β => f p.1 p.2) : Measurable fun a => ∫ b, f a b ∂μ :=
  h.stronglyMeasurable.integral_prod_right'.measurable
@[fun_prop] lemma bgp_cv_meas (n) : Measurable (bgp n cv) := meas_int (by fun_prop)
@[fun_prop] lemma bgp_meas {α} [MeasurableSpace α] {a : α → ℝ} {b : α → ℂ} (n) (h : Measurable a) (k : Measurable b) :
    Measurable fun x => bgp n (g (a x)) (b x) := meas_int (by fun_prop)
lemma bb_meas (n) : Measurable fun t => bb n (g t) := meas_int (bgp_meas n (by fun_prop) (by fun_prop))
lemma bgp_nn {n t z} : 0 ≤ bgp n (g t) z := integral_nonneg fun _ => g_pos.le
lemma bb_nn {n t} : 0 ≤ bb n (g t) := integral_nonneg fun _ => bgp_nn
lemma bgp_le {t} (h : 0 < t) (n z) : bgp n (g t) z ≤ dens * π / t ^ 2 :=
  int_gL h z ▸ setIntegral_le_integral (itg_Lm (itg_g h) z) (ae_of_all _ fun _ => g_pos.le)
lemma PS_nn {t} {z : ι → ℂ} : 0 ≤ PS (g t) z := sum_nonneg fun _ _ => sum_nonneg fun _ _ => g_pos.le
lemma sum_swap {M} [AddCommMonoid M] (f : ι → ι → M) : ∑ i, ∑ j ∈ univ.erase i, f i j = ∑ i, ∑ j ∈ univ.erase i, f j i :=
  sum_comm' (by simp [eq_comm])

/-- `f` is integrable with integral `v`. -/
structure HI {α 𝕜} [MeasurableSpace α] [RCLike 𝕜] (μ : Measure α) (f : α → 𝕜) (v : 𝕜) : Prop where
  i : Integrable f μ
  e : ∫ x, f x ∂μ = v
section
variable {α 𝕜 : Type} [MeasurableSpace α] [RCLike 𝕜] {μ : Measure α} {f k : α → 𝕜} {a b : 𝕜}
lemma HI.add (h : HI μ f a) (l : HI μ k b) : HI μ (fun x => f x + k x) (a + b) := ⟨h.1.add l.1, by rw [integral_add h.1 l.1, h.2, l.2]⟩
lemma HI.sub (h : HI μ f a) (l : HI μ k b) : HI μ (fun x => f x - k x) (a - b) := ⟨h.1.sub l.1, by rw [integral_sub h.1 l.1, h.2, l.2]⟩
lemma HI.mul (h : HI μ f a) (c) : HI μ (fun x => c * f x) (c * a) := ⟨h.1.const_mul c, by rw [integral_const_mul, h.2]⟩
lemma HI.cj (h : HI μ f a) : HI μ (fun x => conj (f x)) (conj a) :=
  ⟨RCLike.conjCLE.toContinuousLinearMap.integrable_comp h.1, by rw [integral_conj, h.2]⟩
lemma HI.re (h : HI μ f a) : HI μ (fun x => RCLike.re (f x)) (RCLike.re a) := ⟨h.1.re, by rw [integral_re h.1, h.2]⟩
lemma HI.sum {κ : Type} (s : Finset κ) {f : κ → α → 𝕜} {a : κ → 𝕜} (h : ∀ i ∈ s, HI μ (f i) (a i)) :
    HI μ (fun x => ∑ i ∈ s, f i x) (∑ i ∈ s, a i) :=
  ⟨integrable_finset_sum _ fun i m => (h i m).1, (integral_finset_sum _ fun i m => (h i m).1).trans (sum_congr rfl fun i m => (h i m).2)⟩
lemma HI.cg (h : HI μ f a) (e : ∀ x, f x = k x) (l : a = b) : HI μ k b := l ▸ funext e ▸ h
lemma HI.const [IsProbabilityMeasure μ] (a : 𝕜) : HI μ (fun _ => a) a := ⟨by simp, by simp⟩
lemma HI.le_ae {f k : α → ℝ} {a b} (h : HI μ f a) (l : HI μ k b) (e : ∀ᵐ x ∂μ, f x ≤ k x) : a ≤ b := h.2 ▸ l.2 ▸ integral_mono_ae h.1 l.1 e
lemma HI.le {f k : α → ℝ} {a b} (h : HI μ f a) (l : HI μ k b) (e : ∀ x, f x ≤ k x) : a ≤ b := h.le_ae l (ae_of_all _ e)
lemma HI.int {β : Type} [MeasurableSpace β] {ν : Measure β} [SFinite μ] [IsFiniteMeasure ν] {f : β → α → ℝ} {v : β → ℝ}
    (m : Measurable fun p : β × α => f p.1 p.2) (h : ∀ᵐ b ∂ν, HI μ (f b) (v b)) (i : Integrable v ν)
    {k : α → ℝ} (hk : Integrable k μ) (p : ∀ b, ∀ᵐ a ∂μ, k a ≤ f b a) : HI μ (fun a => ∫ b, f b a ∂ν) (∫ b, v b ∂ν) := by
  have I : Integrable (fun p : β × α => f p.1 p.2) (ν.prod μ) := by
    refine (integrable_prod_iff m.aestronglyMeasurable).2 ⟨h.mono fun _ h => h.1, ?_⟩
    --> ⊢ Integrable (fun x => ∫ (y : α), ‖f (x, y).1 (x, y).2‖ ∂μ) ν
    refine (i.add (integrable_const (2 * ∫ a, |k a| ∂μ))).mono' (meas_int m.norm).aestronglyMeasurable (h.mono fun b h => ?_)
    --> b : β;  h : HI μ (f b) (v b)
    --> ⊢ ‖∫ (y : α), ‖f (b, y).1 (b, y).2‖ ∂μ‖ ≤ (v + fun x => 2 * ∫ (a : α), |k a| ∂μ) b
    rw [norm_of_nonneg (by positivity)]
    --> ⊢ ∫ (y : α), ‖f (b, y).1 (b, y).2‖ ∂μ ≤ (v + fun x => 2 * ∫ (a : α), |k a| ∂μ) b
    refine HI.le_ae ⟨h.1.norm, rfl⟩ (h.add (HI.mul ⟨hk.abs, rfl⟩ 2)) ((p b).mono fun a l => ?_)
    --> a : α;  l : k a ≤ f b a  ⊢ ‖f b a‖ ≤ f b a + 2 * |k a|
    rw [norm_eq_abs]; /-> ⊢ |f b a| ≤ f b a + 2 * |k a| -/ grind
  exact ⟨I.integral_prod_right, (integral_integral_swap I).symm.trans (integral_congr_ae (h.mono fun _ h => h.2))⟩
end
abbrev hl : Measure ℝ := volume.restrict (Set.Ioi 0)
lemma ae_hl {p : ℝ → Prop} (h : ∀ t, 0 < t → p t) : ∀ᵐ t ∂hl, p t := ae_restrict_of_forall_mem measurableSet_Ioi h
lemma rep_bgp (n z) : HI hl (fun t => bgp n (g t) z) (√π / 2 * bgp n cv z) := by
  rw [bgp, ← integral_const_mul]
  --> ⊢ HI hl (fun t => bgp n (g t) z) (∫ (a : T2), √π / 2 * cv (z - Lm a) ∂bx n)
  refine HI.int (f := fun s t => g t (z - Lm s)) (by fun_prop) (ae_restrict_of_ae ?_) ((itg_cv n z).const_mul _) (integrable_zero _ _ _) fun _ => ae_hl fun _ _ => g_pos.le
  --> ⊢ ∀ᵐ (x : T2), HI hl (fun t => g t (z - Lm x)) (√π / 2 * cv (z - Lm x))
  have : ∀ᵐ w ∂volume.map Lm, w ≠ z := Lm_map ▸ Measure.ae_smul_measure (volume.ae_ne z) _
  exact (ae_of_ae_map Lm_meas.aemeasurable this).mono fun s h => ⟨itg_t (sub_ne_zero.2 h.symm), int_t _⟩
lemma rep (n) {z : ι → ℂ} (h : z.Injective) : HI hl (fun t => En n (g t) z) (√π / 2 * En n cv z) := by
  obtain ⟨C, c⟩ := bgp_cv n
  --> C : ℝ;  c : ∀ (z : ℂ), ‖bgp n cv z‖ ≤ C
  have a := HI.int (ν := bx n) (bgp_meas n (by fun_prop) (by fun_prop)) (ae_of_all _ fun s => rep_bgp n (Lm s))
    ((Integrable.of_bound (by aesm) C (ae_of_all _ fun _ => c _)).const_mul _) (integrable_zero _ _ _) fun _ => ae_hl fun _ _ => bgp_nn
  --> a : HI hl (fun a => ∫ (b : T2), bgp n (g a) (Lm b) ∂bx n) (∫ (b : T2), √π / 2 * bgp n cv (Lm b) ∂bx n)
  have b := HI.sum univ fun i _ => HI.sum (univ.erase i) fun j m => ⟨itg_t (sub_ne_zero.2 (h.ne (ne_of_mem_erase m).symm)), int_t _⟩
  --> b : HI (volume.restrict (Set.Ioi 0)) (fun x => ∑ i, ∑ i_1 ∈ univ.erase i, g x (z i - z i_1)) (∑ i, ∑ i_1 ∈ univ.erase i, √π / 2 * ‖z i - z i_1‖⁻¹)
  refine ((b.sub ((HI.sum univ fun i _ => rep_bgp n (z i)).mul 2)).add a).cg (fun _ => rfl) ?_
  --> ⊢ ∑ i, ∑ i_1 ∈ univ.erase i, √π / 2 * ‖z i - z i_1‖⁻¹ - 2 * ∑ i, √π / 2 * bgp n cv (z i) + ∫ (b : T2), √π / 2 * bgp n cv (Lm b) ∂bx n = √π / 2 * En n cv z
  simp only [En, PS, bb, cv, ← mul_sum, integral_const_mul]; /-> ⊢ √π / 2 * ∑ i, ∑ i_1 ∈ univ.erase i, ‖z i - z i_1‖⁻¹ - 2 * (√π / 2 * ∑ i, bgp n cv (z i)) + √π / 2 * ∫ (a : T2), bgp n cv (Lm a) ∂bx n = √π / 2 * (∑ i, ∑ j ∈ univ.erase i, ‖z i - z j‖⁻¹ - 2 * ∑ i, bgp n cv (z i) + ∫ (a : T2), bgp n cv (Lm a) ∂bx n) -/ ring

def deep (L : ℝ) (n : ℕ) (t : T2) := ∀ k, L ≤ t k ∧ t k + L ≤ n
lemma bulk {E} [NormedAddCommGroup E] [NormedSpace ℝ E] {f : ℂ → E} (hf : Integrable f) {ε : ℝ} (he : 0 < ε) :
    ∀ᶠ L : ℕ in atTop, ∀ n t, deep L n t → ‖(∫ s, f (Lm t - Lm s)) - ∫ s, f (Lm t - Lm s) ∂bx n‖ ≤ ε := by
  have I := (itg_Lm hf 0).norm
  --> I : Integrable (fun a => ‖f (0 - Lm a)‖) volume
  have := (aecover_closedBall (x := (0:T2)) (tendsto_natCast_atTop_atTop (R := ℝ))).integral_tendsto_of_countably_generated I
  --> this : Tendsto (fun i => ∫ (x : T2) in Metric.closedBall 0 ↑i, ‖f (0 - Lm x)‖ ∂volume) atTop (𝓝 (∫ (x : T2), ‖f (0 - Lm x)‖ ∂volume))
  filter_upwards [this.eventually_const_le (sub_lt_self _ he)] with L hL n t d
  --> L : ℕ
  --> hL : ∫ (x : T2), ‖f (0 - Lm x)‖ ∂volume - ε ≤ ∫ (x : T2) in Metric.closedBall 0 ↑L, ‖f (0 - Lm x)‖ ∂volume
  --> n : ℕ;  t : T2;  d : deep (↑L) n t
  rw [bx, ← setIntegral_compl (s := box n) measurableSet_Icc (itg_Lm hf _), ← integral_indicator (s := (box n)ᶜ) measurableSet_Icc.compl, ← integral_add_left_eq_self _ t]
  --> ⊢ ‖∫ (x : T2), (box n)ᶜ.indicator (fun x => f (Lm t - Lm x)) (t + x) ∂volume‖ ≤ ε
  have m := measurableSet_closedBall (x := (0:T2)) (ε := L)
  --> m : MeasurableSet (Metric.closedBall 0 ↑L)
  refine (norm_integral_le_of_norm_le (I.indicator m.compl) (ae_of_all _ fun s => ?_)).trans ?_
  --> s : T2
  --> ⊢ ‖(box n)ᶜ.indicator (fun x => f (Lm t - Lm x)) (t + s)‖ ≤ (Metric.closedBall 0 ↑L)ᶜ.indicator (fun a => ‖f (0 - Lm a)‖) s
  · by_cases h : ‖s‖ ≤ L
    --> h : ‖s‖ ≤ ↑L
    · have : t + s ∈ box n := by
        constructor <;> intro k <;> have := abs_le.1 ((norm_le_pi_norm s k).trans h) <;> have := d k <;> simp <;> linarith
      simp [this, h]
    --> h : ¬‖s‖ ≤ ↑L
    · refine (norm_indicator_le_norm_self _ _).trans ?_
      --> ⊢ ‖f (Lm t - Lm (t + s))‖ ≤ (Metric.closedBall 0 ↑L)ᶜ.indicator (fun a => ‖f (0 - Lm a)‖) s
      simp [h, ← neg_sub (Lm (t + s)), ← Lm_sub (t + s)]
  --> ⊢ ∫ (x : T2), (Metric.closedBall 0 ↑L)ᶜ.indicator (fun a => ‖f (0 - Lm a)‖) x ≤ ε
  · rw [integral_indicator m.compl, setIntegral_compl m I]; /-> ⊢ ∫ (x : T2), ‖f (0 - Lm x)‖ ∂volume - ∫ (x : T2) in Metric.closedBall 0 ↑L, ‖f (0 - Lm x)‖ ∂volume ≤ ε -/ linarith
lemma sq_lim (L : ℝ) : Tendsto (fun n : ℕ => (n - L) ^ 2 / n ^ 2) atTop (𝓝 1) := by
  have := ((tendsto_const_div_atTop_nhds_zero_nat L).const_sub 1).pow 2
  --> this : Tendsto (fun x => (1 - L / ↑x) ^ 2) atTop (𝓝 ((1 - 0) ^ 2))
  refine Tendsto.congr' ?_ (by simpa using this)
  --> ⊢ (fun x => (1 - L / ↑x) ^ 2) =ᶠ[atTop] fun n => (↑n - L) ^ 2 / ↑n ^ 2
  filter_upwards [eventually_gt_atTop 0] with n h
  --> n : ℕ;  h : 0 < n  ⊢ (1 - L / ↑n) ^ 2 = (↑n - L) ^ 2 / ↑n ^ 2
  field_simp
lemma lim_of {f : ℕ → ℝ} {c : ℝ} (u : ∀ n, f n ≤ n ^ 2 * c)
    (l : ∀ ε > 0, ∃ L : ℕ, ∀ n ≥ L, (n - L) ^ 2 * (c - ε) ≤ f n) : Tendsto (fun n => f n / n ^ 2) atTop (𝓝 c) := by
  refine tendsto_order.2 ⟨fun a h => ?_, fun a h => ?_⟩
  --> a : ℝ;  h : a < c  ⊢ ∀ᶠ (b : ℕ) in atTop, a < f b / ↑b ^ 2
  · obtain ⟨L, l⟩ := l ((c - a) / 2) (by linarith)
    --> L : ℕ;  l : ∀ n ≥ L, (↑n - ↑L) ^ 2 * (c - (c - a) / 2) ≤ f n
    filter_upwards [((sq_lim L).mul_const (c - (c - a) / 2)).eventually_const_lt (u := a) (by linarith), eventually_ge_atTop L] with n p q
    --> n : ℕ;  p : a < (↑n - ↑L) ^ 2 / ↑n ^ 2 * (c - (c - a) / 2);  q : L ≤ n  ⊢ a < f n / ↑n ^ 2
    grw [← l n q]; /-> ⊢ a < (↑n - ↑L) ^ 2 * (c - (c - a) / 2) / ↑n ^ 2 -/ rwa [mul_div_right_comm]
  --> a : ℝ;  h : a > c  ⊢ ∀ᶠ (b : ℕ) in atTop, f b / ↑b ^ 2 < a
  · filter_upwards [eventually_gt_atTop 0] with n p
    --> n : ℕ;  p : 0 < n  ⊢ f n / ↑n ^ 2 < a
    grw [u n]; field_simp; /-> ⊢ c < a -/ exact h
lemma itg_bgp {α} [MeasurableSpace α] {μ : Measure α} [IsFiniteMeasure μ] {t} (h : 0 < t) (n) {z : α → ℂ} (m : Measurable z) :
    Integrable (fun a => bgp n (g t) (z a)) μ :=
  .of_bound (bgp_meas n measurable_const m).aestronglyMeasurable _ (ae_of_all _ fun _ => (norm_of_nonneg bgp_nn).trans_le (bgp_le h _ _))
lemma bb_le {t} (h : 0 < t) (n) : bb n (g t) ≤ n ^ 2 * (dens * π / t ^ 2) := by
  simpa [bb] using integral_mono (μ := bx n) (itg_bgp h n Lm_meas) (integrable_const _) fun _ => bgp_le h _ _
lemma bb_lim {t} (h : 0 < t) : Tendsto (fun n => bb n (g t) / n ^ 2) atTop (𝓝 (dens * π / t ^ 2)) := by
  refine lim_of (bb_le h) fun ε he => ?_
  --> ε : ℝ;  he : ε > 0  ⊢ ∃ L, ∀ n ≥ L, (↑n - ↑L) ^ 2 * (dens * π / t ^ 2 - ε) ≤ bb n (g t)
  obtain ⟨L, l⟩ := (bulk (itg_g h) he).exists
  --> L : ℕ
  --> l : ∀ (n : ℕ) (t_1 : T2), deep (↑L) n t_1 → ‖(∫ (s : T2), g t (Lm t_1 - Lm s)) - ∫ (s : T2), g t (Lm t_1 - Lm s) ∂bx n‖ ≤ ε
  refine ⟨L + L, fun n hn => ?_⟩
  --> n : ℕ;  hn : n ≥ L + L  ⊢ (↑n - ↑(L + L)) ^ 2 * (dens * π / t ^ 2 - ε) ≤ bb n (g t)
  rify at hn
  --> hn : ↑L + ↑L ≤ ↑n
  have I := itg_bgp (μ := bx n) h n Lm_meas
  --> I : Integrable (fun a => bgp n (g t) (Lm a)) (bx n)
  have S : Set.Icc (fun _ => (L:ℝ)) (fun _ => n - L) ⊆ box n := Set.Icc_subset_Icc (fun _ => by simp) fun _ => by simp
  --> S : (Set.Icc (fun x => ↑L) fun x => ↑n - ↑L) ⊆ box n
  refine le_trans (le_trans ?_ (setIntegral_ge_of_const_le (c := dens * π / t ^ 2 - ε) measurableSet_Icc isCompact_Icc.measure_ne_top (fun s m => ?_) (IntegrableOn.mono_set I S)))
    (setIntegral_mono_set I (ae_of_all _ fun _ => bgp_nn) S.eventuallyLE)
  --> ⊢ … ≤ volume.real (Set.Icc (fun x => ↑L) fun x => ↑n - ↑L) • (dens * π / t ^ 2 - ε)
  · rw [Measure.real, Real.volume_Icc_pi_toReal fun _ => by linarith]; /-> ⊢ (↑n - ↑(L + L)) ^ 2 * (dens * π / t ^ 2 - ε) ≤ (∏ i, (↑n - ↑L - ↑L)) • (dens * π / t ^ 2 - ε) -/ simp [sub_sub]
  --> s : T2;  m : s ∈ Set.Icc (fun x => ↑L) fun x => ↑n - ↑L  ⊢ dens * π / t ^ 2 - ε ≤ bgp n (g t) (Lm s)
  · have := le_of_abs_le (l n s fun k => ⟨m.1 k, le_sub_iff_add_le.1 (m.2 k)⟩)
    --> this : (∫ (s_1 : T2), g t (Lm s - Lm s_1)) - ∫ (s_1 : T2), g t (Lm s - Lm s_1) ∂bx n ≤ ε
    rw [int_gL h] at this; unfold bgp; /-> this : dens * π / t ^ 2 - ∫ (s_1 : T2), g t (Lm s - Lm s_1) ∂bx n ≤ ε  ⊢ dens * π / t ^ 2 - ε ≤ ∫ (s_1 : T2), g t (Lm s - Lm s_1) ∂bx n -/ linarith
end WC
end
end

/-! ## The claim as a homogeneous inequality on complex configurations -/
section
open MeasureTheory Finset Filter Topology Real ComplexConjugate
noncomputable section
namespace WC
variable {ι : Type} [Fintype ι] [DecidableEq ι]
notation "Sm" => ContDiff ℝ ((⊤ : ℕ∞) : WithTop ℕ∞)
lemma ae_inj : ∀ᵐ z : ι → ℂ, z.Injective := by
  refine ae_all_iff.2 fun i => ae_all_iff.2 fun j => ?_
  --> i j : ι  ⊢ ∀ᵐ (a : ι → ℂ), a i = a j → i = j
  by_cases h : i = j; /-> h : i = j -/ simp [h]
  --> h : ¬i = j
  have := Measure.addHaar_submodule volume (LinearMap.ker (LinearMap.proj (R := ℝ) (φ := fun _ : ι => ℂ) i - LinearMap.proj (R := ℝ) (φ := fun _ : ι => ℂ) j : (ι → ℂ) →ₗ[ℝ] ℂ)) fun e => by
    --> e : (LinearMap.proj i - LinearMap.proj j).ker = ⊤  ⊢ False
    have k (z : ι → ℂ) : z i - z j = 0 := Submodule.eq_top_iff'.1 e z
    simpa [Ne.symm h] using k (Pi.single i 1)
  --> this : volume ↑(LinearMap.proj i - LinearMap.proj j).ker = 0
  filter_upwards [measure_eq_zero_iff_ae_notMem.1 this] with z m e
  --> z : ι → ℂ;  m : z ∉ ↑(LinearMap.proj i - LinearMap.proj j).ker;  e : z i = z j
  simp [e] at m
lemma loc_pair {i j : ι} (h : j ≠ i) : LocallyIntegrable fun z : ι → ℂ => cv (z i - z j) := by
  have a : LocallyIntegrable fun z : ι → ℂ => cv (z i) := fun z => by
    --> z : ι → ℂ  ⊢ IntegrableAtFilter (fun z => cv (z i)) (𝓝 z) volume
    refine ⟨_, Metric.closedBall_mem_nhds z one_pos, ?_⟩
    --> ⊢ IntegrableOn (fun z => cv (z i)) (Metric.closedBall z 1) volume
    rw [IntegrableOn, closedBall_pi _ zero_le_one, volume_pi, Measure.restrict_pi_pi]
    --> ⊢ Integrable (fun z => cv (z i)) (Measure.pi fun i => volume.restrict (Metric.closedBall (z i) 1))
    have this (k) : IntegrableOn (fun w => if k = i then cv w else 1) (Metric.closedBall (z k) 1) := by
      refine LocallyIntegrable.integrableOn_isCompact ?_ (isCompact_closedBall _ _)
      --> ⊢ LocallyIntegrable (fun w => if k = i then cv w else 1) volume
      by_cases e : k = i <;> simp [e, cv_loc, locallyIntegrable_const]
    simpa using Integrable.fintype_prod this
  let l : (ι → ℂ) →ₗ[ℝ] ι → ℂ := LinearMap.single ℝ (fun _ => ℂ) i ∘ₗ LinearMap.proj j
  have ll (z) : l (l z) = 0 := by simp [l, h]
  let e := (LinearEquiv.ofLinear (1 - l) (1 + l) (LinearMap.ext (by simp [ll])) (LinearMap.ext (by simp [ll]))).toContinuousLinearEquiv
  have : LocallyIntegrable (fun z : ι → ℂ => cv (z i)) (volume.map e) := fun z => by
    --> z : ι → ℂ  ⊢ IntegrableAtFilter (fun z => cv (z i)) (𝓝 z) (Measure.map (⇑e) volume)
    obtain ⟨s, m, I⟩ := a z
    --> s : Set (ι → ℂ);  m : s ∈ 𝓝 z;  I : IntegrableOn (fun z => cv (z i)) s volume
    refine ⟨s, m, ?_⟩
    --> ⊢ IntegrableOn (fun z => cv (z i)) s (Measure.map (⇑e) volume)
    rw [Measure.isAddLeftInvariant_eq_smul (volume.map e) volume, IntegrableOn, Measure.restrict_smul]
    --> ⊢ Integrable (fun z => cv (z i)) ((Measure.map (⇑e) volume).addHaarScalarFactor volume • volume.restrict s)
    exact I.smul_measure_nnreal
  simpa [e, l, Function.comp_def] using (locallyIntegrable_map_homeomorph e.toHomeomorph).1 this
lemma loc_En (n) : LocallyIntegrable (En (ι := ι) n cv) := by
  obtain ⟨C, c⟩ := bgp_cv n
  --> C : ℝ;  c : ∀ (z : ℂ), ‖bgp n cv z‖ ≤ C
  have a : LocallyIntegrable (PS (ι := ι) cv) := by
    unfold PS; /-> ⊢ LocallyIntegrable (fun z => ∑ i, ∑ j ∈ univ.erase i, cv (z i - z j)) volume -/ exact locallyIntegrable_finset_sum _ fun i _ => locallyIntegrable_finset_sum _ fun j m => loc_pair (ne_of_mem_erase m)
  have b (i) : LocallyIntegrable fun z : ι → ℂ => bgp n cv (z i) := by
    refine MemLp.locallyIntegrable (p := ⊤) ?_ le_top
    --> ⊢ MemLp (fun z => bgp n cv (z i)) ⊤ volume
    exact memLp_top_of_bound (by aesm) C (ae_of_all _ fun z => c _)
  have := (a.sub ((locallyIntegrable_finset_sum univ fun i _ => b i).smul (2:ℝ))).add (locallyIntegrable_const (bb n cv))
  --> this : LocallyIntegrable ((PS cv - 2 • fun a => ∑ i, bgp n cv (a i)) + fun x => bb n cv) volume
  exact this
def Kin (φ : (ι → ℂ) → ℝ) (z) := ∑ i, (fderiv ℝ φ z (Pi.single i 1) ^ 2 + fderiv ℝ φ z (Pi.single i Complex.I) ^ 2)
def Dens (n) (b : ℝ) (φ : (ι → ℂ) → ℝ) (z) := 80⁻¹ * Kin φ z + 2⁻¹ * (En n cv z * φ z ^ 2) - n ^ 2 * b * φ z ^ 2
lemma cs_sq {E} [TopologicalSpace E] {φ : E → ℝ} (c : HasCompactSupport φ) : HasCompactSupport fun z => φ z ^ 2 := c.comp_left (g := (· ^ 2)) (by simp)
lemma HI_Dens (n b) {φ : (ι → ℂ) → ℝ} (s : Sm φ) (c : HasCompactSupport φ) : HI volume (Dens n b φ)
    (80⁻¹ * (∫ z, Kin φ z) + 2⁻¹ * (∫ z, En n cv z * φ z ^ 2) - n ^ 2 * b * ∫ z, φ z ^ 2) := by
  have := s.continuous; have := s.continuous_fderiv (by simp)
  --> this✝ : Continuous φ;  this : Continuous (fderiv ℝ φ)
  have this (v) : Integrable fun z => fderiv ℝ φ z v ^ 2 := Continuous.integrable_of_hasCompactSupport (by fun_prop) (cs_sq (c.fderiv_apply ℝ v))
  exact ((HI.mul ⟨integrable_finset_sum _ fun i _ => (this _).add (this _), rfl⟩ _).add
    (HI.mul ⟨(loc_En n).integrable_smul_right_of_hasCompactSupport (by fun_prop) (cs_sq c), rfl⟩ _)).sub
    (HI.mul ⟨Continuous.integrable_of_hasCompactSupport (by fun_prop) (cs_sq c), rfl⟩ _)
def cf : ℂ ≃ₗ[ℝ] Space := Complex.orthonormalBasisOneI.repr.toLinearEquiv.trans (LinearEquiv.smulOfNeZero ℝ _ 40 (by simp))
def CF (N) : (Fin N → ℂ) ≃L[ℝ] Fin N → Space := (LinearEquiv.piCongrRight fun _ => cf).toContinuousLinearEquiv
@[simp] lemma CF_app (N z i) : CF N z i = cf (z i) := rfl
lemma coul_eq (N n z) : coulomb n (CF N z) = En n cv z / 80 := by
  have a (u v) : 1 / ‖cf u - cf v‖ = cv (u - v) / 40 := by rw [← map_sub]; generalize u - v = w; simp [cf, norm_smul, cv]; /-> w : ℂ  ⊢ ‖w‖⁻¹ * 40⁻¹ = ‖w‖⁻¹ / 40 -/ ring
  have b (t : T2) : ∑ k, t k • edge k = cf (Lm t) := by
    ext k; /-> k : Fin 2  ⊢ (∑ k, t k • edge k).ofLp k = (cf (Lm t)).ofLp k -/ fin_cases k <;> simp [cf, edge, Lm, hh] <;> ring
  have c (u) : background n (cf u) = bgp n cv u / 40 := by simp only [background, b, a, integral_div]; /-> ⊢ (∫ (a : Fin 2 → ℝ) in Set.Icc 0 fun x => ↑n, cv (u - Lm a)) / 40 = bgp n cv u / 40 -/ rfl
  have d : PS cv z = 2 * ∑ i, ∑ j ∈ Iio i, cv (z i - z j) := by
    rw [two_mul]; nth_rw 2 [sum_comm' (t' := univ) (s' := Ioi) (by simp)]
    --> ⊢ PS cv z = ∑ i, ∑ j < i, cv (z i - z j) + ∑ y, ∑ x > y, cv (z x - z y)
    rw [← sum_add_distrib]; refine sum_congr rfl fun i _ => ?_
    --> i : Fin N;  x✝ : i ∈ univ
    --> ⊢ ∑ j ∈ univ.erase i, cv (z i - z j) = ∑ j < i, cv (z i - z j) + ∑ x > i, cv (z x - z i)
    rw [show univ.erase i = Iio i ∪ Ioi i by ext; simp, sum_union (disjoint_Ioi_Iio i).symm]
    --> ⊢ ∑ x < i, cv (z i - z x) + ∑ x > i, cv (z i - z x) = ∑ j < i, cv (z i - z j) + ∑ x > i, cv (z x - z i)
    simp [cv, norm_sub_rev]
  simp only [coulomb, CF_app, a, b, c, integral_div, ← sum_div, En, d, bb, bx, box]; /-> ⊢ (∑ i, ∑ i_1 < i, cv (z i - z i_1)) / 40 - (∑ i, bgp n cv (z i)) / 40 + (∫ (a : Fin 2 → ℝ) in Set.Icc 0 fun x => ↑n, bgp n cv (Lm a)) / 40 / 2 = (2 * ∑ i, ∑ j < i, cv (z i - z j) - 2 * ∑ i, bgp n cv (z i) + ∫ (s : T2) in Set.Icc 0 fun x => ↑n, bgp n cv (Lm s) ∂volume) / 80 -/ ring
lemma bridge (N) : ∃ c : ℝ, 0 < c ∧ ∀ (n b) (ψ : (Fin N → Space) → ℝ), Sm ψ → HasCompactSupport ψ →
    ∫ z, Dens n (40 * b) (ψ ∘ CF N) z = c * (energy (coulomb n) ψ - n ^ 2 * b * ∫ x, ψ x ^ 2) := by
  have e := Measure.isAddLeftInvariant_eq_smul (volume.map (CF N)) volume
  --> e : Measure.map (⇑(CF N)) volume = (Measure.map (⇑(CF N)) volume).addHaarScalarFactor volume • volume
  have p := Measure.addHaarScalarFactor_pos_of_isAddHaarMeasure (volume.map (CF N)) volume
  --> p : 0 < (Measure.map (⇑(CF N)) volume).addHaarScalarFactor volume
  generalize Measure.addHaarScalarFactor (volume.map (CF N)) volume = c at e p
  --> c : NNReal;  e : Measure.map (⇑(CF N)) volume = c • volume;  p : 0 < c
  have I (f : _ → ℝ) : ∫ z, f (CF N z) = c * ∫ x, f x := by
    refine ((CF N).toHomeomorph.measurableEmbedding.integral_map f).symm.trans ?_
    --> ⊢ ∫ (y : Fin N → Space), f y ∂Measure.map (⇑(CF N).toHomeomorph) volume = ↑c * ∫ (x : Fin N → Space), f x
    simp [e, NNReal.smul_def]
  refine ⟨40 * c, by positivity, fun n b ψ s k => ?_⟩
  --> n : ℕ;  b : ℝ;  ψ : (Fin N → Space) → ℝ;  s : ContDiff ℝ (↑⊤) ψ;  k : HasCompactSupport ψ
  --> ⊢ … = 40 * ↑c * …
  rw [(HI_Dens _ _ (s.comp (CF N).contDiff) (k.comp_homeomorph (CF N).toHomeomorph)).2]
  --> ⊢ ((80⁻¹ * ∫ (z : Fin N → ℂ), Kin (ψ ∘ ⇑(CF N)) z) + 2⁻¹ * ∫ (z : Fin N → ℂ), En n cv z * (ψ ∘ ⇑(CF N)) z ^ 2) - ↑n ^ 2 * (40 * b) * ∫ (z : Fin N → ℂ), (ψ ∘ ⇑(CF N)) z ^ 2 = …
  have A (i) : CF N (Pi.single i 1) = (40:ℝ) • Pi.single i (EuclideanSpace.single 0 1) ∧ CF N (Pi.single i Complex.I) = (40:ℝ) • Pi.single i (EuclideanSpace.single 1 1) := by
    constructor <;> ext j k <;> by_cases h : j = i <;> fin_cases k <;> simp [h, cf]
  have K : ∫ z, Kin (ψ ∘ CF N) z = c * ∫ x, 1600 * ∑ i, ∑ k, fderiv ℝ ψ x (Pi.single i (EuclideanSpace.single k 1)) ^ 2 := by
    rw [← I]; simp [Kin, (CF N).comp_right_fderiv, A, mul_sum, mul_pow, mul_add]; /-> ⊢ ∫ (z : Fin N → ℂ), ∑ x, (40 ^ 2 * (fderiv ℝ ψ ((CF N) z)) (Pi.single x (EuclideanSpace.single 0 1)) ^ 2 + 40 ^ 2 * (fderiv ℝ ψ ((CF N) z)) (Pi.single x (EuclideanSpace.single 1 1)) ^ 2) = ∫ (z : Fin N → ℂ), ∑ x, (1600 * (fderiv ℝ ψ ((CF N) z)) (Pi.single x (EuclideanSpace.single 0 1)) ^ 2 + 1600 * (fderiv ℝ ψ ((CF N) z)) (Pi.single x (EuclideanSpace.single 1 1)) ^ 2) -/ norm_num
  have V := I fun x => coulomb n x * ψ x ^ 2
  --> V : ∫ (z : Fin N → ℂ), coulomb n ((CF N) z) * ψ ((CF N) z) ^ 2 = ↑c * ∫ (x : Fin N → Space), coulomb n x * ψ x ^ 2
  simp only [coul_eq, div_mul_eq_mul_div, integral_div] at V
  --> V : (∫ (a : Fin N → ℂ), En n cv a * ψ ((CF N) a) ^ 2) / 80 = ↑c * ∫ (x : Fin N → Space), coulomb n x * ψ x ^ 2
  simp only [K, integral_const_mul, energy, kinetic, Function.comp_apply, I (ψ · ^ 2)]
  --> ⊢ (80⁻¹ * (↑c * (1600 * ∫ (a : Fin N → Space), ∑ i, ∑ k, (fderiv ℝ ψ a) (Pi.single i (EuclideanSpace.single k 1)) ^ 2)) + 2⁻¹ * ∫ (z : Fin N → ℂ), En n cv z * ψ ((CF N) z) ^ 2) - ↑n ^ 2 * (40 * b) * (↑c * ∫ (x : Fin N → Space), ψ x ^ 2) = 40 * ↑c * (((1 / 2 * ∫ (a : Fin N → Space), ∑ i, ∑ k, (fderiv ℝ ψ a) (Pi.single i (EuclideanSpace.single k 1)) ^ 2) + ∫ (x : Fin N → Space), coulomb n x * ψ x ^ 2) - …)
  linarith
lemma to_claim {b} (h : ∀ᶠ n : ℕ in atTop, ∀ φ : (Fin (n ^ 2) → ℂ) → ℝ, Sm φ → HasCompactSupport φ → 0 ≤ ∫ z, Dens n (40 * b) φ z) : Claim b := by
  refine h.mono fun n h ψ ⟨s, k, _, o⟩ => ?_
  --> n : ℕ
  --> h : ∀ (φ : (Fin (n ^ 2) → ℂ) → ℝ), ContDiff ℝ (↑⊤) φ → HasCompactSupport φ → 0 ≤ ∫ (z : Fin (n ^ 2) → ℂ), Dens n (40 * b) φ z
  --> ψ : (Fin (n ^ 2) → Space) → ℝ;  x✝ : IsState (n ^ 2) (n ^ 2 / 2) ψ;  s : ContDiff ℝ (↑⊤) ψ
  --> k : HasCompactSupport ψ
  --> left✝ : ∀ (i j : Fin (n ^ 2)), i ≠ j → (↑i < n ^ 2 / 2 ↔ ↑j < n ^ 2 / 2) → ∀ (x : Fin (n ^ 2) → Space), ψ (x ∘ ⇑(Equiv.swap i j)) = -ψ x
  --> o : ∫ (x : Fin (n ^ 2) → Space), ψ x ^ 2 = 1  ⊢ ↑n ^ 2 * b ≤ energy (coulomb n) ψ
  obtain ⟨c, p, e⟩ := bridge (n ^ 2)
  --> c : ℝ;  p : 0 < c
  --> e : ∀ (n_1 : ℕ) (b : ℝ) (ψ : (Fin (n ^ 2) → Space) → ℝ), ContDiff ℝ (↑⊤) ψ → HasCompactSupport ψ → ∫ (z : Fin (n ^ 2) → ℂ), Dens n_1 (40 * b) (ψ ∘ ⇑(CF (n ^ 2))) z = c * (energy (coulomb n_1) ψ - ↑n_1 ^ 2 * b * ∫ (x : Fin (n ^ 2) → Space), ψ x ^ 2)
  have := h _ (s.comp (CF _).contDiff) (k.comp_homeomorph (CF _).toHomeomorph)
  --> this : 0 ≤ ∫ (z : Fin (n ^ 2) → ℂ), Dens n (40 * b) (ψ ∘ ⇑(CF (n ^ 2))) z
  rw [e _ _ _ s k, o] at this; /-> this : 0 ≤ c * (energy (coulomb n) ψ - ↑n ^ 2 * b * 1) -/ nlinarith
lemma of_claim {b} (h : Claim b) : ∀ᶠ n : ℕ in atTop, ∀ φ : (Fin (n ^ 2) → ℂ) → ℝ, Sm φ → HasCompactSupport φ →
    (∀ i j : Fin (n ^ 2), i ≠ j → (i.val < n ^ 2 / 2 ↔ j.val < n ^ 2 / 2) → ∀ x, φ (x ∘ Equiv.swap i j) = -φ x) → 0 ≤ ∫ z, Dens n (40 * b) φ z := by
  refine Eventually.mono h fun n h φ s k a => ?_
  --> n : ℕ
  --> h : ∀ (ψ : (Fin (n ^ 2) → Space) → ℝ), IsState (n ^ 2) (n ^ 2 / 2) ψ → ↑n ^ 2 * b ≤ energy (coulomb n) ψ
  --> φ : (Fin (n ^ 2) → ℂ) → ℝ;  s : ContDiff ℝ (↑⊤) φ;  k : HasCompactSupport φ
  --> a : ∀ (i j : Fin (n ^ 2)), i ≠ j → (↑i < n ^ 2 / 2 ↔ ↑j < n ^ 2 / 2) → ∀ (x : Fin (n ^ 2) → ℂ), φ (x ∘ ⇑(Equiv.swap i j)) = -φ x
  obtain ⟨c, p, e⟩ := bridge (n ^ 2)
  --> c : ℝ;  p : 0 < c
  --> e : ∀ (n_1 : ℕ) (b : ℝ) (ψ : (Fin (n ^ 2) → Space) → ℝ), ContDiff ℝ (↑⊤) ψ → HasCompactSupport ψ → ∫ (z : Fin (n ^ 2) → ℂ), Dens n_1 (40 * b) (ψ ∘ ⇑(CF (n ^ 2))) z = c * (energy (coulomb n_1) ψ - ↑n_1 ^ 2 * b * ∫ (x : Fin (n ^ 2) → Space), ψ x ^ 2)
  by_cases z : ∀ x, φ x = 0; /-> z : ∀ (x : Fin (n ^ 2) → ℂ), φ x = 0 -/ simp [funext z, Dens, Kin]
  --> z : ¬∀ (x : Fin (n ^ 2) → ℂ), φ x = 0
  obtain ⟨x, z⟩ := not_forall.1 z
  --> x : Fin (n ^ 2) → ℂ;  z : ¬φ x = 0
  let ψ := φ ∘ (CF _).symm
  have s : Sm ψ := s.comp (CF _).symm.contDiff
  have k : HasCompactSupport ψ := k.comp_homeomorph (CF _).symm.toHomeomorph
  rw [show φ = ψ ∘ CF _ by ext; simp [ψ], e _ _ _ s k]
  --> ⊢ 0 ≤ c * (energy (coulomb n) ψ - ↑n ^ 2 * b * ∫ (x : Fin (n ^ 2) → Space), ψ x ^ 2)
  have P : 0 < ∫ x, ψ x ^ 2 := (s.continuous.pow 2).integral_pos_of_hasCompactSupport_nonneg_nonzero (x := CF _ x) (cs_sq k) (fun _ => sq_nonneg _) (by simpa [ψ])
  obtain ⟨r, hr⟩ : ∃ r : ℝ, r ^ 2 = (∫ x, ψ x ^ 2)⁻¹ := ⟨_, sq_sqrt (by positivity)⟩
  have := h (r • ψ) ⟨s.const_smul r, k.mul_left, fun i j u v x => (congrArg (r * ·) (a i j u v ((CF _).symm x))).trans (mul_neg _ _), by simp [mul_pow, integral_const_mul, hr, P.ne']⟩
  --> this : ↑n ^ 2 * b ≤ energy (coulomb n) (r • ψ)
  have E : energy (coulomb n) (r • ψ) = r ^ 2 * energy (coulomb n) ψ := by
    simp only [energy, kinetic, fderiv_const_smul_field, Pi.smul_apply, ContinuousLinearMap.smul_apply, smul_eq_mul, mul_pow, ← mul_sum, mul_left_comm _ (r ^ 2), integral_const_mul, mul_add]
  rw [E, hr, le_inv_mul_iff₀ P] at this
  --> this : (∫ (x : Fin (n ^ 2) → Space), ψ x ^ 2) * (↑n ^ 2 * b) ≤ energy (coulomb n) ψ
  exact mul_nonneg p.le (by linarith)
end WC
end
end

/-! ## Wirtinger calculus; positive-definite kernels on marked points -/
section
open MeasureTheory Finset Filter Topology Real ComplexConjugate
noncomputable section
namespace WC
open Complex (I)
section
variable {E : Type} [NormedAddCommGroup E] [NormedSpace ℝ E]
/-- `d`, `b` are twice the Wirtinger derivatives of `F` along the plane `e`. -/
structure Jet (e : ℂ → E) (F d b : E → ℂ) : Prop where
  s : Sm F
  d : ∀ x v, fderiv ℝ F x (e v) = (d x * v + b x * conj v) / 2
variable {e : ℂ → E} {F d b G d' b' : E → ℂ}
lemma Jet.df (h : Jet e F d b) (x) : DifferentiableAt ℝ F x := h.1.differentiable (by simp) x
lemma Jet.cg (h : Jet e F d b) (k : ∀ x, F x = G x ∧ d x = d' x ∧ b x = b' x) : Jet e G d' b' := by
  simp only [forall_and, ← funext_iff] at k; /-> k : F = G ∧ d = d' ∧ b = b' -/ rwa [← k.1, ← k.2.1, ← k.2.2]
lemma Jet.const (c : ℂ) : Jet e (fun _ => c) (fun _ => 0) fun _ => 0 := ⟨contDiff_const, by simp⟩
lemma Jet.add (h : Jet e F d b) (k : Jet e G d' b') : Jet e (fun x => F x + G x) (fun x => d x + d' x) fun x => b x + b' x :=
  ⟨h.1.add k.1, fun x v => by simp [fderiv_fun_add (h.df x) (k.df x), h.2, k.2]; /-> ⊢ (d x * v + b x * (starRingEnd ℂ) v) / 2 + (d' x * v + b' x * (starRingEnd ℂ) v) / 2 = ((d x + d' x) * v + (b x + b' x) * (starRingEnd ℂ) v) / 2 -/ ring⟩
lemma Jet.mul (h : Jet e F d b) (k : Jet e G d' b') : Jet e (fun x => F x * G x) (fun x => d x * G x + F x * d' x) fun x => b x * G x + F x * b' x :=
  ⟨h.1.mul k.1, fun x v => by simp [fderiv_fun_mul (h.df x) (k.df x), h.2, k.2]; /-> ⊢ F x * ((d' x * v + b' x * (starRingEnd ℂ) v) / 2) + G x * ((d x * v + b x * (starRingEnd ℂ) v) / 2) = ((d x * G x + F x * d' x) * v + (b x * G x + F x * b' x) * (starRingEnd ℂ) v) / 2 -/ ring⟩
lemma Jet.sum {κ : Type} (s : Finset κ) {F d b : κ → E → ℂ} (h : ∀ i ∈ s, Jet e (F i) (d i) (b i)) :
    Jet e (∑ i ∈ s, F i ·) (∑ i ∈ s, d i ·) (∑ i ∈ s, b i ·) :=
  ⟨.sum fun i m => (h i m).1, fun x v => by
    --> ⊢ (fderiv ℝ (fun x => ∑ i ∈ s, F i x) x) (e v) = ((∑ i ∈ s, d i x) * v + (∑ i ∈ s, b i x) * (starRingEnd ℂ) v) / 2
    simp only [fderiv_fun_sum fun i m => (h i m).df x, ContinuousLinearMap.sum_apply, sum_mul, ← sum_add_distrib, sum_div]
    --> ⊢ ∑ i ∈ s, (fderiv ℝ (F i) x) (e v) = ∑ i ∈ s, (d i x * v + b i x * (starRingEnd ℂ) v) / 2
    exact sum_congr rfl fun i m => (h i m).2 x v⟩
lemma Jet.comp {f p q : ℂ → ℂ} (k : Jet id f p q) (h : Jet e F d b) : Jet e (fun x => f (F x))
    (fun x => (p (F x) * d x + q (F x) * conj (b x)) / 2) fun x => (p (F x) * b x + q (F x) * conj (d x)) / 2 :=
  ⟨k.1.comp h.1, fun x v => by
    --> ⊢ (fderiv ℝ (fun x => f (F x)) x) (e v) = ((p (F x) * d x + q (F x) * (starRingEnd ℂ) (b x)) / 2 * v + (p (F x) * b x + q (F x) * (starRingEnd ℂ) (d x)) / 2 * (starRingEnd ℂ) v) / 2
    have := k.2; simp only [id] at this
    --> this : ∀ (x v : ℂ), (fderiv ℝ f x) v = (p x * v + q x * (starRingEnd ℂ) v) / 2
    simp [fderiv_fun_comp x (k.df _) (h.df x), h.2, this, map_ofNat]; /-> ⊢ p (F x) * ((d x * v + b x * (starRingEnd ℂ) v) / 2) + q (F x) * (((starRingEnd ℂ) (d x) * (starRingEnd ℂ) v + (starRingEnd ℂ) (b x) * v) / 2) = … + … -/ ring⟩
lemma Jet.lin (l : E →L[ℝ] ℂ) (p q) (h : ∀ v, l (e v) = (p * v + q * conj v) / 2) : Jet e l (fun _ => p) fun _ => q := ⟨l.contDiff, by simp [h]⟩
lemma Jet.cj (h : Jet e F d b) : Jet e (fun x => conj (F x)) (fun x => conj (b x)) fun x => conj (d x) :=
  ((Jet.lin Complex.conjCLE.toContinuousLinearMap 0 2 (by simp)).comp h).cg (by simp)
lemma Jet.inv (h : Jet e F d b) (z : ∀ x, F x ≠ 0) : Jet e (fun x => (F x)⁻¹) (fun x => -(F x)⁻¹ ^ 2 * d x) fun x => -(F x)⁻¹ ^ 2 * b x :=
  ⟨h.1.inv z, fun x v => by
    --> ⊢ (fderiv ℝ (fun x => (F x)⁻¹) x) (e v) = (-(F x)⁻¹ ^ 2 * d x * v + -(F x)⁻¹ ^ 2 * b x * (starRingEnd ℂ) v) / 2
    erw [((hasDerivAt_inv (z x)).comp_hasFDerivAt x (h.df x).hasFDerivAt).fderiv]; simp [h.2]; /-> ⊢ -((F x ^ 2)⁻¹ * ((d x * v + b x * (starRingEnd ℂ) v) / 2)) = (-((F x ^ 2)⁻¹ * d x * v) + -((F x ^ 2)⁻¹ * b x * (starRingEnd ℂ) v)) / 2 -/ ring⟩
lemma Jet.exp (h : Jet e F d b) : Jet e (fun x => (F x).exp) (fun x => (F x).exp * d x) fun x => (F x).exp * b x :=
  ⟨h.1.cexp, fun x v => by rw [(h.df x).hasFDerivAt.cexp.fderiv]; simp [h.2]; /-> ⊢ Complex.exp (F x) * ((d x * v + b x * (starRingEnd ℂ) v) / 2) = (Complex.exp (F x) * d x * v + Complex.exp (F x) * b x * (starRingEnd ℂ) v) / 2 -/ ring⟩
lemma Jet.ibp [MeasurableSpace E] [BorelSpace E] [FiniteDimensional ℝ E] {μ : Measure E} [μ.IsAddHaarMeasure]
    (h : Jet e F d b) (i : Integrable F μ) (j : ∀ v, Integrable (fderiv ℝ F · (e v)) μ) : HI μ b 0 := by
  have k (v) : HI μ (fderiv ℝ F · (e v)) 0 := ⟨j v, by
    --> v : ℂ  ⊢ ∫ (x : E), (fderiv ℝ F x) (e v) ∂μ = 0
    simpa using integral_mul_fderiv_eq_neg_fderiv_mul_of_integrable (μ := μ) (f := fun _ => 1) (g := F) (v := e v) (by simp) (by simp [j]) (by simpa) (by simp) fun x _ => h.df x⟩
  refine ((k 1).add ((k I).mul I)).cg (fun x => ?_) (by simp)
  --> x : E  ⊢ (fderiv ℝ F x) (e 1) + I * (fderiv ℝ F x) (e I) = b x
  simp [h.2]; /-> ⊢ (d x + b x) / 2 + I * ((d x * I + -(b x * I)) / 2) = b x -/ linear_combination (d x - b x) / 2 * Complex.I_sq
end
macro "jc" : tactic => `(tactic| (intro x; and_intros <;> (try simp [map_ofNat]) <;> (try ring_nf) <;> simp))
lemma Jet.id : Jet id (fun x : ℂ => x) (fun _ => 2) fun _ => 0 := Jet.lin (.id ℝ ℂ) 2 0 (by simp)
lemma Jet.pow (n : ℕ) : Jet _root_.id (fun x : ℂ => x ^ n) (fun x => 2 * n * x ^ (n - 1)) fun _ => 0 := by
  induction n with
  --> ⊢ Jet _root_.id (fun x => x ^ 0) (fun x => 2 * ↑0 * x ^ (0 - 1)) fun x => 0
  | zero => simpa using Jet.const 1
  --> h : Jet _root_.id (fun x => x ^ n) (fun x => 2 * ↑n * x ^ (n - 1)) fun x => 0
  --> ⊢ Jet _root_.id (fun x => x ^ (n + 1)) (fun x => 2 * ↑(n + 1) * x ^ (n + 1 - 1)) fun x => 0
  | succ n h => exact (h.mul .id).cg (by cases n <;> jc)
lemma Jet.ga (a : ℝ) : Jet _root_.id (fun x : ℂ => rexp (-a * ‖x‖ ^ 2)) (fun x => conj x * (-2 * a) * rexp (-a * ‖x‖ ^ 2)) fun x => x * (-2 * a) * rexp (-a * ‖x‖ ^ 2) := by
  push_cast; simp only [← Complex.mul_conj']
  --> ⊢ Jet _root_.id (fun x => Complex.exp (-↑a * (x * (starRingEnd ℂ) x))) (fun x => (starRingEnd ℂ) x * (-2 * ↑a) * Complex.exp (-↑a * (x * (starRingEnd ℂ) x))) fun x => x * (-2 * ↑a) * Complex.exp (-↑a * (x * (starRingEnd ℂ) x))
  exact ((Jet.const (-a)).mul (Jet.id.mul Jet.id.cj)).exp.cg (by jc)
abbrev TG {E F : Type} [NormedAddCommGroup E] [NormedSpace ℝ E] [NormedAddCommGroup F] [NormedSpace ℝ F] (f : E → F) := f.HasTemperateGrowth
@[fun_prop] lemma tg_cj : (fun x : ℂ => conj x).HasTemperateGrowth := Complex.conjCLE.toContinuousLinearMap.hasTemperateGrowth
lemma itg_tg {f : ℂ → ℂ} {a : ℝ} (ha : 0 < a) (h : f.HasTemperateGrowth) : Integrable fun x => f x * rexp (-a * ‖x‖ ^ 2) := by
  obtain ⟨k, C, c⟩ := h.2 0
  --> k : ℕ;  C : ℝ;  c : ∀ (x : ℂ), ‖iteratedFDeriv ℝ 0 f x‖ ≤ C * (1 + ‖x‖) ^ k
  simp only [norm_iteratedFDeriv_zero] at c
  --> c : ∀ (x : ℂ), ‖f x‖ ≤ C * (1 + ‖x‖) ^ k
  have := h.1.continuous.measurable
  --> this : Measurable f
  refine ((itg_g (t := √(a / 2)) (by positivity)).const_mul (|C| * rexp (k ^ 2 / a))).mono' (by aesm) (ae_of_all _ fun x => ?_)
  --> x : ℂ  ⊢ ‖f x * ↑(rexp (-a * ‖x‖ ^ 2))‖ ≤ |C| * rexp (↑k ^ 2 / a) * g (√(a / 2)) x
  rw [norm_mul, Complex.norm_real, norm_of_nonneg (exp_nonneg _), g, sq_sqrt (by positivity)]
  --> ⊢ ‖f x‖ * rexp (-a * ‖x‖ ^ 2) ≤ |C| * rexp (↑k ^ 2 / a) * rexp (-(a / 2) * ‖x‖ ^ 2)
  grw [c]; nth_grw 1 [le_abs_self C]; grw [add_comm, add_one_le_exp ‖x‖]
  --> ⊢ |C| * rexp ‖x‖ ^ k * rexp (-a * ‖x‖ ^ 2) ≤ |C| * rexp (↑k ^ 2 / a) * rexp (-(a / 2) * ‖x‖ ^ 2)
  rw [← exp_nat_mul, mul_assoc, mul_assoc, ← exp_add, ← exp_add]; gcongr 2
  --> ⊢ ↑k * ‖x‖ + -a * ‖x‖ ^ 2 ≤ ↑k ^ 2 / a + -(a / 2) * ‖x‖ ^ 2
  field_simp; /-> ⊢ ‖x‖ * a * (↑k + -(‖x‖ * a)) * 2 ≤ ↑k ^ 2 * 2 + -(‖x‖ ^ 2 * a ^ 2) -/ nlinarith [sq_nonneg (k - a * ‖x‖), sq_nonneg (k:ℝ)]
def dot (x k : ℂ) : ℝ := x.re * k.re + x.im * k.im
lemma ft_exp {a : ℝ} (ha : 0 < a) (x : ℂ) (n : ℕ) : HI volume (fun k : ℂ => k ^ n * rexp (-(1 / (4 * a)) * ‖k‖ ^ 2) * (dot x k * I).exp)
    (4 * π * a * (2 * I * a * x) ^ n * rexp (-a * ‖x‖ ^ 2)) := by
  have hb : 0 < 1 / (4 * a) := by positivity
  have a0 : (a:ℂ) ≠ 0 := by simp [ha.ne']
  have i (f : ℂ → ℂ) (h) := (itg_tg (f := f) hb h).mul_bdd (g := fun k => (dot x k * I).exp) (c := 1) (by unfold dot; aesm) (by simp)
  --> i : ∀ (f : ℂ → ℂ), Function.HasTemperateGrowth f → Integrable (fun x_1 => f x_1 * ↑(rexp (-(1 / (4 * a)) * ‖x_1‖ ^ 2)) * Complex.exp (↑(dot x x_1) * I)) volume
  induction n with
  | zero =>
    --> ⊢ HI volume (fun k => k ^ 0 * ↑(rexp (-(1 / (4 * a)) * ‖k‖ ^ 2)) * Complex.exp (↑(dot x k) * I)) (4 * ↑π * ↑a * (2 * I * ↑a * x) ^ 0 * ↑(rexp (-a * ‖x‖ ^ 2)))
    refine ⟨i _ (by fun_prop), ?_⟩
    --> ⊢ ∫ (x_1 : ℂ), x_1 ^ 0 * ↑(rexp (-(1 / (4 * a)) * ‖x_1‖ ^ 2)) * Complex.exp (↑(dot x x_1) * I) = 4 * ↑π * ↑a * (2 * I * ↑a * x) ^ 0 * ↑(rexp (-a * ‖x‖ ^ 2))
    convert GaussianFourier.integral_cexp_neg_mul_sq_norm_add (b := (1 / (4 * a) : ℝ)) hb I x using 1
    --> ⊢ … = ∫ (v : ℂ), Complex.exp (-↑(1 / (4 * a)) * ↑‖v‖ ^ 2 + I * ↑(inner ℝ x v))
    · congr 1; ext k; simp [← Complex.exp_add, dot]; /-> k : ℂ  ⊢ Complex.exp (-((↑a)⁻¹ * 4⁻¹ * ↑‖k‖ ^ 2) + (↑x.re * ↑k.re + ↑x.im * ↑k.im) * I) = Complex.exp (-((↑a)⁻¹ * 4⁻¹ * ↑‖k‖ ^ 2) + I * (↑k.re * ↑x.re + ↑k.im * ↑x.im)) -/ ring_nf
    --> ⊢ … = (↑π / ↑(1 / (4 * a))) ^ (↑(Module.finrank ℝ ℂ) / 2) * Complex.exp (I ^ 2 * ↑‖x‖ ^ 2 / (4 * ↑(1 / (4 * a))))
    · simp; /-> ⊢ 4 * ↑π * ↑a * Complex.exp (-(↑a * ↑‖x‖ ^ 2)) = ↑π / ((↑a)⁻¹ * 4⁻¹) * Complex.exp (-↑‖x‖ ^ 2 / (4 * ((↑a)⁻¹ * 4⁻¹))) -/ field_simp
  | succ n h =>
    --> h : HI volume (fun k => k ^ n * ↑(rexp (-(1 / (4 * a)) * ‖k‖ ^ 2)) * Complex.exp (↑(dot x k) * I)) (4 * ↑π * ↑a * (2 * I * ↑a * x) ^ n * ↑(rexp (-a * ‖x‖ ^ 2)))
    --> ⊢ HI volume (fun k => k ^ (n + 1) * ↑(rexp (-(1 / (4 * a)) * ‖k‖ ^ 2)) * Complex.exp (↑(dot x k) * I)) (4 * ↑π * ↑a * (2 * I * ↑a * x) ^ (n + 1) * ↑(rexp (-a * ‖x‖ ^ 2)))
    have j : Jet id (fun k => dot x k * I) (fun _ => conj x * I) fun _ => x * I :=
      (((Jet.const (conj x * I / 2)).mul .id).add ((Jet.const (x * I / 2)).mul Jet.id.cj)).cg fun k => by
        --> k : ℂ
        --> ⊢ (starRingEnd ℂ) x * I / 2 * k + x * I / 2 * (starRingEnd ℂ) k = ↑(dot x k) * I ∧ 0 * k + (starRingEnd ℂ) x * I / 2 * 2 + (0 * (starRingEnd ℂ) k + x * I / 2 * (starRingEnd ℂ) 0) = (starRingEnd ℂ) x * I ∧ 0 * k + (starRingEnd ℂ) x * I / 2 * 0 + (0 * (starRingEnd ℂ) k + x * I / 2 * (starRingEnd ℂ) 2) = x * I
        simp [map_ofNat]; /-> ⊢ (starRingEnd ℂ) x * I / 2 * k + x * I / 2 * (starRingEnd ℂ) k = ↑(dot x k) * I -/ apply Complex.ext <;> simp [dot] <;> ring
    --> j : Jet id (fun k => ↑(dot x k) * I) (fun x_1 => (starRingEnd ℂ) x * I) fun x_1 => x * I
    have J := ((Jet.pow n).mul (.ga (1 / (4 * a)))).mul j.exp
    have := J.ibp h.1 fun v => (i (fun k => (2 * n * k ^ (n - 1) + k ^ n * (conj x * I - conj k * (2 * a : ℂ)⁻¹)) * (v / 2) + k ^ n * (x * I - k * (2 * a : ℂ)⁻¹) * (conj v / 2)) (by fun_prop)).congr
      (ae_of_all _ fun k => Eq.trans (by push_cast; ring) (J.2 k v).symm)
    --> this : HI volume (fun x_1 => (0 * ↑(rexp (-(1 / (4 * a)) * ‖x_1‖ ^ 2)) + x_1 ^ n * (x_1 * (-2 * ↑(1 / (4 * a))) * ↑(rexp (-(1 / (4 * a)) * ‖x_1‖ ^ 2)))) * Complex.exp (↑(dot x x_1) * I) + x_1 ^ n * ↑(rexp (-(1 / (4 * a)) * ‖x_1‖ ^ 2)) * (Complex.exp (↑(dot x x_1) * I) * (x * I))) 0
    exact (((h.mul (x * I)).sub this).mul (2 * a)).cg (fun k => by push_cast; field_simp; ring) (by ring)
lemma ft_cos {a : ℝ} (ha : 0 < a) (x : ℂ) (n : ℕ) : HI volume (fun k : ℂ => conj k ^ n * rexp (-(1 / (4 * a)) * ‖k‖ ^ 2) * cos (dot x k + n * (π / 2)))
    (4 * π * a * (conj x ^ n * (-2 * a) ^ n * rexp (-a * ‖x‖ ^ 2))) := by
  refine (((((ft_exp ha x n).mul (I ^ n)).add ((ft_exp ha (-x) n).mul ((-I) ^ n))).cj).mul 2⁻¹).cg (fun k => ?_) ?_
  --> k : ℂ
  --> ⊢ 2⁻¹ * (starRingEnd ℂ) (I ^ n * (k ^ n * ↑(rexp (-(1 / (4 * a)) * ‖k‖ ^ 2)) * Complex.exp (↑(dot x k) * I)) + (-I) ^ n * (k ^ n * ↑(rexp (-(1 / (4 * a)) * ‖k‖ ^ 2)) * Complex.exp (↑(dot (-x) k) * I))) = …
  · rw [show dot (-x) k = -dot x k by simp [dot]; ring, Complex.ofReal_cos, Complex.cos]
    --> ⊢ 2⁻¹ * (starRingEnd ℂ) (… + (-I) ^ n * (… * Complex.exp (↑(-dot x k) * I))) = … * ((Complex.exp (↑(dot x k + ↑n * (π / 2)) * I) + Complex.exp (-↑(dot x k + ↑n * (π / 2)) * I)) / 2)
    simp [-Complex.ofReal_exp, ← Complex.exp_conj, add_mul, Complex.exp_add, mul_assoc, Complex.exp_neg, Complex.exp_nat_mul, ← inv_pow]; /-> ⊢ 2⁻¹ * ((-I) ^ n * ((starRingEnd ℂ) k ^ n * (↑(rexp (-(a⁻¹ * (4⁻¹ * ‖k‖ ^ 2)))) * (Complex.exp (↑(dot x k) * I))⁻¹)) + I ^ n * ((starRingEnd ℂ) k ^ n * (↑(rexp (-(a⁻¹ * (4⁻¹ * ‖k‖ ^ 2)))) * Complex.exp (↑(dot x k) * I)))) = (starRingEnd ℂ) k ^ n * (↑(rexp (-(a⁻¹ * (4⁻¹ * ‖k‖ ^ 2)))) * ((Complex.exp (↑(dot x k) * I) * I ^ n + (-I) ^ n * (Complex.exp (↑(dot x k) * I))⁻¹) / 2)) -/ ring
  --> ⊢ 2⁻¹ * (starRingEnd ℂ) (I ^ n * (4 * ↑π * ↑a * (2 * I * ↑a * x) ^ n * ↑(rexp (-a * ‖x‖ ^ 2))) + (-I) ^ n * (4 * ↑π * ↑a * (2 * I * ↑a * -x) ^ n * ↑(rexp (-a * ‖-x‖ ^ 2)))) = 4 * ↑π * ↑a * …
  · have p : I * (2 * I * a * x) = x * (-2 * a) := by linear_combination 2 * a * x * Complex.I_sq
    have q : -I * (2 * I * a * -x) = x * (-2 * a) := by linear_combination p
    have r (u v w z : ℂ) : u ^ n * (w * v ^ n * z) = w * (u * v) ^ n * z := by ring
    rw [r, r, p, q]; simp only [map_add, map_mul, map_pow, map_neg, map_ofNat, Complex.conj_ofReal, mul_pow, norm_neg]; /-> ⊢ 2⁻¹ * (4 * ↑π * ↑a * ((starRingEnd ℂ) x ^ n * ((-2) ^ n * ↑a ^ n)) * ↑(rexp (-a * ‖x‖ ^ 2)) + 4 * ↑π * ↑a * ((starRingEnd ℂ) x ^ n * ((-2) ^ n * ↑a ^ n)) * ↑(rexp (-a * ‖x‖ ^ 2))) = 4 * ↑π * ↑a * ((starRingEnd ℂ) x ^ n * ((-2) ^ n * ↑a ^ n) * ↑(rexp (-a * ‖x‖ ^ 2))) -/ ring
abbrev Mk := ℕ → ℂ
open Classical in
def nd (L n : ℕ) (t : T2) : ℝ := if deep L n t then 0 else 1
lemma nd_nn {L n t} : 0 ≤ nd L n t := by unfold nd; /-> ⊢ 0 ≤ if deep (↑L) n t then 0 else 1 -/ positivity
/-- `F` is the Fourier representation of the kernel `K` on marked points, and `H` is its mean. -/
structure Rep (K : ℂ → Mk → Mk → ℂ) (F : ℂ → Mk → ℂ) (H : Mk → Mk → ℂ) (m : ℕ → ℕ) : Prop where
  c : Continuous fun p : ℂ × Mk × Mk => K p.1 p.2.1 p.2.2
  f : ∀ (μ : Measure (ℂ × Mk)) [IsFiniteMeasure μ], (∃ S, IsCompact S ∧ ∀ᵐ p ∂μ, p ∈ S) →
    HI volume (fun k => F k (fun a => ∫ p, p.2 a * cos (dot p.1 k + m a * (π / 2)) ∂μ) + F k (fun a => ∫ p, p.2 a * sin (dot p.1 k + m a * (π / 2)) ∂μ))
      ((4 * π ^ 2 * dens : ℝ) * ∫ p, K (p.1.1 - p.2.1) p.1.2 p.2.2 ∂μ.prod μ)
  b : ∃ C : ℝ, ∀ ε > 0, ∀ᶠ L in atTop, ∀ σ : ℂ, σ = 1 ∨ σ = -1 → ∀ n t Z W A B, (∀ a, ‖Z a‖ ≤ A) → (∀ a, ‖W a‖ ≤ B) →
    ‖H Z W - ∫ s, K (σ * (Lm t - Lm s)) Z W ∂bx n‖ ≤ (ε + C * nd L n t) * (A * B)
lemma itg_cpt {α : Type} [TopologicalSpace α] [T2Space α] [MeasurableSpace α] [BorelSpace α] {μ : Measure α} [IsFiniteMeasure μ]
    (h : ∃ S, IsCompact S ∧ ∀ᵐ p ∂μ, p ∈ S) {f : α → ℂ} (c : Continuous f) : Integrable f μ := by
  obtain ⟨S, k, h⟩ := h
  --> S : Set α;  k : IsCompact S;  h : ∀ᵐ (p : α) ∂μ, p ∈ S
  exact Measure.restrict_eq_self_of_ae_mem h ▸ c.continuousOn.integrableOn_compact k
lemma itg_cpt2 {μ : Measure (ℂ × Mk)} [IsFiniteMeasure μ] (h : ∃ S, IsCompact S ∧ ∀ᵐ p ∂μ, p ∈ S) {f : _ → ℂ} (c : Continuous f) : Integrable f (μ.prod μ) := by
  obtain ⟨S, k, h⟩ := h
  --> S : Set (ℂ × Mk);  k : IsCompact S;  h : ∀ᵐ (p : ℂ × Mk) ∂μ, p ∈ S
  exact itg_cpt ⟨_, k.prod k, (Measure.quasiMeasurePreserving_fst.ae h).and (Measure.quasiMeasurePreserving_snd.ae h)⟩ c
lemma itg_bx {n} {f : _ → ℂ} (c : Continuous f) : Integrable f (bx n) := c.integrableOn_Icc
variable {K K' : ℂ → Mk → Mk → ℂ} {F F' : ℂ → Mk → ℂ} {H H' : Mk → Mk → ℂ} {m : ℕ → ℕ}
lemma Rep.ct (h : Rep K F H m) {α : Type} [TopologicalSpace α] {x : α → ℂ} {Z W : α → Mk} (c : Continuous fun a => (x a, Z a, W a)) :
  Continuous fun a => K (x a) (Z a) (W a) := h.c.comp c
lemma Rep.add (h : Rep K F H m) (k : Rep K' F' H' m) : Rep (fun x Z W => K x Z W + K' x Z W) (fun x Z => F x Z + F' x Z) (fun Z W => H Z W + H' Z W) m := by
  refine ⟨h.c.add k.c, fun μ _ S => ((h.f μ S).add (k.f μ S)).cg (fun _ => by ring) ?_, ?_⟩
  --> μ : Measure (ℂ × Mk);  x✝ : IsFiniteMeasure μ;  S : ∃ S, IsCompact S ∧ ∀ᵐ (p : ℂ × Mk) ∂μ, p ∈ S
  --> ⊢ ↑(4 * π ^ 2 * dens) * ∫ (p : (ℂ × Mk) × ℂ × Mk), K (p.1.1 - p.2.1) p.1.2 p.2.2 ∂μ.prod μ + ↑(4 * π ^ 2 * dens) * ∫ (p : (ℂ × Mk) × ℂ × Mk), K' (p.1.1 - p.2.1) p.1.2 p.2.2 ∂μ.prod μ = ↑(4 * π ^ 2 * dens) * ∫ (p : (ℂ × Mk) × ℂ × Mk), K (p.1.1 - p.2.1) p.1.2 p.2.2 + K' (p.1.1 - p.2.1) p.1.2 p.2.2 ∂μ.prod μ
  · rw [integral_add (itg_cpt2 S (h.ct (by fun_prop))) (itg_cpt2 S (k.ct (by fun_prop))), mul_add]
  --> ⊢ ∃ C, ∀ ε > 0, ∀ᶠ (L : ℕ) in atTop, ∀ (σ : ℂ), σ = 1 ∨ σ = -1 → ∀ (n : ℕ) (t : T2) (Z W : Mk) (A B : ℝ), (∀ (a : ℕ), ‖Z a‖ ≤ A) → (∀ (a : ℕ), ‖W a‖ ≤ B) → ‖H Z W + H' Z W - ∫ (s : T2), K (σ * (Lm t - Lm s)) Z W + K' (σ * (Lm t - Lm s)) Z W ∂bx n‖ ≤ (ε + C * nd L n t) * (A * B)
  obtain ⟨C, c⟩ := h.b; obtain ⟨D, d⟩ := k.b
  --> C : ℝ
  --> c : ∀ ε > 0, ∀ᶠ (L : ℕ) in atTop, ∀ (σ : ℂ), σ = 1 ∨ σ = -1 → ∀ (n : ℕ) (t : T2) (Z W : Mk) (A B : ℝ), (∀ (a : ℕ), ‖Z a‖ ≤ A) → (∀ (a : ℕ), ‖W a‖ ≤ B) → ‖H Z W - ∫ (s : T2), K (σ * (Lm t - Lm s)) Z W ∂bx n‖ ≤ (ε + C * nd L n t) * (A * B)
  --> D : ℝ
  --> d : ∀ ε > 0, ∀ᶠ (L : ℕ) in atTop, ∀ (σ : ℂ), σ = 1 ∨ σ = -1 → ∀ (n : ℕ) (t : T2) (Z W : Mk) (A B : ℝ), (∀ (a : ℕ), ‖Z a‖ ≤ A) → (∀ (a : ℕ), ‖W a‖ ≤ B) → ‖H' Z W - ∫ (s : T2), K' (σ * (Lm t - Lm s)) Z W ∂bx n‖ ≤ (ε + D * nd L n t) * (A * B)
  refine ⟨C + D, fun ε e => ?_⟩
  --> ε : ℝ;  e : ε > 0
  --> ⊢ ∀ᶠ (L : ℕ) in atTop, ∀ (σ : ℂ), σ = 1 ∨ σ = -1 → ∀ (n : ℕ) (t : T2) (Z W : Mk) (A B : ℝ), (∀ (a : ℕ), ‖Z a‖ ≤ A) → (∀ (a : ℕ), ‖W a‖ ≤ B) → … ≤ (ε + (C + D) * nd L n t) * (A * B)
  filter_upwards [c _ (half_pos e), d _ (half_pos e)] with L c d σ s n t Z W A B a b
  --> L : ℕ
  --> c : ∀ (σ : ℂ), σ = 1 ∨ σ = -1 → ∀ (n : ℕ) (t : T2) (Z W : Mk) (A B : ℝ), (∀ (a : ℕ), ‖Z a‖ ≤ A) → (∀ (a : ℕ), ‖W a‖ ≤ B) → … ≤ (ε / 2 + C * nd L n t) * (A * B)
  --> d : ∀ (σ : ℂ), σ = 1 ∨ σ = -1 → ∀ (n : ℕ) (t : T2) (Z W : Mk) (A B : ℝ), (∀ (a : ℕ), ‖Z a‖ ≤ A) → (∀ (a : ℕ), ‖W a‖ ≤ B) → … ≤ (ε / 2 + D * nd L n t) * (A * B)
  --> σ : ℂ;  s : σ = 1 ∨ σ = -1;  n : ℕ;  t : T2;  Z W : Mk;  A B : ℝ;  a : ∀ (a : ℕ), ‖Z a‖ ≤ A
  --> b : ∀ (a : ℕ), ‖W a‖ ≤ B
  rw [integral_add (itg_bx (h.ct (by fun_prop))) (itg_bx (k.ct (by fun_prop))), add_sub_add_comm]
  --> ⊢ ‖H Z W - ∫ (a : T2), K (σ * (Lm t - Lm a)) Z W ∂bx n + (H' Z W - ∫ (a : T2), K' (σ * (Lm t - Lm a)) Z W ∂bx n)‖ ≤ (ε + (C + D) * nd L n t) * (A * B)
  grw [norm_add_le]; /-> ⊢ ‖…‖ + ‖H' Z W - …‖ ≤ (ε + (C + D) * nd L n t) * (A * B) -/ linarith [c σ s n t Z W A B a b, d σ s n t Z W A B a b]
lemma Rep.sum (n) {K : ℕ → ℂ → Mk → Mk → ℂ} {F : ℕ → ℂ → Mk → ℂ} {H : ℕ → Mk → Mk → ℂ} (h : ∀ i < n, Rep (K i) (F i) (H i) m) :
    Rep (fun x Z W => ∑ i ∈ range n, K i x Z W) (fun x Z => ∑ i ∈ range n, F i x Z) (fun Z W => ∑ i ∈ range n, H i Z W) m := by
  induction n with
  --> h : ∀ i < 0, Rep (K i) (F i) (H i) m
  --> ⊢ Rep (fun x Z W => ∑ i ∈ range 0, K i x Z W) (fun x Z => ∑ i ∈ range 0, F i x Z) (fun Z W => ∑ i ∈ range 0, H i Z W) m
  | zero => exact ⟨by simp [continuous_const], fun _ _ _ => ⟨by simp, by simp⟩, 0, fun ε e => .of_forall fun _ _ _ _ _ _ _ A B a b => by
      --> ε : ℝ;  e : ε > 0;  x✝⁵ : ℂ;  x✝⁴ : x✝⁵ = 1 ∨ x✝⁵ = -1;  x✝² : T2;  x✝¹ x✝ : Mk;  A B : ℝ
      --> a : ∀ (a : ℕ), ‖x✝¹ a‖ ≤ A;  b : ∀ (a : ℕ), ‖x✝ a‖ ≤ B
      --> ⊢ ‖∑ i ∈ range 0, H i x✝¹ x✝ - ∫ (s : T2), ∑ i ∈ range 0, K i (x✝⁵ * (Lm x✝² - Lm s)) x✝¹ x✝ ∂bx x✝³‖ ≤ (ε + 0 * nd x✝⁶ x✝³ x✝²) * (A * B)
      have := (norm_nonneg _).trans (a 0); have := (norm_nonneg _).trans (b 0); simp; /-> this✝ : 0 ≤ A;  this : 0 ≤ B  ⊢ 0 ≤ ε * (A * B) -/ positivity⟩
  --> k : (∀ i < n, Rep (K i) (F i) (H i) m) → Rep (fun x Z W => ∑ i ∈ range n, K i x Z W) (fun x Z => ∑ i ∈ range n, F i x Z) (fun Z W => ∑ i ∈ range n, H i Z W) m
  --> h : ∀ i < n + 1, Rep (K i) (F i) (H i) m
  --> ⊢ Rep (fun x Z W => ∑ i ∈ range (n + 1), K i x Z W) (fun x Z => ∑ i ∈ range (n + 1), F i x Z) (fun Z W => ∑ i ∈ range (n + 1), H i Z W) m
  | succ n k => simp only [sum_range_succ]; /-> ⊢ Rep (fun x Z W => ∑ i ∈ range n, K i x Z W + K n x Z W) (fun x Z => ∑ i ∈ range n, F i x Z + F n x Z) (fun Z W => ∑ i ∈ range n, H i Z W + H n Z W) m -/ exact (k fun i _ => h i (by omega)).add (h n (by omega))
lemma Rep.base {a : ℝ} (ha : 0 < a) (c : ℝ) (u v n l : ℕ) (hn : n + m v = m u + 2 * l) (T : ℂ ≃ₗᵢ[ℝ] ℂ) :
    Rep (fun x Z W => (-1) ^ l * conj x ^ n * (c * (-2 * a) ^ n * rexp (-a * ‖x‖ ^ 2) : ℝ) * Z u * T (W v))
      (fun k U => conj k ^ n * (c * (dens * π / a) * rexp (-(1 / (4 * a)) * ‖k‖ ^ 2) : ℝ) * U u * T (U v))
      (fun Z W => (-1) ^ l * 0 ^ n * (c * (dens * π / a) : ℝ) * Z u * T (W v)) m := by
  have a0 : (a:ℂ) ≠ 0 := by simp [ha.ne']
  have hb : 0 < 1 / (4 * a) := by positivity
  refine ⟨by fun_prop, fun μ _ S => ?_, ?_⟩
  --> μ : Measure (ℂ × Mk);  x✝ : IsFiniteMeasure μ;  S : ∃ S, IsCompact S ∧ ∀ᵐ (p : ℂ × Mk) ∂μ, p ∈ S
  --> ⊢ (long)
  · have i := ((itg_tg (f := (conj · ^ n)) hb (by fun_prop)).mul_prod (itg_cpt2 S (f := fun p => p.1.2 u * T (p.2.2 v)) (by fun_prop))).mul_bdd
      (g := fun p => (cos (dot (p.2.1.1 - p.2.2.1) p.1 + n * (π / 2)) : ℂ)) (c := 1) (by unfold dot; aesm) (ae_of_all _ fun _ => by rw [Complex.norm_real]; /-> x✝ : ℂ × (ℂ × Mk) × ℂ × Mk  ⊢ ‖cos (dot (x✝.2.1.1 - x✝.2.2.1) x✝.1 + ↑n * (π / 2))‖ ≤ 1 -/ exact abs_cos_le_one _)
    --> i : Integrable (fun x => (starRingEnd ℂ) x.1 ^ n * ↑(rexp (-(1 / (4 * a)) * ‖x.1‖ ^ 2)) * (x.2.1.2 u * T (x.2.2.2 v)) * ↑(cos (dot (x.2.1.1 - x.2.2.1) x.1 + ↑n * (π / 2)))) (volume.prod (μ.prod μ))
    --> ⊢ (long)
    refine (HI.mul ⟨i.integral_prod_left, integral_integral_swap i⟩ ((-1) ^ l * (c * (dens * π / a)))).cg (fun k => ?_) ?_
    --> k : ℂ  ⊢ (long)
    · have e (f : _ → ℂ) : T (∫ p, f p ∂μ) = ∫ p, T (f p) ∂μ := (T.toLinearIsometry.integral_comp_comm f).symm
      simp only [mul_assoc _ (integral _ _), e, ← integral_prod_mul, ← mul_add]
      rw [← integral_add (itg_cpt2 S (by unfold dot; fun_prop)) (itg_cpt2 S (by unfold dot; fun_prop)), ← integral_const_mul, ← integral_const_mul]
      congr 1; ext p
      --> p : (ℂ × Mk) × ℂ × Mk
      --> ⊢ (-1) ^ l * (↑c * (↑dens * ↑π / ↑a)) * ((starRingEnd ℂ) k ^ n * ↑(rexp (-(1 / (4 * a)) * ‖k‖ ^ 2)) * (p.1.2 u * T (p.2.2 v)) * ↑(cos (dot (p.1.1 - p.2.1) k + ↑n * (π / 2)))) = … * (p.1.2 u * ↑(cos (dot p.1.1 k + ↑(m u) * (π / 2))) * T (p.2.2 v * ↑(cos (dot p.2.1 k + ↑(m v) * (π / 2)))) + p.1.2 u * ↑(sin (dot p.1.1 k + ↑(m u) * (π / 2))) * T (p.2.2 v * ↑(sin (dot p.2.1 k + ↑(m v) * (π / 2)))))
      have e (z) (r : ℝ) : T (z * r) = T z * r := by simpa [mul_comm] using T.map_smul r z
      rify at hn
      --> hn : ↑n + ↑(m v) = ↑(m u) + 2 * ↑l
      rw [e, e, show dot (p.1.1 - p.2.1) k + n * (π / 2) = dot p.1.1 k + m u * (π / 2) - (dot p.2.1 k + m v * (π / 2)) + l * π by
        simp [dot]; linear_combination π / 2 * hn, cos_add_nat_mul_pi, cos_sub]
      --> ⊢ (-1) ^ l * (↑c * (↑dens * ↑π / ↑a)) * (… * ↑((-1) ^ l * (cos (dot p.1.1 k + ↑(m u) * (π / 2)) * cos (dot p.2.1 k + ↑(m v) * (π / 2)) + sin (dot p.1.1 k + ↑(m u) * (π / 2)) * sin (dot p.2.1 k + ↑(m v) * (π / 2))))) = … * (… * (T (p.2.2 v) * …) + … * (T (p.2.2 v) * …))
      push_cast; rcases neg_one_pow_eq_or ℂ l with h | h <;> rw [h] <;> ring
    · simp only [mul_right_comm _ (_ * T _), integral_mul_const, (ft_cos ha _ n).2, ← integral_const_mul]
      congr 1; ext p; push_cast; /-> p : (ℂ × Mk) × ℂ × Mk  ⊢ (-1) ^ l * (↑c * (↑dens * ↑π / ↑a)) * (4 * ↑π * ↑a * ((starRingEnd ℂ) (p.1.1 - p.2.1) ^ n * (-2 * ↑a) ^ n * Complex.exp (-↑a * ↑‖p.1.1 - p.2.1‖ ^ 2)) * (p.1.2 u * T (p.2.2 v))) = 4 * ↑π ^ 2 * ↑dens * ((-1) ^ l * (starRingEnd ℂ) (p.1.1 - p.2.1) ^ n * (↑c * (-2 * ↑a) ^ n * Complex.exp (-↑a * ↑‖p.1.1 - p.2.1‖ ^ 2)) * p.1.2 u * T (p.2.2 v)) -/ field_simp
  --> ⊢ ∃ C, ∀ ε > 0, ∀ᶠ (L : ℕ) in atTop, ∀ (σ : ℂ), σ = 1 ∨ σ = -1 → ∀ (n_1 : ℕ) (t : T2) (Z W : Mk) (A B : ℝ), (∀ (a : ℕ), ‖Z a‖ ≤ A) → (∀ (a : ℕ), ‖W a‖ ≤ B) → ‖… - ∫ (s : T2), (-1) ^ l * (starRingEnd ℂ) (σ * (Lm t - Lm s)) ^ n * ↑(c * (-2 * a) ^ n * rexp (-a * ‖σ * (Lm t - Lm s)‖ ^ 2)) * Z u * T (W v) ∂bx n_1‖ ≤ (ε + C * nd L n_1 t) * (A * B)
  let f (σ x : ℂ) := (-1) ^ l * conj σ ^ n * c * (-2 * a) ^ n * (conj x ^ n * rexp (-a * ‖x‖ ^ 2))
  have i (σ) : Integrable (f σ) := (itg_tg ha (by fun_prop)).const_mul _
  have e (σ z) : ∫ s, f σ (z - Lm s) = (-1) ^ l * 0 ^ n * (c * (dens * π / a) : ℝ) := by
    have := (ft_exp hb 0 n).cj.2
    --> this : ∫ (x : ℂ), (starRingEnd ℂ) (x ^ n * ↑(rexp (-(1 / (4 * (1 / (4 * a)))) * ‖x‖ ^ 2)) * Complex.exp (↑(dot 0 x) * I)) = (starRingEnd ℂ) (4 * ↑π * ↑(1 / (4 * a)) * (2 * I * ↑(1 / (4 * a)) * 0) ^ n * ↑(rexp (-(1 / (4 * a)) * ‖0‖ ^ 2)))
    rw [show 1 / (4 * (1 / (4 * a))) = a by field_simp] at this
    --> this : ∫ (x : ℂ), (starRingEnd ℂ) (x ^ n * ↑(rexp (-a * ‖x‖ ^ 2)) * Complex.exp (↑(dot 0 x) * I)) = …
    simp [-Complex.ofReal_exp, -neg_mul, dot, map_ofNat] at this
    --> this : ∫ (x : ℂ), (starRingEnd ℂ) x ^ n * ↑(rexp (-a * ‖x‖ ^ 2)) = 4 * ↑π * ((↑a)⁻¹ * 4⁻¹) * 0 ^ n
    rw [int_Lm (by fun_prop), integral_const_mul, this]; cases n <;> simp; /-> hn : 0 + m v = m u + 2 * l;  this : ∫ (x : ℂ), (starRingEnd ℂ) x ^ 0 * ↑(rexp (-a * ‖x‖ ^ 2)) = 4 * ↑π * ((↑a)⁻¹ * 4⁻¹) * 0 ^ 0  ⊢ ↑dens * ((-1) ^ l * ↑c * (4 * ↑π * ((↑a)⁻¹ * 4⁻¹))) = (-1) ^ l * (↑c * (↑dens * ↑π / ↑a)) -/ ring
  let C (σ) := ∫ x, ‖f σ x‖
  refine ⟨dens * max (C 1) (C (-1)), fun ε he => ?_⟩
  --> ε : ℝ;  he : ε > 0
  --> ⊢ ∀ᶠ (L : ℕ) in atTop, ∀ (σ : ℂ), σ = 1 ∨ σ = -1 → ∀ (n_1 : ℕ) (t : T2) (Z W : Mk) (A B : ℝ), (∀ (a : ℕ), ‖Z a‖ ≤ A) → (∀ (a : ℕ), ‖W a‖ ≤ B) → … ≤ (ε + dens * max (C 1) (C (-1)) * nd L n_1 t) * (A * B)
  filter_upwards [bulk (i 1) he, bulk (i (-1)) he] with L p q σ s N t Z W A B hA hB
  --> L : ℕ
  --> p : ∀ (n : ℕ) (t : T2), deep (↑L) n t → ‖(∫ (s : T2), f 1 (Lm t - Lm s)) - ∫ (s : T2), f 1 (Lm t - Lm s) ∂bx n‖ ≤ ε
  --> q : ∀ (n : ℕ) (t : T2), deep (↑L) n t → ‖(∫ (s : T2), f (-1) (Lm t - Lm s)) - ∫ (s : T2), f (-1) (Lm t - Lm s) ∂bx n‖ ≤ ε
  --> σ : ℂ;  s : σ = 1 ∨ σ = -1;  N : ℕ;  t : T2;  Z W : Mk;  A B : ℝ;  hA : ∀ (a : ℕ), ‖Z a‖ ≤ A
  --> hB : ∀ (a : ℕ), ‖W a‖ ≤ B
  --> ⊢ ‖… - ∫ (s : T2), … ∂bx N‖ ≤ (ε + dens * max (C 1) (C (-1)) * nd L N t) * (A * B)
  have k : ‖(∫ s, f σ (Lm t - Lm s)) - ∫ s, f σ (Lm t - Lm s) ∂bx N‖ ≤ ε + dens * max (C 1) (C (-1)) * nd L N t := by
    unfold nd; split_ifs with d
    --> d : deep (↑L) N t
    --> ⊢ ‖(∫ (s : T2), f σ (Lm t - Lm s)) - ∫ (s : T2), f σ (Lm t - Lm s) ∂bx N‖ ≤ ε + dens * max (C 1) (C (-1)) * 0
    · rcases s with rfl | rfl <;> linarith [p N t d, q N t d]
    --> d : ¬deep (↑L) N t
    --> ⊢ ‖(∫ (s : T2), f σ (Lm t - Lm s)) - ∫ (s : T2), f σ (Lm t - Lm s) ∂bx N‖ ≤ ε + dens * max (C 1) (C (-1)) * 1
    rw [bx, ← setIntegral_compl (s := box N) measurableSet_Icc (itg_Lm (i σ) _)]
    --> ⊢ ‖∫ (x : T2) in (box N)ᶜ, f σ (Lm t - Lm x) ∂volume‖ ≤ ε + dens * max (C 1) (C (-1)) * 1
    grw [norm_integral_le_integral_norm, setIntegral_le_integral (itg_Lm (i σ) _).norm (ae_of_all _ fun _ => norm_nonneg _), int_LmR (f := (‖f σ ·‖)) (by fun_prop)]
    --> ⊢ dens * ∫ (w : ℂ), ‖f σ w‖ ≤ ε + dens * max (C 1) (C (-1)) * 1
    have : C σ ≤ max (C 1) (C (-1)) := by rcases s with rfl | rfl <;> simp
    have := mul_le_mul_of_nonneg_left this dens_pos.le
    --> this : dens * C σ ≤ dens * max (C 1) (C (-1))
    exact this.trans (by linarith)
  refine le_trans (le_of_eq (congrArg _ ?_)) (norm_mul_le_of_le k (norm_mul_le_of_le (hA u) ((T.norm_map _).trans_le (hB v))))
  --> ⊢ … = ((∫ (s : T2), f σ (Lm t - Lm s)) - ∫ (s : T2), f σ (Lm t - Lm s) ∂bx N) * (Z u * T (W v))
  rw [e, sub_mul, ← integral_mul_const]; congr 1; /-> ⊢ … = (-1) ^ l * 0 ^ n * ↑(c * (dens * π / a)) * (Z u * T (W v)) -/ ring
  --> ⊢ … = ∫ (a : T2), f σ (Lm t - Lm a) * (Z u * T (W v)) ∂bx N
  congr 1; ext w; generalize Lm t - Lm w = x
  --> w : T2;  x : ℂ
  --> ⊢ (-1) ^ l * (starRingEnd ℂ) (σ * x) ^ n * ↑(c * (-2 * a) ^ n * rexp (-a * ‖σ * x‖ ^ 2)) * Z u * T (W v) = f σ x * (Z u * T (W v))
  rw [norm_mul, show ‖σ‖ = 1 by rcases s with rfl | rfl <;> simp, map_mul, one_mul]; simp only [f]; push_cast; /-> ⊢ (-1) ^ l * ((starRingEnd ℂ) σ * (starRingEnd ℂ) x) ^ n * (↑c * (-2 * ↑a) ^ n * Complex.exp (-↑a * ↑‖x‖ ^ 2)) * Z u * T (W v) = (-1) ^ l * (starRingEnd ℂ) σ ^ n * ↑c * (-2 * ↑a) ^ n * ((starRingEnd ℂ) x ^ n * Complex.exp (-↑a * ↑‖x‖ ^ 2)) * (Z u * T (W v)) -/ ring
lemma cont_bx (n) {α : Type} [TopologicalSpace α] [FirstCountableTopology α] [LocallyCompactSpace α] {f : α → T2 → ℂ} (c : Continuous fun p : α × T2 => f p.1 p.2) :
  Continuous fun a => ∫ s, f a s ∂bx n := continuous_parametric_integral_of_continuous c isCompact_Icc
lemma Rep.pos (h : Rep K F H m) (p : ∀ k U, (∀ a, m a = 0 → (U a).im = 0) → 0 ≤ (F k U).re) {N} (n) (z : Fin N → ℂ) (Z : Fin N → Mk) (c : Mk)
    (rZ : ∀ i a, m a = 0 → (Z i a).im = 0) (rc : ∀ a, m a = 0 → (c a).im = 0) :
    0 ≤ (∑ i, (∑ j, K (z i - z j) (Z i) (Z j) + ∫ s, K (z i - Lm s) (Z i) c ∂bx n) +
      (∑ i, (∫ s, K (Lm s - z i) c (Z i) ∂bx n) + ∫ t, ∫ s, K (Lm t - Lm s) c c ∂bx n ∂bx n)).re := by
  let μ := Measure.count.map (fun i => (z i, Z i)) + (bx n).map fun s => (Lm s, c)
  have k := (Set.finite_range fun i => (z i, Z i)).isCompact.union (IsCompact.image (s := box n) (f := fun s => (Lm s, c)) isCompact_Icc (by fun_prop))
  --> k : IsCompact ((Set.range fun i => (z i, Z i)) ∪ (fun s => (Lm s, c)) '' box n)
  have ae : ∀ᵐ p ∂μ, p ∈ (Set.range fun i => (z i, Z i)) ∪ (fun s => (Lm s, c)) '' box n := by
    refine ae_add_measure_iff.2 ⟨?_, ?_⟩ <;> refine (ae_map_iff (by fun_prop) k.measurableSet).2 ?_
    --> ⊢ ∀ᵐ (x : Fin N) ∂Measure.count, ((Set.range fun i => (z i, Z i)) ∪ (fun s => (Lm s, c)) '' box n) (z x, Z x)
    exacts [ae_of_all _ fun i => .inl ⟨i, rfl⟩, ae_restrict_of_forall_mem measurableSet_Icc fun s m => .inr ⟨s, m, rfl⟩]
  have S : ∃ S, IsCompact S ∧ ∀ᵐ p ∂μ, p ∈ S := ⟨_, k, ae⟩
  have e (f : _ → ℂ) (i : Integrable f μ) : ∫ p, f p ∂μ = ∑ i, f (z i, Z i) + ∫ s, f (Lm s, c) ∂bx n := by
    have i := integrable_add_measure.1 i
    --> i : Integrable f (Measure.map (fun i => (z i, Z i)) Measure.count) ∧ Integrable f (Measure.map (fun s => (Lm s, c)) (bx n))
    rw [integral_add_measure i.1 i.2, integral_map (by fun_prop) i.1.1, integral_map (by fun_prop) i.2.1]; /-> ⊢ ∫ (x : Fin N), f (z x, Z x) ∂Measure.count + ∫ (x : T2), f (Lm x, c) ∂bx n = … -/ simp
  have r (f : ℂ × Mk → ℝ) (cf : Continuous f) (a) (o : m a = 0) : (∫ p, p.2 a * f p ∂μ).im = 0 := by
    refine (integral_im (itg_cpt S (by fun_prop))).symm.trans (integral_eq_zero_of_ae (ae.mono ?_))
    --> ⊢ ∀ x ∈ (Set.range fun i => (z i, Z i)) ∪ (fun s => (Lm s, c)) '' box n, (fun x => RCLike.im (x.2 a * ↑(f x))) x = 0 x
    rintro _ (⟨i, rfl⟩ | ⟨s, -, rfl⟩) <;> simp [rZ _ a o, rc a o]
  have := HI.le (f := 0) (a := 0) ⟨by simp, by simp⟩ (h.f μ S).re fun k => add_nonneg (p _ _ fun a => r _ (by unfold dot; fun_prop) a) (p _ _ fun a => r _ (by unfold dot; fun_prop) a)
  --> this : 0 ≤ RCLike.re (↑(4 * π ^ 2 * dens) * ∫ (p : (ℂ × Mk) × ℂ × Mk), K (p.1.1 - p.2.1) p.1.2 p.2.2 ∂μ.prod μ)
  have i := itg_cpt2 S (f := fun p => K (p.1.1 - p.2.1) p.1.2 p.2.2) (h.ct (by fun_prop))
  --> i : Integrable (fun p => K (p.1.1 - p.2.1) p.1.2 p.2.2) (μ.prod μ)
  have d := dens_pos
  --> d : 0 < dens
  rw [RCLike.re_to_complex, Complex.re_ofReal_mul, mul_nonneg_iff_of_pos_left (by positivity), integral_prod _ i, e _ i.integral_prod_left] at this
  --> this : 0 ≤ (∑ i, ∫ (y : ℂ × Mk), K (((z i, Z i), y).1.1 - ((z i, Z i), y).2.1) ((z i, Z i), y).1.2 ((z i, Z i), y).2.2 ∂μ + ∫ (s : T2), ∫ (y : ℂ × Mk), K (((Lm s, c), y).1.1 - ((Lm s, c), y).2.1) ((Lm s, c), y).1.2 ((Lm s, c), y).2.2 ∂μ ∂bx n).re
  have e2 (x W) := e (fun p => K (x - p.1) W p.2) (itg_cpt S (h.ct (by fun_prop)))
  --> e2 : ∀ (x : ℂ) (W : Mk), ∫ (p : ℂ × Mk), K (x - p.1) W p.2 ∂μ = ∑ i, K (x - (z i, Z i).1) W (z i, Z i).2 + ∫ (s : T2), K (x - (Lm s, c).1) W (Lm s, c).2 ∂bx n
  simp only [e2] at this
  --> this : 0 ≤ (∑ x, (∑ x_1, K (z x - z x_1) (Z x) (Z x_1) + ∫ (s : T2), K (z x - Lm s) (Z x) c ∂bx n) + ∫ (s : T2), ∑ x, K (Lm s - z x) c (Z x) + ∫ (s_1 : T2), K (Lm s - Lm s_1) c c ∂bx n ∂bx n).re
  rwa [integral_add (integrable_finset_sum _ fun _ _ => itg_bx (h.ct (by fun_prop))) (itg_bx (cont_bx n (h.ct (by fun_prop)))), integral_finset_sum _ fun _ _ => itg_bx (h.ct (by fun_prop))] at this
lemma int_nd (L) {ε : ℝ} (he : 0 < ε) : ∀ᶠ n : ℕ in atTop, ∃ v ≤ ε * n ^ 2, HI (bx n) (nd L n) v := by
  filter_upwards [eventually_gt_atTop (L + L), eventually_gt_atTop 0, (sq_lim (L + L)).eventually_const_le (sub_lt_self _ he)] with n hn n0 h
  --> n : ℕ;  hn : L + L < n;  n0 : 0 < n;  h : 1 - ε ≤ (↑n - (↑L + ↑L)) ^ 2 / ↑n ^ 2
  rify at hn; rw [le_div_iff₀ (by positivity)] at h
  --> h : (1 - ε) * ↑n ^ 2 ≤ (↑n - (↑L + ↑L)) ^ 2;  hn : ↑L + ↑L < ↑n
  let S : Set T2 := Set.Icc (fun _ => (L:ℝ)) (fun _ => n - L)
  have m : MeasurableSet S := measurableSet_Icc
  refine ⟨_, ?_, (HI.sub ⟨integrable_const 1, rfl⟩ ⟨(integrable_const 1).indicator m, integral_indicator_one m⟩).cg (fun t => ?_) rfl⟩
  --> ⊢ ∫ (x : T2), 1 ∂bx n - (bx n).real S ≤ ε * ↑n ^ 2
  · rw [integral_const, bx_univ, Measure.real, bx, Measure.restrict_eq_self (s := S) (t := box n) _ (Set.Icc_subset_Icc (fun _ => by simp) fun _ => by simp : S ⊆ box n), Real.volume_Icc_pi_toReal fun _ => by linarith]
    --> ⊢ ↑n ^ 2 • 1 - ∏ i, (↑n - ↑L - ↑L) ≤ ε * ↑n ^ 2
    simp; /-> ⊢ ↑n ^ 2 ≤ ε * ↑n ^ 2 + (↑n - ↑L - ↑L) ^ 2 -/ linarith
  --> t : T2  ⊢ 1 - S.indicator 1 t = nd L n t
  · have : t ∈ S ↔ deep L n t := by simp only [S, Set.mem_Icc, Pi.le_def, deep, forall_and, le_sub_iff_add_le]
    by_cases d : deep L n t <;> simp [nd, this, d]
lemma Rep.main (h : Rep K F H m) (p : ∀ k U, (∀ a, m a = 0 → (U a).im = 0) → 0 ≤ (F k U).re) (c : Mk)
    (rc : ∀ a, m a = 0 → (c a).im = 0) {B η : ℝ} (hB : ∀ a, ‖c a‖ ≤ B) (B0 : 0 < B) (e : 0 < η) :
    ∃ M > 0, ∃ L, ∀ᶠ n : ℕ in atTop, ∀ (t : Fin (n ^ 2) → T2) (Z : _ → Mk) (A : _ → ℝ), (∀ i a, m a = 0 → (Z i a).im = 0) → (∀ i a, ‖Z i a‖ ≤ A i) →
    0 ≤ ∑ i, ((∑ j, K (Lm (t i) - Lm (t j)) (Z i) (Z j) + (H (Z i) c + H c (Z i) + H c c)).re + η * (4 + A i ^ 2) + M * nd L n (t i)) := by
  obtain ⟨C, b⟩ := h.b
  --> C : ℝ
  --> b : ∀ ε > 0, ∀ᶠ (L : ℕ) in atTop, ∀ (σ : ℂ), σ = 1 ∨ σ = -1 → ∀ (n : ℕ) (t : T2) (Z W : Mk) (A B : ℝ), (∀ (a : ℕ), ‖Z a‖ ≤ A) → (∀ (a : ℕ), ‖W a‖ ≤ B) → ‖H Z W - ∫ (s : T2), K (σ * (Lm t - Lm s)) Z W ∂bx n‖ ≤ (ε + C * nd L n t) * (A * B)
  obtain ⟨ε, ⟨e1, e2⟩, he⟩ : ∃ ε, ((ε + |C| * ε) * (B * B) < η ∧ (ε * B) ^ 2 < η ^ 2) ∧ ε ∈ Set.Ioi 0 := by
    refine (Eventually.and (f := 𝓝[>] 0) (eventually_nhdsWithin_of_eventually_nhds (.and ?_ ?_)) self_mem_nhdsWithin).exists <;>
      exact ContinuousAt.eventually_lt (by fun_prop) (by fun_prop) (by simp [e])
  obtain ⟨L, b⟩ := (b ε he).exists
  --> L : ℕ
  --> b : ∀ (σ : ℂ), σ = 1 ∨ σ = -1 → ∀ (n : ℕ) (t : T2) (Z W : Mk) (A B : ℝ), (∀ (a : ℕ), ‖Z a‖ ≤ A) → (∀ (a : ℕ), ‖W a‖ ≤ B) → ‖H Z W - ∫ (s : T2), K (σ * (Lm t - Lm s)) Z W ∂bx n‖ ≤ (ε + C * nd L n t) * (A * B)
  refine ⟨(2 * (C * B) ^ 2 + 1) / η, by positivity, L, (int_nd L he).mono fun n ⟨v, vl, iv⟩ t Z A rZ hA => ?_⟩
  --> n : ℕ;  x✝ : ∃ v ≤ ε * ↑n ^ 2, HI (bx n) (nd L n) v;  t : Fin (n ^ 2) → T2;  Z : Fin (n ^ 2) → Mk
  --> A : Fin (n ^ 2) → ℝ;  rZ : ∀ (i : Fin (n ^ 2)) (a : ℕ), m a = 0 → (Z i a).im = 0
  --> hA : ∀ (i : Fin (n ^ 2)) (a : ℕ), ‖Z i a‖ ≤ A i;  v : ℝ;  vl : v ≤ ε * ↑n ^ 2
  --> iv : HI (bx n) (nd L n) v  ⊢ 0 ≤ ∑ i, (… + (2 * (C * B) ^ 2 + 1) / η * nd L n (t i))
  have P := h.pos p n (fun i => Lm (t i)) Z c rZ rc
  --> P : 0 ≤ (∑ i, (∑ j, K (Lm (t i) - Lm (t j)) (Z i) (Z j) + ∫ (s : T2), K (Lm (t i) - Lm s) (Z i) c ∂bx n) + (∑ i, ∫ (s : T2), K (Lm s - Lm (t i)) c (Z i) ∂bx n + ∫ (t : T2), ∫ (s : T2), K (Lm t - Lm s) c c ∂bx n ∂bx n)).re
  have k (σ s t Z W A B u v) := (abs_le.1 ((Complex.abs_re_le_norm _).trans (b σ s n t Z W A B u v))).1
  --> k : ∀ (σ : ℂ), σ = 1 ∨ σ = -1 → ∀ (t : T2) (Z W : Mk) (A B : ℝ), (∀ (a : ℕ), ‖Z a‖ ≤ A) → (∀ (a : ℕ), ‖W a‖ ≤ B) → -((ε + C * nd L n t) * (A * B)) ≤ (H Z W - ∫ (s : T2), K (σ * (Lm t - Lm s)) Z W ∂bx n).re
  have k1 := k 1 (.inl rfl); have k2 := k (-1) (.inr rfl)
  --> k1 : ∀ (t : T2) (Z W : Mk) (A B : ℝ), (∀ (a : ℕ), ‖Z a‖ ≤ A) → (∀ (a : ℕ), ‖W a‖ ≤ B) → -((ε + C * nd L n t) * (A * B)) ≤ (H Z W - ∫ (s : T2), K (1 * (Lm t - Lm s)) Z W ∂bx n).re
  --> k2 : ∀ (t : T2) (Z W : Mk) (A B : ℝ), (∀ (a : ℕ), ‖Z a‖ ≤ A) → (∀ (a : ℕ), ‖W a‖ ≤ B) → -((ε + C * nd L n t) * (A * B)) ≤ (H Z W - ∫ (s : T2), K (-1 * (Lm t - Lm s)) Z W ∂bx n).re
  simp only [one_mul, neg_one_mul, neg_sub, Complex.sub_re] at k1 k2
  --> k1 : ∀ (t : T2) (Z W : Mk) (A B : ℝ), (∀ (a : ℕ), ‖Z a‖ ≤ A) → (∀ (a : ℕ), ‖W a‖ ≤ B) → -((ε + C * nd L n t) * (A * B)) ≤ (H Z W).re - (∫ (s : T2), K (Lm t - Lm s) Z W ∂bx n).re
  --> k2 : ∀ (t : T2) (Z W : Mk) (A B : ℝ), (∀ (a : ℕ), ‖Z a‖ ≤ A) → (∀ (a : ℕ), ‖W a‖ ≤ B) → -((ε + C * nd L n t) * (A * B)) ≤ (H Z W).re - (∫ (s : T2), K (Lm s - Lm t) Z W ∂bx n).re
  have q := HI.le (HI.re ⟨itg_bx (n := n) (cont_bx n (f := fun t s => K (Lm t - Lm s) c c) (h.ct (by fun_prop))), rfl⟩)
    (HI.add ⟨integrable_const ((H c c).re + ε * (B * B)), rfl⟩ (iv.mul (|C| * (B * B)))) fun t => by
      --> P : 0 ≤ (∑ i, (∑ j, K (Lm (t✝ i) - Lm (t✝ j)) (Z i) (Z j) + ∫ (s : T2), K (Lm (t✝ i) - Lm s) (Z i) c ∂bx n) + (∑ i, ∫ (s : T2), K (Lm s - Lm (t✝ i)) c (Z i) ∂bx n + …)).re
      --> t : T2
      --> ⊢ RCLike.re (∫ (s : T2), K (Lm t - Lm s) c c ∂bx n) ≤ (H c c).re + ε * (B * B) + |C| * (B * B) * nd L n t
      have := k1 t c c B B hB hB; have z := @nd_nn L n t
      --> this : -((ε + C * nd L n t) * (B * B)) ≤ (H c c).re - (∫ (s : T2), K (Lm t - Lm s) c c ∂bx n).re
      --> z : 0 ≤ nd L n t
      grw [le_abs_self C] at this; simp only [RCLike.re_to_complex]; /-> this : -((ε + |C| * nd L n t) * (B * B)) ≤ (H c c).re - (∫ (s : T2), K (Lm t - Lm s) c c ∂bx n).re  ⊢ (∫ (s : T2), K (Lm t - Lm s) c c ∂bx n).re ≤ (H c c).re + ε * (B * B) + |C| * (B * B) * nd L n t -/ linarith
  --> q : RCLike.re (∫ (x : T2), ∫ (s : T2), K (Lm x - Lm s) c c ∂bx n ∂bx n) ≤ ∫ (x : T2), (H c c).re + ε * (B * B) ∂bx n + |C| * (B * B) * v
  grw [vl] at q; simp only [RCLike.re_to_complex, integral_const, bx_univ, smul_eq_mul] at q
  --> q : ….re ≤ ↑n ^ 2 * ((H c c).re + ε * (B * B)) + |C| * (B * B) * (ε * ↑n ^ 2)
  replace q := q.trans (c := ∑ _i : Fin (n ^ 2), ((H c c).re + η)) (by simp; /-> ⊢ ↑n ^ 2 * ((H c c).re + ε * (B * B)) + |C| * (B * B) * (ε * ↑n ^ 2) ≤ ↑n ^ 2 * (H c c).re + ↑n ^ 2 * η -/ nlinarith [sq_nonneg (n:ℝ)])
  --> q : (∫ (x : T2), ∫ (s : T2), K (Lm x - Lm s) c c ∂bx n ∂bx n).re ≤ ∑ _i, ((H c c).re + η)
  simp only [Complex.add_re, Complex.re_sum] at P ⊢
  --> P : 0 ≤ ∑ x, (∑ i, (K (Lm (t x) - Lm (t i)) (Z x) (Z i)).re + (∫ (s : T2), K (Lm (t x) - Lm s) (Z x) c ∂bx n).re) + (∑ i, (∫ (s : T2), K (Lm s - Lm (t i)) c (Z i) ∂bx n).re + (∫ (t : T2), … ∂bx n).re)
  --> ⊢ 0 ≤ ∑ x, (∑ i, (K (Lm (t x) - Lm (t i)) (Z x) (Z i)).re + ((H (Z x) c).re + (H c (Z x)).re + (H c c).re) + η * (4 + A x ^ 2) + (2 * (C * B) ^ 2 + 1) / η * nd L n (t x))
  grw [q, ← sum_add_distrib, ← sum_add_distrib] at P
  --> P : 0 ≤ ∑ x, (… + … + ((∫ (s : T2), K (Lm s - Lm (t x)) c (Z x) ∂bx n).re + ((H c c).re + η)))
  refine P.trans (sum_le_sum fun i _ => ?_)
  --> i : Fin (n ^ 2);  x✝ : i ∈ univ
  --> ⊢ ∑ i_1, (K (Lm (t i) - Lm (t i_1)) (Z i) (Z i_1)).re + (∫ (s : T2), K (Lm (t i) - Lm s) (Z i) c ∂bx n).re + ((∫ (s : T2), K (Lm s - Lm (t i)) c (Z i) ∂bx n).re + ((H c c).re + η)) ≤ ∑ i_1, (K (Lm (t i) - Lm (t i_1)) (Z i) (Z i_1)).re + ((H (Z i) c).re + (H c (Z i)).re + (H c c).re) + η * (4 + A i ^ 2) + (2 * (C * B) ^ 2 + 1) / η * nd L n (t i)
  have : 2 * (ε + C * nd L n (t i)) * (A i * B) ≤ η * (2 + A i ^ 2) + (2 * (C * B) ^ 2 + 1) / η * nd L n (t i) := by
    unfold nd; field_simp; split_ifs
    --> h✝ : deep (↑L) n (t i)
    --> ⊢ 2 * (ε + C * 0) * A i * B * η ≤ η ^ 2 * (2 + A i ^ 2) + 0 * (2 * C ^ 2 * B ^ 2 + 1)
    · linarith [sq_nonneg (η * A i - ε * B), sq_nonneg η]
    --> h✝ : ¬deep (↑L) n (t i)
    --> ⊢ 2 * (ε + C * 1) * A i * B * η ≤ η ^ 2 * (2 + A i ^ 2) + 1 * (2 * C ^ 2 * B ^ 2 + 1)
    · linarith [sq_nonneg (η * A i - ε * B - C * B), sq_nonneg (ε * B - C * B)]
  linarith [k1 (t i) _ _ _ _ (hA i) hB, k2 (t i) _ _ _ _ hB (hA i)]
lemma g_pd {t} (h : 0 < t) {N} (n) (z : Fin N → ℂ) (c : ℝ) : 0 ≤ PS (g t) z + N - 2 * c * ∑ i, bgp n (g t) (z i) + c ^ 2 * bb n (g t) := by
  have := (Rep.base (m := 0) (pow_pos h 2) 1 0 0 0 0 rfl (.refl ℝ ℂ)).pos (fun k U r => by
    --> k : ℂ;  U : Mk;  r : ∀ (a : ℕ), 0 a = 0 → (U a).im = 0
    --> ⊢ 0 ≤ ((starRingEnd ℂ) k ^ 0 * ↑(1 * (dens * π / t ^ 2) * rexp (-(1 / (4 * t ^ 2)) * ‖k‖ ^ 2)) * U 0 * (LinearIsometryEquiv.refl ℝ ℂ) (U 0)).re
    have := dens_pos; simp [-Complex.ofReal_mul, r 0 rfl]; rw [mul_assoc, ← sq]; positivity) n z (fun _ _ => 1) (fun _ => (-c : ℝ)) (by simp) (by simp)
  simp only [pow_zero, one_mul, mul_one, LinearIsometryEquiv.coe_refl, id, integral_mul_const, integral_complex_ofReal, norm_sub_rev (Lm _) (z _), ← g.eq_1] at this
  --> this : 0 ≤ (∑ x, (∑ j, ↑(g t (z x - z j)) + ↑(∫ (x_1 : T2), g t (z x - Lm x_1) ∂bx n) * ↑(-c)) + (∑ x, ↑(∫ (x_1 : T2), g t (z x - Lm x_1) ∂bx n) * ↑(-c) + ↑(∫ (x : T2), ∫ (x_1 : T2), g t (Lm x - Lm x_1) ∂bx n ∂bx n) * ↑(-c) * ↑(-c))).re
  simp [sum_add_distrib, ← sum_mul] at this
  --> this : 0 ≤ ∑ x, ∑ x_1, g t (z x - z x_1) + -((∑ x, ∫ (x_1 : T2), g t (z x - Lm x_1) ∂bx n) * c) + (-((∑ x, ∫ (x_1 : T2), g t (z x - Lm x_1) ∂bx n) * c) + … * c * c)
  simp [PS, bb, bgp, show g t 0 = 1 by simp [g]]; /-> ⊢ 0 ≤ ∑ x, ∑ j, g t (z x - z j) - 2 * c * ∑ i, ∫ (s : T2), g t (z i - Lm s) ∂bx n + c ^ 2 * ∫ (s : T2), ∫ (s_1 : T2), g t (Lm s - Lm s_1) ∂bx n ∂bx n -/ linarith
end WC
namespace WC
end WC
end
end

/-! ## Lower bounds for the Coulomb energy -/
section
open MeasureTheory Finset Filter Topology Real ComplexConjugate
noncomputable section
namespace WC
def Del (n : ℕ) (t : ℝ) := (n ^ 2 * (dens * π) - t ^ 2 * bb n (g t)) * (1 + t ^ 2)⁻¹
lemma bb_le' {t} (h : 0 < t) (n) : t ^ 2 * bb n (g t) ≤ n ^ 2 * (dens * π) := by grw [bb_le h]; field_simp; /-> ⊢ ↑n ^ 2 * dens ≤ ↑n ^ 2 * dens -/ rfl
lemma Del_nn {t} (h : 0 < t) (n) : 0 ≤ Del n t := mul_nonneg (by linarith [bb_le' h n]) (by positivity)
lemma Del_le {t} (h : 0 < t) (n) : ‖Del n t‖ ≤ n ^ 2 * (dens * π) * (1 + t ^ 2)⁻¹ := by
  rw [norm_of_nonneg (Del_nn h n), Del]; grw [← bb_nn]; /-> ⊢ (↑n ^ 2 * (dens * π) - t ^ 2 * 0) * (1 + t ^ 2)⁻¹ ≤ ↑n ^ 2 * (dens * π) * (1 + t ^ 2)⁻¹ -/ simp
lemma Del_meas (n) : Measurable (Del n) := by have := bb_meas n; unfold Del; /-> this : Measurable fun t => bb n (g t)  ⊢ Measurable fun t => (↑n ^ 2 * (dens * π) - t ^ 2 * bb n (g t)) * (1 + t ^ 2)⁻¹ -/ fun_prop
lemma hi_cauchy : HI hl (fun t : ℝ => (1 + t ^ 2)⁻¹) (π / 2) := ⟨integrable_inv_one_add_sq.restrict, by simp⟩
lemma Del_lim (C : ℝ) {ε : ℝ} (he : 0 < ε) : ∀ᶠ n : ℕ in atTop, ∃ v, C * v ≤ ε * n ^ 2 ∧ HI hl (Del n) v := by
  have := tendsto_integral_filter_of_dominated_convergence (μ := hl) (l := atTop) (F := fun n t => Del n t / n ^ 2) (f := 0) _
    (.of_forall fun n => ((Del_meas n).div_const _).aestronglyMeasurable) ((eventually_gt_atTop 0).mono fun n h => ae_hl fun t p => by
      --> n : ℕ;  h : 0 < n;  t : ℝ;  p : 0 < t  ⊢ ‖Del n t / ↑n ^ 2‖ ≤ dens * π * (1 + t ^ 2)⁻¹
      grw [norm_div, Del_le p]; simp; field_simp; rfl) (hi_cauchy.mul (dens * π)).1 (ae_hl fun t p => by
      --> t : ℝ;  p : 0 < t  ⊢ Tendsto (fun n => Del n t / ↑n ^ 2) atTop (𝓝 (0 t))
      have := (((bb_lim p).const_sub (dens * π / t ^ 2)).mul_const (t ^ 2 / (1 + t ^ 2)))
      --> this : Tendsto (fun x => (dens * π / t ^ 2 - bb x (g t) / ↑x ^ 2) * (t ^ 2 / (1 + t ^ 2))) atTop (𝓝 ((dens * π / t ^ 2 - dens * π / t ^ 2) * (t ^ 2 / (1 + t ^ 2))))
      rw [sub_self, zero_mul] at this
      --> this : Tendsto (fun x => (dens * π / t ^ 2 - bb x (g t) / ↑x ^ 2) * (t ^ 2 / (1 + t ^ 2))) atTop (𝓝 0)
      exact this.congr' ((eventually_gt_atTop 0).mono fun n h => by simp only [Del]; /-> n : ℕ;  h : 0 < n  ⊢ (dens * π / t ^ 2 - bb n (g t) / ↑n ^ 2) * (t ^ 2 / (1 + t ^ 2)) = (↑n ^ 2 * (dens * π) - t ^ 2 * bb n (g t)) * (1 + t ^ 2)⁻¹ / ↑n ^ 2 -/ field_simp))
  --> this : Tendsto (fun n => ∫ (a : ℝ), Del n a / ↑n ^ 2 ∂hl) atTop (𝓝 (∫ (a : ℝ), 0 a ∂hl))
  filter_upwards [(this.const_mul C).eventually_le_const (u := ε) (by simpa), eventually_gt_atTop 0] with n h p
  --> n : ℕ;  h : C * ∫ (a : ℝ), Del n a / ↑n ^ 2 ∂hl ≤ ε;  p : 0 < n
  refine ⟨_, ?_, (hi_cauchy.mul _).1.mono' (Del_meas n).aestronglyMeasurable (ae_hl fun t p => Del_le p n), rfl⟩
  --> ⊢ C * ∫ (x : ℝ), Del n x ∂hl ≤ ε * ↑n ^ 2
  rwa [integral_div, ← mul_div_assoc, div_le_iff₀ (by positivity)] at h
lemma hi_le {τ : ℝ} (h : 0 < τ) : HI hl (fun t => if t ≤ τ then 1 else 0) τ := by
  have : ∫ t, (if t ≤ τ then 1 else 0 : ℝ) ∂hl = τ := by
    simpa [Set.indicator, Set.Iic_inter_Ioi, h.le] using integral_indicator_one (μ := hl) (measurableSet_Iic (a := τ))
  exact ⟨.of_integral_ne_zero (by linarith), this⟩
lemma hi_gt {τ : ℝ} (h : 0 < τ) {f : ℝ → ℝ} (i : IntegrableOn f (Set.Ioi τ)) : HI hl (fun t => if t ≤ τ then 0 else f t) (∫ t in Set.Ioi τ, f t) :=
  HI.cg ⟨(i.integrable_indicator measurableSet_Ioi).restrict, setIntegral_indicator measurableSet_Ioi⟩ (fun t => by simp [Set.indicator, ← not_le]) (by simp [h.le])
lemma hi_inv {τ : ℝ} (h : 0 < τ) : HI hl (fun t => if t ≤ τ then 0 else (t ^ 2)⁻¹) τ⁻¹ :=
  (hi_gt h (integrableOn_Ioi_rpow_of_lt (a := -2) (by simp) h)).cg (by simp) (by rw [integral_Ioi_rpow_of_lt (by simp) h]; /-> ⊢ -τ ^ (-2 + 1) / (-2 + 1) = τ⁻¹ -/ norm_num [rpow_neg_one])
section
variable {n : ℕ} {t : ℝ}
lemma En_lo (h : 0 < t) (z : Fin (n ^ 2) → ℂ) : -n ^ 2 ≤ En n (g t) z := by
  have := g_pd h n z 1; push_cast at this; unfold En; /-> this : 0 ≤ PS (g t) z + ↑n ^ 2 - 2 * 1 * ∑ i, bgp n (g t) (z i) + 1 ^ 2 * bb n (g t)  ⊢ -↑n ^ 2 ≤ PS (g t) z - 2 * ∑ i, bgp n (g t) (z i) + bb n (g t) -/ linarith
lemma En_hi (h : 0 < t) (z : Fin (n ^ 2) → ℂ) : PS (g t) z + bb n (g t) - 2 * n ^ 2 * (dens * π / t ^ 2) ≤ En n (g t) z := by
  have := sum_le_sum (s := univ) fun i _ => bgp_le h n (z i)
  --> this : ∑ i, bgp n (g t) (z i) ≤ ∑ i, dens * π / t ^ 2
  simp at this; unfold En; /-> this : ∑ i, bgp n (g t) (z i) ≤ ↑n ^ 2 * (dens * π / t ^ 2)  ⊢ … ≤ PS (g t) z - 2 * ∑ i, bgp n (g t) (z i) + bb n (g t) -/ linarith
lemma En_ge (h : 0 < t) (z : Fin (n ^ 2) → ℂ) : 8 * t ^ 3 * exp (-64 * t ^ 2) * PS (g t) z - 4 * n ^ 2 * (1 + t ^ 2)⁻¹ ≤ En n (g t) z := by
  have a := En_lo h z; have b := En_hi h z; have p := PS_nn (t := t) (z := z)
  --> a : -↑n ^ 2 ≤ En n (g t) z
  --> b : PS (g t) z + bb n (g t) - 2 * ↑n ^ 2 * (dens * π / t ^ 2) ≤ En n (g t) z;  p : 0 ≤ PS (g t) z
  grw [← bb_nn, dens_le] at b
  --> b : PS (g t) z + 0 - 2 * ↑n ^ 2 * (1.01 / t ^ 2) ≤ En n (g t) z
  have : 8 * t ^ 3 * exp (-64 * t ^ 2) ≤ t ^ 2 / (1 + t ^ 2) := by
    rw [show -64 * t ^ 2 = -(63 * t ^ 2 + t ^ 2) by ring, exp_neg, exp_add]
    --> ⊢ 8 * t ^ 3 * (rexp (63 * t ^ 2) * rexp (t ^ 2))⁻¹ ≤ t ^ 2 / (1 + t ^ 2)
    grw [← add_one_le_exp, ← add_one_le_exp, ← show 8 * t ≤ 63 * t ^ 2 + 1 by nlinarith [sq_nonneg (4 * t - 1)]]
    --> ⊢ 8 * t ^ 3 * (8 * t * (t ^ 2 + 1))⁻¹ ≤ t ^ 2 / (1 + t ^ 2)
    field_simp; /-> ⊢ 1 + t ^ 2 ≤ t ^ 2 + 1 -/ linarith
  grw [this]; field_simp at b ⊢; /-> b : (PS (g t) z + 0) * t ^ 2 - 2 * ↑n ^ 2 * 1.01 ≤ t ^ 2 * En n (g t) z  ⊢ PS (g t) z * t ^ 2 - ↑n ^ 2 * 4 ≤ En n (g t) z * (1 + t ^ 2) -/ nlinarith [sq_nonneg (n:ℝ)]
lemma En_ge' (h : 0 < t) (z : Fin (n ^ 2) → ℂ) : -4 * n ^ 2 * (1 + t ^ 2)⁻¹ ≤ En n (g t) z := by
  grw [← En_ge h, ← PS_nn]; /-> ⊢ -4 * ↑n ^ 2 * (1 + t ^ 2)⁻¹ ≤ 8 * t ^ 3 * rexp (-64 * t ^ 2) * 0 - 4 * ↑n ^ 2 * (1 + t ^ 2)⁻¹ -/ simp
lemma sqpi : 1.77 ≤ √π ∧ √π ≤ 1.773 := ⟨le_sqrt_of_sq_le (by linarith [pi_gt_d2]), sqrt_le_iff.2 ⟨by norm_num, by linarith [pi_lt_d4]⟩⟩
def Tl (r : ℝ) := 1 / (64 + r) ^ 2
lemma coul2 {z : Fin (n ^ 2) → ℂ} (h : z.Injective) : 4 * PS (fun x => Tl (‖x‖ ^ 2)) z - 9 * n ^ 2 ≤ En n cv z := by
  have a (x) : HI hl (fun t => 8 * t ^ 3 * exp (-64 * t ^ 2) * g t x) (4 * Tl (‖x‖ ^ 2)) := by
    have := integral_rpow_mul_exp_neg_mul_rpow (p := 2) (q := 3) (b := 64 + ‖x‖ ^ 2) (by simp) (by norm_num) (by positivity)
    --> this : ∫ (x_1 : ℝ) in Set.Ioi 0, x_1 ^ 3 * rexp (-(64 + ‖x‖ ^ 2) * x_1 ^ 2) = (64 + ‖x‖ ^ 2) ^ (-(3 + 1) / 2) * (1 / 2) * Gamma ((3 + 1) / 2)
    refine (HI.mul ⟨.of_integral_ne_zero (by rw [this]; positivity), this⟩ 8).cg (fun t => ?_) ?_
    --> t : ℝ  ⊢ 8 * (t ^ 3 * rexp (-(64 + ‖x‖ ^ 2) * t ^ 2)) = 8 * t ^ 3 * rexp (-64 * t ^ 2) * g t x
    · simp only [neg_add, add_mul, exp_add, g, rpow_ofNat]; /-> ⊢ 8 * (t ^ 3 * (rexp (-64 * t ^ 2) * rexp (-‖x‖ ^ 2 * t ^ 2))) = 8 * t ^ 3 * rexp (-64 * t ^ 2) * rexp (-t ^ 2 * ‖x‖ ^ 2) -/ ring_nf
    --> ⊢ 8 * ((64 + ‖x‖ ^ 2) ^ (-(3 + 1) / 2) * (1 / 2) * Gamma ((3 + 1) / 2)) = 4 * Tl (‖x‖ ^ 2)
    · norm_num [Tl]; field_simp; /-> ⊢ 8 = 2 * 4 -/ norm_num
  have := ((HI.sum univ fun i _ => HI.sum (univ.erase i) fun j _ => a (z i - z j)).sub (hi_cauchy.mul (4 * n ^ 2))).le_ae (rep n h)
    (ae_hl fun t p => by simp only [← mul_sum]; /-> t : ℝ;  p : 0 < t  ⊢ 8 * t ^ 3 * rexp (-64 * t ^ 2) * ∑ i, ∑ i_1 ∈ univ.erase i, g t (z i - z i_1) - 4 * ↑n ^ 2 * (1 + t ^ 2)⁻¹ ≤ En n (g t) z -/ exact En_ge p z)
  --> this : ∑ i, ∑ i_1 ∈ univ.erase i, 4 * Tl (‖z i - z i_1‖ ^ 2) - 4 * ↑n ^ 2 * (π / 2) ≤ √π / 2 * En n cv z
  have p : 0 ≤ PS (fun x => Tl (‖x‖ ^ 2)) z := by unfold PS Tl; /-> ⊢ 0 ≤ ∑ i, ∑ j ∈ univ.erase i, (fun x => 1 / (64 + ‖x‖ ^ 2) ^ 2) (z i - z j) -/ positivity
  simp only [← mul_sum, PS] at this p ⊢
  --> this : 4 * ∑ i, ∑ i_1 ∈ univ.erase i, Tl (‖z i - z i_1‖ ^ 2) - 4 * ↑n ^ 2 * (π / 2) ≤ √π / 2 * En n cv z
  --> p : 0 ≤ ∑ x, ∑ x_1 ∈ univ.erase x, Tl (‖z x - z x_1‖ ^ 2)
  --> ⊢ 4 * ∑ x, ∑ x_1 ∈ univ.erase x, Tl (‖z x - z x_1‖ ^ 2) - 9 * ↑n ^ 2 ≤ En n cv z
  have := sqpi
  --> this : 1.77 ≤ √π ∧ √π ≤ 1.773
  refine le_of_mul_le_mul_left (a := √π) ?_ (by positivity)
  --> ⊢ √π * (4 * ∑ x, ∑ x_1 ∈ univ.erase x, Tl (‖z x - z x_1‖ ^ 2) - 9 * ↑n ^ 2) ≤ √π * En n cv z
  nlinarith [sq_nonneg (n:ℝ), pi_lt_d2]
lemma bgp_nd (h : 0 < t) {L : ℕ} (l : L ≤ t⁻¹) (s) : bgp n (g t) (Lm s) ≤ (dens * π - exp (-225) * nd L n s) / t ^ 2 := by
  unfold nd; split_ifs with d; /-> d : deep (↑L) n s  ⊢ bgp n (g t) (Lm s) ≤ (dens * π - rexp (-225) * 0) / t ^ 2 -/ simpa using bgp_le h _ _
  --> d : ¬deep (↑L) n s  ⊢ bgp n (g t) (Lm s) ≤ (dens * π - rexp (-225) * 1) / t ^ 2
  have p := inv_pos.2 h
  --> p : 0 < t⁻¹
  obtain ⟨c, hc, S⟩ : ∃ c : ℝ, |c| = 2 * t⁻¹ ∧ Metric.closedBall (s + fun _ => c) t⁻¹ ⊆ (box n)ᶜ := by
    simp only [deep, not_forall, not_and_or] at d
    --> d : ∃ x, ¬↑L ≤ s x ∨ ¬s x + ↑L ≤ ↑n
    obtain ⟨k, d | d⟩ := d <;> [use -(2 * t⁻¹); use 2 * t⁻¹] <;> refine ⟨by simp [h.le], fun u m b => ?_⟩ <;>
      have := abs_le.1 ((dist_le_pi_dist _ _ k).trans m) <;> have b1 := b.1 k <;> have b2 := b.2 k <;> simp at this b1 b2 <;> linarith
  --> c : ℝ;  hc : |c| = 2 * t⁻¹;  S : Metric.closedBall (s + fun x => c) t⁻¹ ⊆ (box n)ᶜ
  have i := itg_Lm (itg_g h) (Lm s)
  --> i : Integrable (fun s_1 => g t (Lm s - Lm s_1)) volume
  have := (setIntegral_ge_of_const_le (c := exp (-225)) measurableSet_closedBall (isCompact_closedBall _ _).measure_ne_top (fun u m => by
    --> u : T2;  m : u ∈ Metric.closedBall (s + fun x => c) t⁻¹  ⊢ rexp (-225) ≤ g t (Lm s - Lm u)
    have : ‖s - u‖ ≤ 3 * t⁻¹ := by grw [← dist_eq_norm, dist_triangle_right s u (s + fun _ => c), Metric.mem_closedBall.1 m]; simp [hc]; /-> ⊢ 2 * t⁻¹ + t⁻¹ ≤ 3 * t⁻¹ -/ linarith
    grw [g, neg_mul, ← Lm_sub, Lm_le, this]; field_simp; norm_num) i.integrableOn).trans (setIntegral_mono_set i.integrableOn (ae_of_all _ fun _ => g_pos.le) S.eventuallyLE)
  --> this : volume.real (Metric.closedBall (s + fun x => c) t⁻¹) • rexp (-225) ≤ ∫ (x : T2) in (box n)ᶜ, g t (Lm s - Lm x)
  rw [setIntegral_compl (s := box n) measurableSet_Icc i, int_gL h, Measure.real, Real.volume_pi_closedBall _ p.le, ENNReal.toReal_ofReal (by positivity)] at this
  --> this : (2 * t⁻¹) ^ Fintype.card (Fin 2) • rexp (-225) ≤ dens * π / t ^ 2 - ∫ (x : T2) in box n, g t (Lm s - Lm x) ∂volume
  simp at this; unfold bgp bx
  --> this : (2 * t⁻¹) ^ 2 * rexp (-225) ≤ dens * π / t ^ 2 - ∫ (x : T2) in box n, g t (Lm s - Lm x) ∂volume
  --> ⊢ ∫ (s_1 : T2) in box n, g t (Lm s - Lm s_1) ∂volume ≤ (dens * π - rexp (-225) * 1) / t ^ 2
  have q : 0 ≤ exp (-225) / t ^ 2 := by positivity
  linear_combination this + 3 * q
lemma coul3 {M : ℝ} (hM : 0 < M) (L) : ∀ᶠ n : ℕ in atTop, ∀ s : Fin (n ^ 2) → T2, (Lm ∘ s).Injective →
    M * ∑ i, nd L n (s i) - 12 * n ^ 2 ≤ En n cv (Lm ∘ s) := by
  obtain ⟨K, K0, hK⟩ : ∃ K > 0, √π / 2 * M = 2 * K * exp (-225) := ⟨√π / 4 * M / exp (-225), by positivity, by field_simp; /-> ⊢ 4 = 2 ^ 2 -/ norm_num⟩
  obtain ⟨τ, ⟨e1, e2, e3⟩, (he : 0 < τ)⟩ : ∃ τ : ℝ, (τ < 1 ∧ L * τ < 1 ∧ K ^ 2 * τ * (dens * π) < 1) ∧ τ ∈ Set.Ioi 0 := by
    refine (Eventually.and (f := 𝓝[>] 0) (eventually_nhdsWithin_of_eventually_nhds (.and ?_ (.and ?_ ?_))) self_mem_nhdsWithin).exists <;>
      exact ContinuousAt.eventually_lt (by fun_prop) (by fun_prop) (by simp)
  refine (Del_lim (4 * K / τ) one_pos).mono fun n ⟨v, vl, iv⟩ s h => ?_
  --> n : ℕ;  x✝ : ∃ v, 4 * K / τ * v ≤ 1 * ↑n ^ 2 ∧ HI hl (Del n) v;  s : Fin (n ^ 2) → T2
  --> h : Function.Injective (Lm ∘ s);  v : ℝ;  vl : 4 * K / τ * v ≤ 1 * ↑n ^ 2;  iv : HI hl (Del n) v
  have d := dens_pos
  --> d : 0 < dens
  have := ((((hi_le he).mul (2 * K / τ * exp (-225) * ∑ i, nd L n (s i) - K ^ 2 * (n ^ 2 * (dens * π)))).sub (hi_cauchy.mul (4 * n ^ 2))).sub (iv.mul (4 * K / τ))).le_ae (rep n h) (ae_hl fun t p => by
    --> t : ℝ;  p : 0 < t
    --> ⊢ ((2 * K / τ * rexp (-225) * ∑ i, nd L n (s i) - K ^ 2 * (↑n ^ 2 * (dens * π))) * if t ≤ τ then 1 else 0) - 4 * ↑n ^ 2 * (1 + t ^ 2)⁻¹ - 4 * K / τ * Del n t ≤ En n (g t) (Lm ∘ s)
    split_ifs with l
    --> l : t ≤ τ  ⊢ … * 1 - 4 * ↑n ^ 2 * (1 + t ^ 2)⁻¹ - 4 * K / τ * Del n t ≤ En n (g t) (Lm ∘ s)
    · have a := g_pd p n (Lm ∘ s) (1 - K / τ * t ^ 2)
      --> a : 0 ≤ PS (g t) (Lm ∘ s) + ↑(n ^ 2) - 2 * (1 - K / τ * t ^ 2) * ∑ i, bgp n (g t) ((Lm ∘ s) i) + (1 - K / τ * t ^ 2) ^ 2 * bb n (g t)
      have b := sum_le_sum (s := univ) fun i _ => bgp_nd (n := n) (L := L) p (by grw [l]; field_simp; linarith) (s i)
      --> b : ∑ i, bgp n (g t) (Lm (s i)) ≤ ∑ i, (dens * π - rexp (-225) * nd L n (s i)) / t ^ 2
      simp [← sum_div, ← mul_sum] at b; rw [le_div_iff₀ (by positivity)] at b
      --> b : (∑ i, bgp n (g t) (Lm (s i))) * t ^ 2 ≤ ↑n ^ 2 * (dens * π) - rexp (-225) * ∑ i, nd L n (s i)
      have c : 2⁻¹ ≤ (1 + t ^ 2)⁻¹ := by gcongr; /-> ⊢ 1 + t ^ 2 ≤ 2 -/ nlinarith
      have e := sub_nonneg.2 (bb_le' p n)
      --> e : 0 ≤ ↑n ^ 2 * (dens * π) - t ^ 2 * bb n (g t)
      have f : (K / τ * t) ^ 2 * (t ^ 2 * bb n (g t)) ≤ K ^ 2 * (n ^ 2 * (dens * π)) := by grw [bb_le' p, l]; field_simp; /-> ⊢ ↑n ^ 2 ≤ ↑n ^ 2 -/ rfl
      unfold Del En; grw [← c, ← c]; simp only [Function.comp_apply] at a ⊢; push_cast at a
      --> a : 0 ≤ PS (g t) (Lm ∘ s) + ↑n ^ 2 - 2 * (1 - K / τ * t ^ 2) * ∑ x, bgp n (g t) (Lm (s x)) + …
      --> ⊢ … - 4 * ↑n ^ 2 * 2⁻¹ - 4 * K / τ * ((↑n ^ 2 * (dens * π) - t ^ 2 * bb n (g t)) * 2⁻¹) ≤ PS (g t) (Lm ∘ s) - 2 * ∑ x, bgp n (g t) (Lm (s x)) + bb n (g t)
      linear_combination a + f + (2 * K / τ) * b + sq_nonneg (n:ℝ)
    --> l : ¬t ≤ τ  ⊢ … * 0 - 4 * ↑n ^ 2 * (1 + t ^ 2)⁻¹ - 4 * K / τ * Del n t ≤ En n (g t) (Lm ∘ s)
    · grw [← En_ge' p, ← Del_nn p]; /-> ⊢ … - 4 * K / τ * 0 ≤ -4 * ↑n ^ 2 * (1 + t ^ 2)⁻¹ -/ simp)
  --> this : (2 * K / τ * rexp (-225) * ∑ i, nd L n (s i) - K ^ 2 * (↑n ^ 2 * (dens * π))) * τ - 4 * ↑n ^ 2 * (π / 2) - 4 * K / τ * v ≤ √π / 2 * En n cv (Lm ∘ s)
  rw [sub_mul, show 2 * K / τ * exp (-225) * (∑ i, nd L n (s i)) * τ = √π / 2 * M * ∑ i, nd L n (s i) by rw [hK]; field_simp] at this
  --> this : √π / 2 * M * ∑ i, nd L n (s i) - K ^ 2 * (↑n ^ 2 * (dens * π)) * τ - 4 * ↑n ^ 2 * (π / 2) - 4 * K / τ * v ≤ √π / 2 * En n cv (Lm ∘ s)
  refine le_of_mul_le_mul_left (a := √π) ?_ (by positivity)
  --> ⊢ √π * (M * ∑ i, nd L n (s i) - 12 * ↑n ^ 2) ≤ √π * En n cv (Lm ∘ s)
  have q : 4 + 4 * π ≤ 12 * √π := by linarith [sqpi.1, pi_lt_d2]
  linarith [mul_le_mul_of_nonneg_left q (sq_nonneg (n:ℝ)), mul_le_mul_of_nonneg_left e3.le (sq_nonneg (n:ℝ))]
lemma coul1 {τ : ℝ} (he : 0 < τ) : ∀ᶠ n : ℕ in atTop, ∀ z : Fin (n ^ 2) → ℂ, z.Injective →
    PS (fun x => ∫ t in Set.Ioi τ, g t x) z - n ^ 2 * (τ + dens * π / τ + 1e-9) ≤ √π / 2 * En n cv z := by
  refine (Del_lim (1 + τ⁻¹ ^ 2) (ε := 1e-9) (by norm_num)).mono fun n ⟨v, vl, iv⟩ z h => ?_
  --> n : ℕ;  x✝ : ∃ v, (1 + τ⁻¹ ^ 2) * v ≤ 1e-9 * ↑n ^ 2 ∧ HI hl (Del n) v;  z : Fin (n ^ 2) → ℂ
  --> h : Function.Injective z;  v : ℝ;  vl : (1 + τ⁻¹ ^ 2) * v ≤ 1e-9 * ↑n ^ 2;  iv : HI hl (Del n) v
  have b := HI.sum univ fun i _ => HI.sum (univ.erase i) fun j m => hi_gt he (IntegrableOn.mono_set (itg_t (sub_ne_zero.2 (h.ne (ne_of_mem_erase m).symm))) (Set.Ioi_subset_Ioi he.le))
  --> b : HI hl (fun x => ∑ i, ∑ i_1 ∈ univ.erase i, if x ≤ τ then 0 else g x (z i - z i_1)) (∑ i, ∑ i_1 ∈ univ.erase i, ∫ (t : ℝ) in Set.Ioi τ, g t (z i - z i_1))
  refine le_trans ?_ ((((b.sub ((hi_le he).mul (n ^ 2))).sub ((hi_inv he).mul (n ^ 2 * dens * π))).sub (iv.mul (1 + τ⁻¹ ^ 2))).le_ae (rep n h) (ae_hl fun t p => ?_))
  --> ⊢ … ≤ (∑ i, ∑ i_1 ∈ univ.erase i, ∫ (t : ℝ) in Set.Ioi τ, g t (z i - z i_1)) - ↑n ^ 2 * τ - ↑n ^ 2 * dens * π * τ⁻¹ - (1 + τ⁻¹ ^ 2) * v
  · unfold PS; /-> ⊢ ∑ i, ∑ j ∈ univ.erase i, … (z i - z j) - ↑n ^ 2 * (τ + dens * π / τ + 1e-9) ≤ … -/ linear_combination vl
  --> t : ℝ;  p : 0 < t
  --> ⊢ (((∑ i, ∑ i_1 ∈ univ.erase i, if t ≤ τ then 0 else g t (z i - z i_1)) - ↑n ^ 2 * if t ≤ τ then 1 else 0) - ↑n ^ 2 * dens * π * if t ≤ τ then 0 else (t ^ 2)⁻¹) - (1 + τ⁻¹ ^ 2) * Del n t ≤ En n (g t) z
  have := Del_nn p n
  --> this : 0 ≤ Del n t
  by_cases l : t ≤ τ <;> simp only [l, if_true, if_false]
  --> l : t ≤ τ
  --> ⊢ ∑ x, ∑ x ∈ univ.erase x, 0 - ↑n ^ 2 * 1 - ↑n ^ 2 * dens * π * 0 - (1 + τ⁻¹ ^ 2) * Del n t ≤ En n (g t) z
  · grw [← this, ← En_lo p]; /-> ⊢ ∑ x, ∑ x ∈ univ.erase x, 0 - ↑n ^ 2 * 1 - ↑n ^ 2 * dens * π * 0 - (1 + τ⁻¹ ^ 2) * 0 ≤ -↑n ^ 2 -/ simp
  --> l : ¬t ≤ τ
  --> ⊢ ∑ x, ∑ x_1 ∈ univ.erase x, g t (z x - z x_1) - ↑n ^ 2 * 0 - ↑n ^ 2 * dens * π * (t ^ 2)⁻¹ - (1 + τ⁻¹ ^ 2) * Del n t ≤ En n (g t) z
  · grw [← En_hi p, ← (inv_le_inv₀ p he).2 (not_le.1 l).le, PS, Del]; apply le_of_eq; field_simp; /-> ⊢ ((… - ↑n ^ 2 * 0) * t ^ 2 - ↑n ^ 2 * dens * π) * (1 + t ^ 2) - (t ^ 2 + 1) * (↑n ^ 2 * dens * π - t ^ 2 * bb n (g t)) = (1 + t ^ 2) * (t ^ 2 * (∑ x, ∑ x_1 ∈ univ.erase x, g t (z x - z x_1) + bb n (g t)) - ↑n ^ 2 * dens * π * 2) -/ ring
lemma jensen0 (T : ℕ → ℝ) (N) (h : ∀ m < N, T m ≤ T (m + 1)) {x S} (i : IntegrableOn (g · x) S) (s : Set.Ioc (T 0) (T N) ⊆ S) :
    ∑ m ∈ range N, (T (m + 1) - T m) * exp (-((T m ^ 2 + T m * T (m + 1) + T (m + 1) ^ 2) / 3) * ‖x‖ ^ 2) ≤ ∫ t in S, g t x := by
  have c : Continuous (g · x) := by fun_prop
  have l : T 0 ≤ T N := by clear s; induction N <;> grind
  refine le_trans ?_ (setIntegral_mono_set (s := Set.Ioc (T 0) (T N)) i (ae_of_all _ fun _ => g_pos.le) s.eventuallyLE)
  --> ⊢ … ≤ ∫ (x_1 : ℝ) in Set.Ioc (T 0) (T N), g x_1 x
  rw [← intervalIntegral.integral_of_le l, ← intervalIntegral.sum_integral_adjacent_intervals fun _ _ => c.intervalIntegrable _ _]
  --> ⊢ … ≤ ∑ k ∈ range N, ∫ (x_1 : ℝ) in T k..T (k + 1), g x_1 x
  refine sum_le_sum fun m k => ?_
  --> m : ℕ;  k : m ∈ range N  ⊢ … ≤ ∫ (x_1 : ℝ) in T m..T (m + 1), g x_1 x
  let u := (T m ^ 2 + T m * T (m + 1) + T (m + 1) ^ 2) / 3
  refine le_trans (le_of_eq ?_) (intervalIntegral.integral_mono (f := fun t => exp (-u * ‖x‖ ^ 2) * (u * ‖x‖ ^ 2 + 1 - ‖x‖ ^ 2 * t ^ 2)) (h m (mem_range.1 k)) (Continuous.intervalIntegrable (by fun_prop) _ _) (c.intervalIntegrable _ _) fun t => ?_)
  --> ⊢ … = ∫ (u_1 : ℝ) in T m..T (m + 1), rexp (-u * ‖x‖ ^ 2) * (u * ‖x‖ ^ 2 + 1 - ‖x‖ ^ 2 * u_1 ^ 2)
  · rw [intervalIntegral.integral_const_mul, intervalIntegral.integral_sub (by simp) (Continuous.intervalIntegrable (by fun_prop) _ _)]; simp [u]; /-> ⊢ (T (m + 1) - T m) * rexp (-(… / 3 * ‖x‖ ^ 2)) = rexp (-((T m ^ 2 + T m * T (m + 1) + T (m + 1) ^ 2) / 3 * ‖x‖ ^ 2)) * ((T m ^ 2 + T m * T (m + 1) + T (m + 1) ^ 2) / 3 * ((T (m + 1) - T m) * ‖x‖ ^ 2) + (T (m + 1) - T m) - ‖x‖ ^ 2 * ((T (m + 1) ^ 3 - T m ^ 3) / (2 + 1))) -/ ring
  --> t : ℝ  ⊢ (fun t => rexp (-u * ‖x‖ ^ 2) * (u * ‖x‖ ^ 2 + 1 - ‖x‖ ^ 2 * t ^ 2)) t ≤ g t x
  · dsimp only [g]; grw [add_sub_right_comm, add_one_le_exp, ← exp_add]; simp; /-> ⊢ u * ‖x‖ ^ 2 - ‖x‖ ^ 2 * t ^ 2 + t ^ 2 * ‖x‖ ^ 2 ≤ u * ‖x‖ ^ 2 -/ linarith
lemma jensen (T : ℕ → ℝ) (N) (h0 : 0 < T 0) (h : ∀ m < N, T m ≤ T (m + 1)) {x} (hx : x ≠ 0) :
    ∑ m ∈ range N, (T (m + 1) - T m) * exp (-((T m ^ 2 + T m * T (m + 1) + T (m + 1) ^ 2) / 3) * ‖x‖ ^ 2) ≤ ∫ t in Set.Ioi (T 0), g t x :=
  jensen0 T N h (IntegrableOn.mono_set (itg_t hx) (Set.Ioi_subset_Ioi h0.le)) Set.Ioc_subset_Ioi_self
end
end WC
end
end

/-! ## The numerical facts for the lower bound -/
section
namespace WC
structure FL : Prop where
  ea : ((∀ «e» : ℕ, «e» < (Numerics.«nE») → (((0 : ℝ) < (Numerics.«ea» «e»)) ∧ ((Numerics.«fc» (1 : ℕ) «e») = (0 : ℝ)))) ∧ (((0 : ℕ) < (Numerics.«nE»)) ∧ ((∑ «e» ∈ Finset.range (Numerics.«nE»), (Numerics.«fc» (2 : ℕ) «e»)) = (1 : ℝ))))
  jt : (((0 : ℝ) < (Numerics.«jt» (0 … (the rest restates the numerics in Lean)
def nA : ℕ := 2
def vsL : List ℕ := [1, 1, 1, 2, 2]
def feL : List (ℕ × ℕ) := [(0, 0), (0, 1), (1, 0), (2, 0), (3, 0), (4, 0), (5, 0)]
end WC
end

/-! ## Soundness of the interval check of the matrix inequalities -/
section
open MeasureTheory Finset Filter Topology Real ComplexConjugate
noncomputable section
namespace WC
open Numerics
def Aff (t x a b e : ℝ) := |x - (a + b * t)| ≤ e
section
variable {t x y a b e A B E : ℝ}
lemma Aff.abs (h : Aff t x a b e) (l : |t| ≤ 1) : |x| ≤ |a| + |b| + e := by
  unfold Aff at h; rw [← add_sub_cancel (a + b * t) x]; /-> h : |x - (a + b * t)| ≤ e  ⊢ |a + b * t + (x - (a + b * t))| ≤ |a| + |b| + e -/ grw [abs_add_le, abs_add_le, h, abs_mul, l, mul_one]
lemma Aff.mul (h : Aff t x a b e) (k : Aff t y A B E) (l : |t| ≤ 1) : Aff t (x * y) (a * A) (a * B + b * A) (me a b e A B E) := by
  have p := h.abs l; unfold Aff at *
  --> h : |x - (a + b * t)| ≤ e;  k : |y - (A + B * t)| ≤ E;  p : |x| ≤ |a| + |b| + e
  --> ⊢ |x * y - (a * A + (a * B + b * A) * t)| ≤ me a b e A B E
  have := (abs_nonneg _).trans h; have := (abs_nonneg _).trans k
  --> this✝ : 0 ≤ e;  this : 0 ≤ E
  rw [show x * y - (a * A + (a * B + b * A) * t) = b * B * t * t + x * (y - (A + B * t)) + (x - (a + b * t)) * (A + B * t) by ring]
  --> ⊢ |b * B * t * t + x * (y - (A + B * t)) + (x - (a + b * t)) * (A + B * t)| ≤ me a b e A B E
  grw [abs_add_three]; simp only [abs_mul]; grw [h, k, p, abs_add_le, abs_mul, l, l]; /-> ⊢ |b| * |B| * 1 * 1 + (|a| + |b| + e) * E + e * (|A| + |B| * 1) ≤ me a b e A B E -/ simp [me]
lemma Aff.pow (h : Aff t x a b e) (l : |t| ≤ 1) (n) : Aff t (x ^ n) (a ^ n) (pb n a b) (pe n a b e) := by
  induction n with
  --> ⊢ Aff t (x ^ 0) (a ^ 0) (pb 0 a b) (pe 0 a b e)
  | zero => rw [pe]; /-> ⊢ Aff t (x ^ 0) (a ^ 0) (pb 0 a b) (if 0 = 0 then 0 else me (a ^ (0 - 1)) (pb (0 - 1) a b) (pe (0 - 1) a b e) a b e) -/ simp [Aff, pb]
  --> k : Aff t (x ^ n) (a ^ n) (pb n a b) (pe n a b e)
  --> ⊢ Aff t (x ^ (n + 1)) (a ^ (n + 1)) (pb (n + 1) a b) (pe (n + 1) a b e)
  | succ n k => rw [pe, show pb (n + 1) a b = a ^ n * b + pb n a b * a by cases n <;> simp [pb]; ring]; /-> ⊢ Aff t (x ^ (n + 1)) (a ^ (n + 1)) (a ^ n * b + pb n a b * a) (if n + 1 = 0 then 0 else me (a ^ (n + 1 - 1)) (pb (n + 1 - 1) a b) (pe (n + 1 - 1) a b e) a b e) -/ simpa [pow_succ] using k.mul h l
lemma Aff.lin (h : Aff t x a b e) (k : Aff t y A B E) (c) : Aff t (x + c * y) (a + c * A) (b + c * B) (e + |c| * E) := by
  unfold Aff at *; grw [← h, ← k, ← abs_mul, ← abs_add_le]; apply le_of_eq; congr 1; /-> h : |x - (a + b * t)| ≤ e;  k : |y - (A + B * t)| ≤ E  ⊢ x + c * y - (a + c * A + (b + c * B) * t) = x - (a + b * t) + c * (y - (A + B * t)) -/ ring
lemma Aff.exp (h : Aff t x 0 b e) (l : |x| ≤ y) (s : Finset ℕ) (T X : ℕ → ℝ) (n) : Aff t (∑ e ∈ s, T e * rexp (X e * x)) (∑ e ∈ s, T e) ((∑ e ∈ s, T e * X e) * b)
    (|∑ e ∈ s, T e * X e| * e + ∑ k ∈ range n, |(∑ e ∈ s, T e * X e ^ (2 + k)) / (2 + k).factorial| * y ^ (2 + k) + ∑ e ∈ s, |T e| * ((|X e| * y) ^ (2 + n) * rexp (|X e| * y))) := by
  unfold Aff at *
  --> h : |x - (0 + b * t)| ≤ e
  --> ⊢ |∑ e ∈ s, T e * rexp (X e * x) - (∑ e ∈ s, T e + (∑ e ∈ s, T e * X e) * b * t)| ≤ … + …
  have := (abs_nonneg _).trans l
  --> this : 0 ≤ y
  refine le_trans (le_of_eq (congrArg _ ?_)) ((abs_add_three ((∑ e ∈ s, T e * X e) * (x - (0 + b * t))) (∑ k ∈ range n, (∑ e ∈ s, T e * X e ^ (2 + k)) / (2 + k).factorial * x ^ (2 + k))
    (∑ e ∈ s, T e * (rexp (X e * x) - ∑ k ∈ range (2 + n), (X e * x) ^ k / k.factorial))).trans (add_le_add_three (by grw [abs_mul, h]) ?_ ?_))
  --> ⊢ … = (∑ e ∈ s, T e * X e) * (x - (0 + b * t)) + ∑ k ∈ range n, … * x ^ (2 + k) + ∑ e ∈ s, T e * (rexp (X e * x) - ∑ k ∈ range (2 + n), (X e * x) ^ k / ↑k.factorial)
  · have : ∑ e ∈ s, T e * ∑ k ∈ range (2 + n), (X e * x) ^ k / k.factorial = ∑ k ∈ range (2 + n), (∑ e ∈ s, T e * X e ^ k) / k.factorial * x ^ k := by
      simp only [mul_sum, sum_div, sum_mul]; rw [sum_comm]; congr! 2; /-> a✝¹ : x✝¹ ∈ range (2 + n);  a✝ : x✝ ∈ s  ⊢ T x✝ * ((X x✝ * x) ^ x✝¹ / ↑x✝¹.factorial) = T x✝ * X x✝ ^ x✝¹ / ↑x✝¹.factorial * x ^ x✝¹ -/ ring
    simp only [mul_sub, sum_sub_distrib, this]; rw [sum_range_add]; simp [sum_range_succ]; /-> ⊢ … = (∑ e ∈ s, T e * X e) * x - (∑ e ∈ s, T e * X e) * (b * t) + … + (∑ x_1 ∈ s, T x_1 * rexp (X x_1 * x) - (∑ e ∈ s, T e + (∑ e ∈ s, T e * X e) * x + ∑ k ∈ range n, (∑ e ∈ s, T e * X e ^ (2 + k)) / ↑(2 + k).factorial * x ^ (2 + k))) -/ ring
  --> ⊢ |∑ k ∈ range n, … * x ^ (2 + k)| ≤ ∑ k ∈ range n, |(∑ e ∈ s, T e * X e ^ (2 + k)) / ↑(2 + k).factorial| * y ^ (2 + k)
  all_goals refine (abs_sum_le_sum_abs _ _).trans (sum_le_sum fun k _ => ?_)
  --> k : ℕ;  x✝ : k ∈ range n
  --> ⊢ |(∑ e ∈ s, T e * X e ^ (2 + k)) / ↑(2 + k).factorial * x ^ (2 + k)| ≤ |(∑ e ∈ s, T e * X e ^ (2 + k)) / ↑(2 + k).factorial| * y ^ (2 + k)
  · grw [abs_mul, abs_pow, l]
  --> k : ℕ;  x✝ : k ∈ s
  --> ⊢ |T k * (rexp (X k * x) - ∑ k_1 ∈ range (2 + n), (X k * x) ^ k_1 / ↑k_1.factorial)| ≤ |T k| * ((|X k| * y) ^ (2 + n) * rexp (|X k| * y))
  · have (u : ℝ) : |rexp u - ∑ k ∈ range (2 + n), u ^ k / k.factorial| ≤ |u| ^ (2 + n) * rexp |u| := by
      rw [← norm_eq_abs, ← Complex.norm_real]; push_cast; /-> ⊢ ‖Complex.exp ↑u - ∑ x ∈ range (2 + n), ↑u ^ x / ↑x.factorial‖ ≤ |u| ^ (2 + n) * rexp |u| -/ simpa using Complex.norm_exp_sub_sum_le_norm_mul_exp u (2 + n)
    grw [abs_mul, this, abs_mul, l, l]
end
def RR (P a : ℕ) (r : ℝ) := ∑ e ∈ range (nX a), term P a r e + ct P a * (1 / (64 + r ^ 2)) ^ (2 + a % 10)
def R1 (P : ℕ) (r : ℝ) (a : ℕ) := if a = 9 then 1 else RR P a r
lemma RR_aff (P a) (r h : ℝ) {t} (l : |t| ≤ 1) : Aff t (RR P a (r + h * t)) (atA P a r) (atB P a r h) (atE P a r h) := by
  obtain ⟨x, hx⟩ : ∃ x, (r + h * t) ^ 2 = r ^ 2 + x := ⟨_, (add_sub_cancel _ _).symm⟩
  have k : Aff t x 0 (2 * r * h) (h ^ 2) := by
    rw [Aff, show x - (0 + 2 * r * h * t) = h ^ 2 * t * t by linarith]; grw [abs_mul, abs_mul, l, l]; /-> ⊢ |h ^ 2| * 1 * 1 ≤ h ^ 2 -/ simp
  have d := k.abs l; rw [abs_zero, zero_add] at d
  --> d : |x| ≤ |2 * r * h| + h ^ 2
  have i : Aff t (1 / (64 + (r ^ 2 + x))) (1 / (64 + r ^ 2)) (-(2 * r * h) / (64 + r ^ 2) ^ 2) (((|2 * r * h| + h ^ 2) ^ 2 / 64 + h ^ 2) / (64 + r ^ 2) ^ 2) := by
    have p : 0 ≤ r ^ 2 + x := hx ▸ sq_nonneg _
    unfold Aff at *
    --> k : |x - (0 + 2 * r * h * t)| ≤ h ^ 2
    --> ⊢ |1 / (64 + (r ^ 2 + x)) - (1 / (64 + r ^ 2) + -(2 * r * h) / (64 + r ^ 2) ^ 2 * t)| ≤ … / (64 + r ^ 2) ^ 2
    rw [show 1 / (64 + (r ^ 2 + x)) - (1 / (64 + r ^ 2) + -(2 * r * h) / (64 + r ^ 2) ^ 2 * t) = (|x| ^ 2 / (64 + (r ^ 2 + x)) - (x - (0 + 2 * r * h * t))) / (64 + r ^ 2) ^ 2 by rw [sq_abs]; field_simp; ring, abs_div, abs_sq]
    --> ⊢ ||x| ^ 2 / (64 + (r ^ 2 + x)) - (x - (0 + 2 * r * h * t))| / (64 + r ^ 2) ^ 2 ≤ …
    grw [abs_sub, k]; rw [abs_of_nonneg (by positivity)]; gcongr; /-> ⊢ 64 ≤ 64 + (r ^ 2 + x) -/ linarith
  simp only [RR, term, hx, mul_add, exp_add, ← mul_assoc]
  --> ⊢ Aff t (∑ e ∈ range (nX a), co a e * rexp (-ex P e * r ^ 2) * rexp (-ex P e * x) + ct P a * (1 / (64 + (r ^ 2 + x))) ^ (2 + a % 10)) (atA P a r) (atB P a r h) (atE P a r h)
  exact (k.exp d (range (nX a)) (term P a r) (-ex P ·) 8).lin (i.pow l (2 + a % 10)) (ct P a)
def rdl (P : ℕ) (r : ℝ) (c : ℕ) := r ^ fn c * R1 P r (fa c) * R1 P r (fb c)
lemma cover (f : ℕ → ℝ) {x} (a : f 0 ≤ x) (n) (b : x ≤ f (n + 1)) : ∃ i < n + 1, f i ≤ x ∧ x ≤ f (i + 1) := by
  induction n with
  | zero => exact ⟨0, by simp, a, b⟩
  | succ n h =>
    rcases le_total x (f (n + 1)) with l | l
    · obtain ⟨i, p, q⟩ := h l; exact ⟨i, by omega, q⟩
    exact ⟨_, by simp, l, b⟩
lemma cover' (F : FL) {P} (p : P < 3) {r} (a : 0 ≤ r) (b : r ≤ grid (first P + (nI P + 1))) :
    ∃ i < nI P + 1, ∃ t, |t| ≤ 1 ∧ r = mid (first P + i) + rad (first P + i) * t := by
  obtain ⟨i, l, m⟩ := cover (fun i => grid (first P + i)) ((F.gr.1 P p).1.trans_le a) _ b
  --> i : ℕ;  l : i < nI P + 1;  m : grid (first P + i) ≤ r ∧ r ≤ grid (first P + (i + 1))
  obtain ⟨u, v, a, b, c, d⟩ := Icc_subset_segment m
  --> u v : ℝ;  a : 0 ≤ u;  b : 0 ≤ v;  c : u + v = 1
  --> d : u • grid (first P + i) + v • grid (first P + (i + 1)) = r
  refine ⟨i, l, v - u, by grind, ?_⟩
  --> ⊢ r = mid (first P + i) + rad (first P + i) * (v - u)
  simp only [mid, rad, smul_eq_mul, add_assoc] at *; /-> d : u * grid (first P + i) + v * grid (first P + (i + 1)) = r  ⊢ r = (grid (first P + i) + grid (first P + (i + 1))) / 2 + (grid (first P + (i + 1)) - grid (first P + i)) / 2 * (v - u) -/ grind
section
variable {P : ℕ} {R r : ℝ}
def Dn (P : ℕ) (R r : ℝ) := if P = 1 then exp (-ex P 0 * (r ^ 2 - R ^ 2)) else ((64 + R ^ 2) / (64 + r ^ 2)) ^ 2
lemma Dn_pos : 0 < Dn P R r := by unfold Dn; /-> ⊢ 0 < if P = 1 then rexp (-ex P 0 * (r ^ 2 - R ^ 2)) else ((64 + R ^ 2) / (64 + r ^ 2)) ^ 2 -/ positivity
lemma decay (p : P < 2) (h : 0 < R) (l : R ≤ r) {a : ℝ} (k : 7 ≤ (a - P * ex P 0) * R ^ 2) {n} (m : n ≤ 10) :
    r ^ n * exp (-a * r ^ 2) ≤ R ^ n * exp (-a * R ^ 2) * Dn P R r := by
  obtain ⟨s, o, rfl⟩ : ∃ s, 1 ≤ s ∧ r = R * s := ⟨r / R, (one_le_div h).2 l, by field_simp⟩
  --> ⊢ (R * s) ^ n * rexp (-a * (R * s) ^ 2) ≤ R ^ n * rexp (-a * R ^ 2) * Dn P R (R * s)
  have o2 : 1 ≤ s ^ 2 := by bound
  have q : s ^ n * s ^ 4 * exp (-a * (R * s) ^ 2) ≤ exp (-a * R ^ 2) * exp (-(P * ex P 0) * ((R * s) ^ 2 - R ^ 2)) := by
    grw [pow_le_pow_right₀ o m, show s ^ 10 * s ^ 4 = (s ^ 2 - 1 + 1) ^ 7 by ring, add_one_le_exp, ← exp_nat_mul, ← exp_add, ← exp_add, exp_le_exp] <;> (try push_cast) <;> linarith [mul_le_mul_of_nonneg_right k (sub_nonneg.2 o2)]
  rw [mul_pow R s n, mul_assoc, mul_assoc]; gcongr _ * ?_
  --> ⊢ s ^ n * rexp (-a * (R * s) ^ 2) ≤ rexp (-a * R ^ 2) * Dn P R (R * s)
  interval_cases P
  --> p : 0 < 2;  k : 7 ≤ (a - ↑0 * ex 0 0) * R ^ 2
  --> q : s ^ n * s ^ 4 * rexp (-a * (R * s) ^ 2) ≤ rexp (-a * R ^ 2) * rexp (-(↑0 * ex 0 0) * ((R * s) ^ 2 - R ^ 2))
  --> ⊢ s ^ n * rexp (-a * (R * s) ^ 2) ≤ rexp (-a * R ^ 2) * Dn 0 R (R * s)
  · simp only [Dn, zero_ne_one, if_false]
    --> ⊢ s ^ n * rexp (-a * (R * s) ^ 2) ≤ rexp (-a * R ^ 2) * ((64 + R ^ 2) / (64 + (R * s) ^ 2)) ^ 2
    grw [← show 1 / s ^ 2 ≤ (64 + R ^ 2) / (64 + (R * s) ^ 2) by field_simp; /-> ⊢ 64 + s ^ 2 * R ^ 2 ≤ s ^ 2 * (64 + R ^ 2) -/ linarith]
    --> ⊢ s ^ n * rexp (-a * (R * s) ^ 2) ≤ rexp (-a * R ^ 2) * (1 / s ^ 2) ^ 2
    simp at q; simp; grw [← q]; field_simp; /-> q : s ^ n * s ^ 4 * rexp (-(a * (R * s) ^ 2)) ≤ rexp (-(a * R ^ 2))  ⊢ 1 ≤ 1 -/ rfl
  --> p : 1 < 2;  k : 7 ≤ (a - ↑1 * ex 1 0) * R ^ 2
  --> q : s ^ n * s ^ 4 * rexp (-a * (R * s) ^ 2) ≤ rexp (-a * R ^ 2) * rexp (-(↑1 * ex 1 0) * ((R * s) ^ 2 - R ^ 2))
  --> ⊢ s ^ n * rexp (-a * (R * s) ^ 2) ≤ rexp (-a * R ^ 2) * Dn 1 R (R * s)
  · grw [← one_le_pow₀ o (n := 4)] at q; /-> q : s ^ n * 1 * rexp (-a * (R * s) ^ 2) ≤ rexp (-a * R ^ 2) * rexp (-(↑1 * ex 1 0) * ((R * s) ^ 2 - R ^ 2)) -/ simpa [Dn] using q
lemma RR_tail (F : FL) (p : P < 2) (hR : R = grid (first P + (nI P + 1))) (l : R ≤ r) {a} (ha : P = 1 → a ≠ 10) {n} (m : n ≤ 10) :
    r ^ n * |RR P a r - lead P a r| ≤ R ^ n * rest P a R * Dn P R r := by
  obtain ⟨h, k⟩ := F.dc.1 P p; rw [← hR] at h k
  --> h : 0 < R;  k : ∀ e < nE + (1 - P) * nJ, e < P ∨ 7 ≤ (ex P e - ↑P * ex P 0) * R ^ 2
  have := h.trans_le l
  --> this : 0 < r
  have e : RR P a r - lead P a r = ∑ e ∈ range (nX a), if e < P then 0 else term P a r e := by
    obtain ⟨n, e⟩ : ∃ n, nX a = n + 1 := by have := F.ea.2.1; simp [nX]; /-> this : 0 < nE  ⊢ 0 < if a = 10 then nE + nJ else nE -/ grind
    interval_cases P <;> simp [RR, lead, ld, e, sum_range_succ', ct, term]
  grw [e, abs_sum_le_sum_abs, rest, mul_sum, mul_sum, sum_mul]
  --> ⊢ ∑ i ∈ range (nX a), r ^ n * |if i < P then 0 else term P a r i| ≤ ∑ i ∈ range (nX a), (R ^ n * if i < P then 0 else |co a i| * rexp (-ex P i * R ^ 2)) * Dn P R r
  refine sum_le_sum fun e o => ?_
  --> e : ℕ;  o : e ∈ range (nX a)
  --> ⊢ r ^ n * |if e < P then 0 else term P a r e| ≤ (R ^ n * if e < P then 0 else |co a e| * rexp (-ex P e * R ^ 2)) * Dn P R r
  split_ifs with c; /-> c : e < P  ⊢ r ^ n * |0| ≤ R ^ n * 0 * Dn P R r -/ simp
  --> c : ¬e < P  ⊢ r ^ n * |term P a r e| ≤ R ^ n * (|co a e| * rexp (-ex P e * R ^ 2)) * Dn P R r
  have := decay p h l ((k e (by simp [nX] at o; interval_cases P <;> grind)).resolve_left c) m
  --> this : r ^ n * rexp (-ex P e * r ^ 2) ≤ R ^ n * rexp (-ex P e * R ^ 2) * Dn P R r
  rw [term, abs_mul, abs_exp]; /-> ⊢ r ^ n * (|co a e| * rexp (-ex P e * r ^ 2)) ≤ R ^ n * (|co a e| * rexp (-ex P e * R ^ 2)) * Dn P R r -/ linear_combination |co a e| * this
lemma lead_eq {a} (h : P = 1 ∨ a % 10 = 0) : lead P a r = lead P a R * Dn P R r := by
  unfold lead Dn; split_ifs with c
  --> c : P = 1
  --> ⊢ ld P a * rexp (-ex P 0 * r ^ 2) = ld P a * rexp (-ex P 0 * R ^ 2) * rexp (-ex P 0 * (r ^ 2 - R ^ 2))
  · rw [mul_assoc, ← exp_add]; /-> ⊢ ld P a * rexp (-ex P 0 * r ^ 2) = ld P a * rexp (-ex P 0 * R ^ 2 + -ex P 0 * (r ^ 2 - R ^ 2)) -/ ring_nf
  --> c : ¬P = 1
  --> ⊢ ld P a * (1 / (64 + r ^ 2)) ^ (2 + a % 10) = ld P a * (1 / (64 + R ^ 2)) ^ (2 + a % 10) * ((64 + R ^ 2) / (64 + r ^ 2)) ^ 2
  · rw [h.resolve_left c]; simp only [add_zero]; /-> ⊢ ld P a * (1 / (64 + r ^ 2)) ^ 2 = ld P a * (1 / (64 + R ^ 2)) ^ 2 * ((64 + R ^ 2) / (64 + r ^ 2)) ^ 2 -/ field_simp
lemma RR_tot (F : FL) (p : P < 2) (hR : R = grid (first P + (nI P + 1))) (l : R ≤ r) {a} (ha : P = 1 → a ≠ 10) {n} (m : n ≤ 10)
    (c : n = 0 ∨ (P = 0 ∧ a = 1 ∧ n = 1) ∨ ld P a = 0) : |r ^ n * RR P a r| ≤ R ^ n * tot P a R * Dn P R r := by
  have h := hR ▸ (F.dc.1 P p).1; have r0 := h.trans_le l
  --> h : 0 < R;  r0 : 0 < r
  have : r ^ n * |lead P a r| ≤ R ^ n * |lead P a R| * Dn P R r := by
    by_cases z : ld P a = 0; /-> z : ld P a = 0 -/ simp [lead, z]
    --> z : ¬ld P a = 0
    by_cases o : P = 1
    --> o : P = 1
    · rw [lead_eq (R := R) (.inl o), show n = 0 by grind]; /-> ⊢ r ^ 0 * |lead P a R * Dn P R r| ≤ R ^ 0 * |lead P a R| * Dn P R r -/ simp [abs_of_pos Dn_pos]
    --> o : ¬P = 1
    have : r ^ n * (1 / (64 + r ^ 2)) ^ (a % 10) ≤ R ^ n * (1 / (64 + R ^ 2)) ^ (a % 10) := by
      rcases c with rfl | ⟨rfl, rfl, rfl⟩ | c
      --> m : 0 ≤ 10  ⊢ r ^ 0 * (1 / (64 + r ^ 2)) ^ (a % 10) ≤ R ^ 0 * (1 / (64 + R ^ 2)) ^ (a % 10)
      · simp only [pow_zero]; /-> ⊢ 1 * (1 / (64 + r ^ 2)) ^ (a % 10) ≤ 1 * (1 / (64 + R ^ 2)) ^ (a % 10) -/ gcongr
      --> p : 0 < 2;  hR : R = grid (first 0 + (nI 0 + 1));  o : ¬0 = 1;  ha : 0 = 1 → 1 ≠ 10;  z : ¬ld 0 1 = 0
      --> m : 1 ≤ 10  ⊢ r ^ 1 * (1 / (64 + r ^ 2)) ^ (1 % 10) ≤ R ^ 1 * (1 / (64 + R ^ 2)) ^ (1 % 10)
      · have := hR ▸ F.r8; norm_num; field_simp; /-> this : 8 ≤ R  ⊢ r * (64 + R ^ 2) ≤ (64 + r ^ 2) * R -/ nlinarith [show 64 ≤ r * R by nlinarith]
      --> c : ld P a = 0
      · contradiction
    simp only [lead, Dn, o, if_false, abs_mul, abs_pow]
    --> ⊢ r ^ n * (|ld P a| * |1 / (64 + r ^ 2)| ^ (2 + a % 10)) ≤ R ^ n * (|ld P a| * |1 / (64 + R ^ 2)| ^ (2 + a % 10)) * ((64 + R ^ 2) / (64 + r ^ 2)) ^ 2
    rw [abs_of_pos (a := 1 / _) (by positivity), abs_of_pos (a := 1 / _) (by positivity), pow_add, pow_add]
    --> ⊢ r ^ n * (|ld P a| * ((1 / (64 + r ^ 2)) ^ 2 * (1 / (64 + r ^ 2)) ^ (a % 10))) ≤ R ^ n * (|ld P a| * ((1 / (64 + R ^ 2)) ^ 2 * (1 / (64 + R ^ 2)) ^ (a % 10))) * ((64 + R ^ 2) / (64 + r ^ 2)) ^ 2
    generalize (1 / (64 + r ^ 2)) ^ (a % 10) = u at *; generalize (1 / (64 + R ^ 2)) ^ (a % 10) = v at *
    --> u v : ℝ;  this : r ^ n * u ≤ R ^ n * v
    --> ⊢ r ^ n * (|ld P a| * ((1 / (64 + r ^ 2)) ^ 2 * u)) ≤ R ^ n * (|ld P a| * ((1 / (64 + R ^ 2)) ^ 2 * v)) * ((64 + R ^ 2) / (64 + r ^ 2)) ^ 2
    field_simp; /-> ⊢ r ^ n * u ≤ R ^ n * v -/ exact this
  rw [abs_mul, abs_of_pos (by positivity), tot]
  --> ⊢ r ^ n * |RR P a r| ≤ R ^ n * (|lead P a R| + rest P a R) * Dn P R r
  linear_combination this + RR_tail F p hR l ha m + r ^ n * abs_sub_abs_le_abs_sub (RR P a r) (lead P a r)
lemma rdl_tail (F : FL) (p : P < 2) (hR : R = grid (first P + (nI P + 1))) (l : R ≤ r) {m} (hm : m < nM P) :
    |rdl P r (cd P m) - tailA P (cd P m) R * Dn P R r| ≤ tailE P (cd P m) R * Dn P R r := by
  have a : P = 1 → fa (cd P m) ≠ 10 ∧ fb (cd P m) = 9 := by rintro rfl; /-> p : 1 < 2;  hR : R = grid (first 1 + (nI 1 + 1));  hm : m < nM 1  ⊢ fa (cd 1 m) ≠ 10 ∧ fb (cd 1 m) = 9 -/ exact F.dc.2 m hm
  have b := (F.sl P (by omega) m hm).2.2
  --> b : fa (cd P m) ≠ 9
  have d := RR_tot F p hR l (a · |>.1) (by unfold fn; omega) (F.ld P p m hm)
  --> d : |r ^ fn (cd P m) * RR P (fa (cd P m)) r| ≤ R ^ fn (cd P m) * tot P (fa (cd P m)) R * Dn P R r
  generalize cd P m = c at *
  --> c : ℕ;  a : P = 1 → fa c ≠ 10 ∧ fb c = 9;  b : fa c ≠ 9
  --> d : |r ^ fn c * RR P (fa c) r| ≤ R ^ fn c * tot P (fa c) R * Dn P R r
  --> ⊢ |rdl P r c - tailA P c R * Dn P R r| ≤ tailE P c R * Dn P R r
  unfold tailA tailE rdl R1; rw [if_neg b]; split_ifs with u v v
  --> u : fb c = 9;  v : fn c = 0 ∧ fb c = 9 ∧ (P = 1 ∨ fa c % 10 = 0)
  --> ⊢ |r ^ fn c * RR P (fa c) r * 1 - lead P (fa c) R * Dn P R r| ≤ rest P (fa c) R * Dn P R r
  · simpa [v.1, ← lead_eq v.2.2] using RR_tail F p hR l (a · |>.1) (n := 0) (by simp)
  --> u : fb c = 9;  v : ¬(fn c = 0 ∧ fb c = 9 ∧ (P = 1 ∨ fa c % 10 = 0))
  --> ⊢ |r ^ fn c * RR P (fa c) r * 1 - 0 * Dn P R r| ≤ R ^ fn c * tot P (fa c) R * 1 * Dn P R r
  · simpa using d
  --> u : ¬fb c = 9;  v : fn c = 0 ∧ fb c = 9 ∧ (P = 1 ∨ fa c % 10 = 0)
  --> ⊢ |r ^ fn c * RR P (fa c) r * RR P (fb c) r - lead P (fa c) R * Dn P R r| ≤ rest P (fa c) R * Dn P R r
  · tauto
  --> u : ¬fb c = 9;  v : ¬(fn c = 0 ∧ fb c = 9 ∧ (P = 1 ∨ fa c % 10 = 0))
  --> ⊢ |r ^ fn c * RR P (fa c) r * RR P (fb c) r - 0 * Dn P R r| ≤ R ^ fn c * tot P (fa c) R * tot P (fb c) R * Dn P R r
  have e := RR_tot F p hR l (a := fb c) (by tauto) (n := 0) (by simp) (by simp)
  --> e : |r ^ 0 * RR P (fb c) r| ≤ R ^ 0 * tot P (fb c) R * Dn P R r
  have h := hR ▸ (F.dc.1 P p).1
  --> h : 0 < R
  have t (a) : 0 ≤ tot P a R := by unfold tot rest; /-> ⊢ 0 ≤ |lead P a R| + ∑ e ∈ range (nX a), if e < P then 0 else |co a e| * rexp (-ex P e * R ^ 2) -/ positivity
  have := t (fb c); have := (abs_nonneg _).trans d
  --> this✝ : 0 ≤ tot P (fb c) R;  this : 0 ≤ R ^ fn c * tot P (fa c) R * Dn P R r
  grw [show Dn P R r ≤ 1 by rw [Dn, if_neg (by tauto)]; bound] at e
  --> e : |r ^ 0 * RR P (fb c) r| ≤ R ^ 0 * tot P (fb c) R * 1
  simp at e; grw [zero_mul, sub_zero, abs_mul, d, e]; /-> e : |RR P (fb c) r| ≤ tot P (fb c) R  ⊢ R ^ fn c * tot P (fa c) R * Dn P R r * tot P (fb c) R ≤ R ^ fn c * tot P (fa c) R * tot P (fb c) R * Dn P R r -/ linarith
end
lemma rdl_aff (F : FL) {P} (p : P < 3) {r : ℝ} (a : 0 ≤ r) (b : P = 2 → r ≤ 1) : ∃ I < first 3, pr I = P ∧ ∃ t D, |t| ≤ 1 ∧ 0 < D ∧
    ∀ m < nM P, Aff t (rdl P r (cd P m) / D) (monA I (cd P m)) (monB I (cd P m)) (monE I (cd P m)) := by
  obtain ⟨-, g1, g2, g3⟩ := F.gr.1 P p
  --> g1 : tl (first P + (nI P + 1)) = 1;  g2 : ∀ i < nI P + 1, tl (first P + i) = 0
  --> g3 : ∀ i < nI P + 2 - P / 2, pr (first P + i) = P ∧ first P + i < first 3
  rcases le_or_gt r (grid (first P + (nI P + 1))) with l | l
  --> l : r ≤ grid (first P + (nI P + 1))
  · obtain ⟨i, hi, t, l', rfl⟩ := cover' F p a l; replace l := l'
    --> i : ℕ;  hi : i < nI P + 1;  t : ℝ;  l' : |t| ≤ 1;  a : 0 ≤ mid (first P + i) + rad (first P + i) * t
    --> b : P = 2 → mid (first P + i) + rad (first P + i) * t ≤ 1;  l : |t| ≤ 1
    --> ⊢ ∃ I < first 3, pr I = P ∧ ∃ t_1 D, |t_1| ≤ 1 ∧ 0 < D ∧ ∀ m < nM P, Aff t_1 (rdl P (mid (first P + i) + rad (first P + i) * t) (cd P m) / D) (monA I (cd P m)) (monB I (cd P m)) (monE I (cd P m))
    obtain ⟨e, k⟩ := g3 i (by omega)
    --> e : pr (first P + i) = P;  k : first P + i < first 3
    refine ⟨_, k, e, t, 1, l, one_pos, fun m hm => ?_⟩
    --> m : ℕ;  hm : m < nM P
    --> ⊢ Aff t (… / 1) (monA (first P + i) (cd P m)) (monB (first P + i) (cd P m)) (monE (first P + i) (cd P m))
    simp only [monA, monB, monE, g2 i hi, zero_ne_one, if_false, div_one, e]
    generalize first P + i = I at *
    --> I : ℕ;  a : 0 ≤ mid I + rad I * t;  b : P = 2 → mid I + rad I * t ≤ 1;  e : pr I = P;  k : I < first 3
    --> ⊢ (long)
    have q (a) (h : acode P (aslot P a) = a) : Aff t (R1 P (mid I + rad I * t) a) (AA I (aslot P a)) (AB I (aslot P a)) (AE I (aslot P a)) := by
      simp only [R1, AA, AB, AE, e, h]; split_ifs; simp [Aff]; /-> h✝ : ¬a = 9  ⊢ Aff t (RR P a (mid I + rad I * t)) (atA P a (mid I)) (atB P a (mid I) (rad I)) (atE P a (mid I) (rad I)) -/ exact RR_aff _ _ _ _ l
    have s := F.sl P p m hm
    --> s : acode P (aslot P (fa (cd P m))) = fa (cd P m) ∧ acode P (aslot P (fb (cd P m))) = fb (cd P m) ∧ fa (cd P m) ≠ 9
    --> ⊢ (long)
    exact ((Aff.pow (by simp [Aff]) l _).mul (q _ s.1) l).mul (q _ s.2.1) l
  --> l : grid (first P + (nI P + 1)) < r
  have p2 : P < 2 := by by_contra; obtain rfl : P = 2 := (by omega); /-> ⊢ False -/ linarith [F.gr.2, b rfl]
  obtain ⟨e, k⟩ := g3 (nI P + 1) (by omega)
  --> e : pr (first P + (nI P + 1)) = P;  k : first P + (nI P + 1) < first 3
  have d := @Dn_pos P (grid (first P + (nI P + 1))) r
  --> d : 0 < Dn P (grid (first P + (nI P + 1))) r
  refine ⟨_, k, e, 0, _, by simp, d, fun m hm => ?_⟩
  --> m : ℕ;  hm : m < nM P
  --> ⊢ Aff 0 (rdl P r (cd P m) / Dn P (grid (first P + (nI P + 1))) r) (monA (first P + (nI P + 1)) (cd P m)) (monB (first P + (nI P + 1)) (cd P m)) (monE (first P + (nI P + 1)) (cd P m))
  simp only [Aff, monA, monE, g1, if_true, e, mul_zero, add_zero]
  --> ⊢ |rdl P r (cd P m) / … - tailA P (cd P m) (grid (first P + (nI P + 1)))| ≤ tailE P (cd P m) (grid (first P + (nI P + 1)))
  rw [div_sub' d.ne', abs_div, abs_of_pos d, div_le_iff₀ d, mul_comm]; /-> ⊢ |rdl P r (cd P m) - … * Dn P (grid (first P + (nI P + 1))) r| ≤ … * Dn P (grid (first P + (nI P + 1))) r -/ exact rdl_tail F p2 rfl l.le hm
lemma w_nn (F : FL) {r : ℝ} (a : 0 ≤ r) : 0 ≤ RR 0 0 r := by
  rcases le_total r (grid (first 0 + (nI 0 + 1))) with l | l
  --> l : r ≤ grid (first 0 + (nI 0 + 1))
  · obtain ⟨i, hi, t, l', rfl⟩ := cover' F (by simp) a l; replace l := l'
    --> i : ℕ;  hi : i < nI 0 + 1;  t : ℝ;  l' : |t| ≤ 1;  a : 0 ≤ mid (first 0 + i) + rad (first 0 + i) * t
    --> l : |t| ≤ 1  ⊢ 0 ≤ RR 0 0 (mid (first 0 + i) + rad (first 0 + i) * t)
    have k (b : ℝ) : -|b| ≤ b * t := neg_le_of_abs_le (by grw [abs_mul, l, mul_one])
    have := neg_le_of_abs_le (RR_aff 0 0 (mid (first 0 + i)) (rad (first 0 + i)) l)
    --> this : -atE 0 0 (mid (first 0 + i)) (rad (first 0 + i)) ≤ RR 0 0 (mid (first 0 + i) + rad (first 0 + i) * t) - (atA 0 0 (mid (first 0 + i)) + atB 0 0 (mid (first 0 + i)) (rad (first 0 + i)) * t)
    grw [← k (atB _ _ _ _)] at this; /-> this : … ≤ … - (atA 0 0 (mid (first 0 + i)) + -|…|) -/ linarith [F.w.1 i hi]
  --> l : grid (first 0 + (nI 0 + 1)) ≤ r
  have := RR_tail F (by simp) rfl l (a := 0) (by simp) (n := 0) (by simp)
  --> this : r ^ 0 * |RR 0 0 r - lead 0 0 r| ≤ grid (first 0 + (nI 0 + 1)) ^ 0 * rest 0 0 (grid (first 0 + (nI 0 + 1))) * Dn 0 (grid (first 0 + (nI 0 + 1))) r
  have d := @Dn_pos 0 (grid (first 0 + (nI 0 + 1))) r
  --> d : 0 < Dn 0 (grid (first 0 + (nI 0 + 1))) r
  simp at this; grw [F.w.2, ← lead_eq (by simp)] at this; /-> this : |RR 0 0 r - lead 0 0 r| ≤ lead 0 0 r -/ grind
lemma seg {a b x c d : ℝ} (l : a ≤ x) (u : x ≤ b) (p : 0 ≤ c + d * a) (q : 0 ≤ c + d * b) : 0 ≤ c + d * x := by
  rcases le_total 0 d with h | h <;> nlinarith
def Ctl (P : ℕ) (u : ℝ) := u = 0 ∨ P = 0 ∧ 0 ≤ u ∧ u ≤ 1
lemma Ctl.le (F : FL) {P u} (h : Ctl P u) {s : Finset ℕ} {w : ℕ → ℝ} {i : ℕ → ℕ} {c} (k : ∀ p < nS P, c ≤ ∑ m ∈ s, w m * bl p (i m)) (l : ∀ m, i m < 3) : c ≤ ∑ m ∈ s, w m * u ^ i m := by
  obtain ⟨A, B, C, e⟩ : ∃ A B C, ∀ f : ℕ → ℝ, ∑ m ∈ s, w m * f (i m) = A * f 0 + B * f 1 + C * f 2 := by
    let A (k) := ∑ m ∈ s, if i m = k then w m else 0
    refine ⟨A 0, A 1, A 2, fun f => ?_⟩
    --> f : ℕ → ℝ  ⊢ ∑ m ∈ s, w m * f (i m) = A 0 * f 0 + A 1 * f 1 + A 2 * f 2
    simp only [A, sum_mul, ← sum_add_distrib]; congr! 1 with m
    --> m : ℕ;  a✝ : m ∈ s
    --> ⊢ w m * f (i m) = (if i m = 0 then w m else 0) * f 0 + (if i m = 1 then w m else 0) * f 1 + (if i m = 2 then w m else 0) * f 2
    have := l m; /-> this : i m < 3 -/ interval_cases i m <;> simp
  simp only [fun p => e (bl p)] at k; rw [e (u ^ ·)]; simp [bl] at k
  --> k : ∀ p < nS P, c ≤ A + B * ((knot p + knot (p + 1)) / 2) + C * (knot p * knot (p + 1))
  --> ⊢ c ≤ A * u ^ 0 + B * u ^ 1 + C * u ^ 2
  obtain ⟨k0, k1, k2, mo⟩ := F.kn
  --> k0 : knot 0 = 0;  k1 : knot 1 = 0;  k2 : knot (nK + 2) = 1;  mo : ∀ p < nK + 3, knot p ≤ knot (p + 1)
  rcases h with rfl | ⟨rfl, a, b⟩
  --> ⊢ c ≤ A * 0 ^ 0 + B * 0 ^ 1 + C * 0 ^ 2
  · simpa [k0, k1] using k 0 (by unfold nS; /-> ⊢ 0 < if P = 0 then nK + 3 else 1 -/ positivity)
  --> k : ∀ p < nS 0, c ≤ A + B * ((knot p + knot (p + 1)) / 2) + C * (knot p * knot (p + 1));  a : 0 ≤ u
  --> b : u ≤ 1
  obtain ⟨p, hp, a, b⟩ := cover (fun p => knot (p + 1)) (k1.trans_le a) nK (b.trans k2.ge)
  --> p : ℕ;  hp : p < nK + 1;  a : knot (p + 1) ≤ u;  b : u ≤ knot (p + 1 + 1)
  simp [nS] at k
  --> k : ∀ p < nK + 3, c ≤ A + B * ((knot p + knot (p + 1)) / 2) + C * (knot p * knot (p + 1))
  have q (p) (h : p < nK + 2) (a : knot p ≤ u) (b : u ≤ knot (p + 1 + 1)) := seg (c := A - c + B * knot (p + 1) / 2) (d := B / 2 + C * knot (p + 1)) a b
    (by linarith [k p (by omega)]) (by linarith [k (p + 1) (by omega)])
  --> q : ∀ p < nK + 2, knot p ≤ u → u ≤ knot (p + 1 + 1) → 0 ≤ A - c + B * knot (p + 1) / 2 + (B / 2 + C * knot (p + 1)) * u
  linarith [seg (c := A - c + B * u / 2) (d := B / 2 + C * u) a b (by linarith [q p (by omega) ((mo p (by omega)).trans a) b]) (by linarith [q (p + 1) (by omega) a (b.trans (mo _ (by omega)))])]
lemma bucket (F : FL) {P} (p : P < 3) (f : ℕ → ℕ → ℕ → ℕ → ℝ) :
    ∑ u ∈ range (dim P), ∑ v ∈ range (dim P), ∑ w ∈ range 9, ∑ l ∈ range (cnt P (slot P u v w)), f u v w (cd P (bk P (slot P u v w) l)) =
    ∑ m ∈ range (nM P), f (fu (cd P m)) (fv (cd P m)) (fw (cd P m)) (cd P m) := by
  simp only [sum_sigma']
  --> ⊢ ∑ x ∈ (range (dim P)).sigma fun a => (range (dim P)).sigma fun a_1 => (range 9).sigma fun a_2 => range (cnt P (slot P a a_1 a_2)), f x.fst x.snd.fst x.snd.snd.fst (cd P (bk P (slot P x.fst x.snd.fst x.snd.snd.fst) x.snd.snd.snd)) = …
  have b1 := F.b1 P p; have b2 := F.b2 P p
  --> b1 : ∀ u < dim P, ∀ v < dim P, ∀ w < 9, ∀ l < cnt P (slot P u v w), bk P (slot P u v w) l < nM P ∧ fu (cd P (bk P (slot P u v w) l)) = u ∧ fv (cd P (bk P (slot P u v w) l)) = v ∧ fw (cd P (bk P (slot P u v w) l)) = w ∧ place P (bk P (slot P u v w) l) = l
  --> b2 : ∀ m < nM P, fu (cd P m) < dim P ∧ fv (cd P m) < dim P ∧ place P m < cnt P (slot P (fu (cd P m)) (fv (cd P m)) (fw (cd P m))) ∧ bk P (slot P (fu (cd P m)) (fv (cd P m)) (fw (cd P m))) (place P m) = m
  refine sum_nbij' (fun x => bk P (slot P x.1 x.2.1 x.2.2.1) x.2.2.2) (fun m => ⟨fu (cd P m), fv (cd P m), fw (cd P m), place P m⟩) ?_ ?_ ?_ ?_ ?_ <;> simp only [mem_sigma, mem_range]
  --> ⊢ ∀ (a : (_ : ℕ) × (_ : ℕ) × (_ : ℕ) × ℕ), a.fst < dim P ∧ a.snd.fst < dim P ∧ a.snd.snd.fst < 9 ∧ a.snd.snd.snd < cnt P (slot P a.fst a.snd.fst a.snd.snd.fst) → bk P (slot P a.fst a.snd.fst a.snd.snd.fst) a.snd.snd.snd < nM P
  all_goals first
    | (rintro ⟨u, v, w, l⟩ ⟨a, b, c, d⟩; simp [b1 u a v b w c l d])
    | (intro m h; simp [b2 m h, show fw (cd P m) < 9 from Nat.mod_lt _ (by simp)])
def zeta (Z : ℕ → ℂ) (c : ℕ) := (Z (fu c)).re * (Z (fv c)).re + (-1) ^ fs c * ((Z (fu c)).im * (Z (fv c)).im)
lemma corner (F : FL) {I} (hI : I < first 3) (p3 : pr I < 3) {Z : ℕ → ℂ} (hZ : ∀ u < nR (pr I), (Z u).im = 0) {p q} (hp : p < nS (pr I)) (hq : q < nS (pr I)) (t : ℕ) (ht : t < 2) :
    ∑ m ∈ range (nM (pr I)), monM I (cd (pr I) m) * ((Z (fu (cd (pr I) m))).normSq + (Z (fv (cd (pr I) m))).normSq) / 2 ≤
    ∑ m ∈ range (nM (pr I)), monV I (2 * t - 1) 0 (cd (pr I) m) * zeta Z (cd (pr I) m) * bl q (fw (cd (pr I) m) % 3) * bl p (fw (cd (pr I) m) / 3) := by
  have k (e) (he : e < 2) (x : ℕ → ℝ) (z : ∀ u < e * nR (pr I), x u = 0) := (F.ps I hI t ht p hp q hq e he x).trans_eq <| Eq.trans (by
    --> e : ℕ;  he : e < 2;  x : ℕ → ℝ;  z : ∀ u < e * nR (pr I), x u = 0  ⊢ (long)
    trans ∑ u ∈ range (dim (pr I)), ∑ v ∈ range (dim (pr I)), x u * entry I t e p q u v * x v
    --> ⊢ ∑ i ∈ range (dim (pr I)), ∑ j ∈ range (dim (pr I)), x i * (fun u v => if u < e * nR (pr I) ∨ v < e * nR (pr I) then ↑(if u = v then 1 else 0) else entry I t e p q u v) i j * x j = ∑ u ∈ range (dim (pr I)), ∑ v ∈ range (dim (pr I)), x u * entry I t e p q u v * x v
    · congr! 2 with u _ v; by_cases h : u < e * nR (pr I) ∨ v < e * nR (pr I)
      --> u : ℕ;  a✝¹ : u ∈ range (dim (pr I));  v : ℕ;  a✝ : v ∈ range (dim (pr I))
      --> h : u < e * nR (pr I) ∨ v < e * nR (pr I)  ⊢ x u * … u v * x v = x u * entry I t e p q u v * x v
      · rcases h with h | h <;> simp [z _ h]
      --> u : ℕ;  a✝¹ : u ∈ range (dim (pr I));  v : ℕ;  a✝ : v ∈ range (dim (pr I))
      --> h : ¬(u < e * nR (pr I) ∨ v < e * nR (pr I))  ⊢ x u * … u v * x v = x u * entry I t e p q u v * x v
      simp only [if_neg h]
    --> ⊢ ∑ u ∈ range (dim (pr I)), ∑ v ∈ range (dim (pr I)), x u * entry I t e p q u v * x v = ∑ u ∈ range (dim (pr I)), ∑ v ∈ range (dim (pr I)), ∑ w ∈ range 9, ∑ l ∈ range (cnt (pr I) (slot (pr I) u v w)), (x u * (monV I (2 * ↑t - 1) e (cd (pr I) (bk (pr I) (slot (pr I) u v w) l)) * bw p q w) * x v - monM I (cd (pr I) (bk (pr I) (slot (pr I) u v w) l)) * ((x u ^ 2 + x v ^ 2) / 2))
    simp only [entry, mul_sub, sub_mul, sum_sub_distrib]; congr 1
    --> ⊢ ∑ x_1 ∈ range (dim (pr I)), ∑ x_2 ∈ range (dim (pr I)), (x x_1 * ∑ w ∈ range 9, CC I t e (slot (pr I) x_1 x_2 w) * bw p q w) * x x_2 = ∑ x_1 ∈ range (dim (pr I)), ∑ x_2 ∈ range (dim (pr I)), ∑ x_3 ∈ range 9, ∑ x_4 ∈ range (cnt (pr I) (slot (pr I) x_1 x_2 x_3)), x x_1 * (monV I (2 * ↑t - 1) e (cd (pr I) (bk (pr I) (slot (pr I) x_1 x_2 x_3) x_4)) * bw p q x_3) * x x_2
    · simp only [CC, mul_sum, sum_mul]
    --> ⊢ ∑ x_1 ∈ range (dim (pr I)), ∑ x_2 ∈ range (dim (pr I)), (x x_1 * if x_1 = x_2 then MG I x_1 else 0) * x x_2 = ∑ x_1 ∈ range (dim (pr I)), ∑ x_2 ∈ range (dim (pr I)), ∑ x_3 ∈ range 9, ∑ x_4 ∈ range (cnt (pr I) (slot (pr I) x_1 x_2 x_3)), monM I (cd (pr I) (bk (pr I) (slot (pr I) x_1 x_2 x_3) x_4)) * ((x x_1 ^ 2 + x x_2 ^ 2) / 2)
    simp +contextual [← sum_mul, ← EE.eq_1, -mem_range, MG]
    --> ⊢ ∑ x_1 ∈ range (dim (pr I)), x x_1 * ((∑ x ∈ range (dim (pr I)), (EE I x_1 x + EE I x x_1)) / 2) * x x_1 = ∑ x_1 ∈ range (dim (pr I)), ∑ x_2 ∈ range (dim (pr I)), EE I x_1 x_2 * ((x x_1 ^ 2 + x x_2 ^ 2) / 2)
    simp only [mul_add, add_mul, add_div, sum_add_distrib, sum_div, mul_sum, sum_mul]
    --> ⊢ ∑ x_1 ∈ range (dim (pr I)), ∑ i ∈ range (dim (pr I)), x x_1 * (EE I x_1 i / 2) * x x_1 + ∑ x_1 ∈ range (dim (pr I)), ∑ i ∈ range (dim (pr I)), x x_1 * (EE I i x_1 / 2) * x x_1 = ∑ x_1 ∈ range (dim (pr I)), ∑ x_2 ∈ range (dim (pr I)), EE I x_1 x_2 * (x x_1 ^ 2 / 2) + ∑ x_1 ∈ range (dim (pr I)), ∑ x_2 ∈ range (dim (pr I)), EE I x_1 x_2 * (x x_2 ^ 2 / 2)
    congr 1; swap; rw [sum_comm]
    --> ⊢ ∑ y ∈ range (dim (pr I)), ∑ x_1 ∈ range (dim (pr I)), x x_1 * (EE I y x_1 / 2) * x x_1 = …
    all_goals (congr! 2; ring)) (bucket F p3 fun u v w c => x u * (monV I (2 * t - 1) e c * bw p q w) * x v - monM I c * ((x u ^ 2 + x v ^ 2) / 2))
  --> k : ∀ e < 2, ∀ (x : ℕ → ℝ), (∀ u < e * nR (pr I), x u = 0) → 0 ≤ ∑ m ∈ range (nM (pr I)), (x (fu (cd (pr I) m)) * (monV I (2 * ↑t - 1) e (cd (pr I) m) * bw p q (fw (cd (pr I) m))) * x (fv (cd (pr I) m)) - monM I (cd (pr I) m) * ((x (fu (cd (pr I) m)) ^ 2 + x (fv (cd (pr I) m)) ^ 2) / 2))
  rw [← sub_nonneg, ← sum_sub_distrib]
  --> ⊢ 0 ≤ ∑ x ∈ range (nM (pr I)), (monV I (2 * ↑t - 1) 0 (cd (pr I) x) * zeta Z (cd (pr I) x) * bl q (fw (cd (pr I) x) % 3) * bl p (fw (cd (pr I) x) / 3) - monM I (cd (pr I) x) * (Complex.normSq (Z (fu (cd (pr I) x))) + Complex.normSq (Z (fv (cd (pr I) x)))) / 2)
  refine (add_nonneg (k 0 (by simp) (fun u => (Z u).re) (by simp)) (k 1 (by simp) (fun u => (Z u).im) (by simpa))).trans_eq ?_
  rw [← sum_add_distrib]; congr! 1; simp [monV, zeta, bw, Complex.normSq_apply]; /-> a✝ : x✝ ∈ range (nM (pr I))  ⊢ (long) -/ ring
def cval (P : ℕ) (r u v : ℝ) (Z : ℕ → ℂ) (c : ℕ) := wt c * rdl P r c * zeta Z c * u ^ (fw c / 3) * v ^ (fw c % 3)
lemma check (F : FL) {P} (p : P < 3) {r u v : ℝ} (a : 0 ≤ r) (b : P = 2 → r ≤ 1) (hu : Ctl P u) (hv : Ctl P v) {Z : ℕ → ℂ} (hZ : ∀ u < nR P, (Z u).im = 0) :
    0 ≤ ∑ m ∈ range (nM P), cval P r u v Z (cd P m) := by
  obtain ⟨I, hI, rfl, t, D, l, d, A⟩ := rdl_aff F p a b
  --> I : ℕ;  hI : I < first 3;  p : pr I < 3;  b : pr I = 2 → r ≤ 1;  hu : Ctl (pr I) u;  hv : Ctl (pr I) v
  --> hZ : ∀ u < nR (pr I), (Z u).im = 0;  t D : ℝ;  l : |t| ≤ 1;  d : 0 < D
  --> A : ∀ m < nM (pr I), Aff t (rdl (pr I) r (cd (pr I) m) / D) (monA I (cd (pr I) m)) (monB I (cd (pr I) m)) (monE I (cd (pr I) m))
  --> ⊢ 0 ≤ ∑ m ∈ range (nM (pr I)), cval (pr I) r u v Z (cd (pr I) m)
  have : ∑ m ∈ range (nM (pr I)), monM I (cd (pr I) m) * ((Z (fu (cd (pr I) m))).normSq + (Z (fv (cd (pr I) m))).normSq) / 2 ≤
      ∑ m ∈ range (nM (pr I)), monV I t 0 (cd (pr I) m) * zeta Z (cd (pr I) m) * u ^ (fw (cd (pr I) m) / 3) * v ^ (fw (cd (pr I) m) % 3) := by
    refine hv.le F (fun q hq => ?_) (by omega)
    --> q : ℕ;  hq : q < nS (pr I)  ⊢ … ≤ ∑ m ∈ range (nM (pr I)), … * bl q (fw (cd (pr I) m) % 3)
    simp only [mul_right_comm _ (u ^ _)]
    --> ⊢ … ≤ ∑ x ∈ range (nM (pr I)), monV I t 0 (cd (pr I) x) * zeta Z (cd (pr I) x) * bl q (fw (cd (pr I) x) % 3) * u ^ (fw (cd (pr I) x) / 3)
    refine hu.le F (fun q' hp => ?_) (by unfold fw; /-> ⊢ ∀ (m : ℕ), cd (pr I) m / 576 % 9 / 3 < 3 -/ omega)
    --> q' : ℕ;  hp : q' < nS (pr I)
    --> ⊢ … ≤ ∑ m ∈ range (nM (pr I)), monV I t 0 (cd (pr I) m) * zeta Z (cd (pr I) m) * bl q (fw (cd (pr I) m) % 3) * bl q' (fw (cd (pr I) m) / 3)
    have k := corner F hI p hZ hp hq
    --> k : ∀ t < 2, ∑ m ∈ range (nM (pr I)), monM I (cd (pr I) m) * (Complex.normSq (Z (fu (cd (pr I) m))) + Complex.normSq (Z (fv (cd (pr I) m)))) / 2 ≤ ∑ m ∈ range (nM (pr I)), monV I (2 * ↑t - 1) 0 (cd (pr I) m) * zeta Z (cd (pr I) m) * bl q (fw (cd (pr I) m) % 3) * bl q' (fw (cd (pr I) m) / 3)
    have o1 : 0 ≤ 1 - t := by grind only [abs_le]
    have o2 : 0 ≤ 1 + t := by grind only [abs_le]
    refine le_trans (le_of_eq (by ring)) ((add_le_add (mul_le_mul_of_nonneg_left (k 0 (by simp)) (div_nonneg o1 two_pos.le)) (mul_le_mul_of_nonneg_left (k 1 (by simp)) (div_nonneg o2 two_pos.le))).trans_eq ?_)
    --> ⊢ (1 - t) / 2 * ∑ m ∈ range (nM (pr I)), monV I (2 * ↑0 - 1) 0 (cd (pr I) m) * zeta Z (cd (pr I) m) * bl q (fw (cd (pr I) m) % 3) * bl q' (fw (cd (pr I) m) / 3) + (1 + t) / 2 * ∑ m ∈ range (nM (pr I)), monV I (2 * ↑1 - 1) 0 (cd (pr I) m) * zeta Z (cd (pr I) m) * bl q (fw (cd (pr I) m) % 3) * bl q' (fw (cd (pr I) m) / 3) = …
    simp only [mul_sum, ← sum_add_distrib]; congr! 1; simp [monV]; ring
  rw [← mul_nonneg_iff_of_pos_right (inv_pos.2 d), sum_mul]
  --> ⊢ 0 ≤ ∑ i ∈ range (nM (pr I)), cval (pr I) r u v Z (cd (pr I) i) * D⁻¹
  rw [← sub_nonneg, ← sum_sub_distrib] at this
  --> this : 0 ≤ ∑ x ∈ range (nM (pr I)), (monV I t 0 (cd (pr I) x) * zeta Z (cd (pr I) x) * u ^ (fw (cd (pr I) x) / 3) * v ^ (fw (cd (pr I) x) % 3) - monM I (cd (pr I) x) * (Complex.normSq (Z (fu (cd (pr I) x))) + Complex.normSq (Z (fv (cd (pr I) x)))) / 2)
  refine this.trans (sum_le_sum fun m h => ?_)
  --> m : ℕ;  h : m ∈ range (nM (pr I))
  --> ⊢ monV I t 0 (cd (pr I) m) * zeta Z (cd (pr I) m) * u ^ (fw (cd (pr I) m) / 3) * v ^ (fw (cd (pr I) m) % 3) - monM I (cd (pr I) m) * (Complex.normSq (Z (fu (cd (pr I) m))) + Complex.normSq (Z (fv (cd (pr I) m)))) / 2 ≤ cval (pr I) r u v Z (cd (pr I) m) * D⁻¹
  have A : _ ≤ _ := A m (mem_range.1 h); have e0 := (abs_nonneg _).trans A
  --> A : |rdl (pr I) r (cd (pr I) m) / D - (monA I (cd (pr I) m) + monB I (cd (pr I) m) * t)| ≤ monE I (cd (pr I) m)
  --> e0 : 0 ≤ monE I (cd (pr I) m)
  generalize cd (pr I) m = c at *
  --> c : ℕ;  A : |rdl (pr I) r c / D - (monA I c + monB I c * t)| ≤ monE I c;  e0 : 0 ≤ monE I c
  --> ⊢ monV I t 0 c * zeta Z c * u ^ (fw c / 3) * v ^ (fw c % 3) - monM I c * (Complex.normSq (Z (fu c)) + Complex.normSq (Z (fv c))) / 2 ≤ cval (pr I) r u v Z c * D⁻¹
  have o {u} (h : Ctl (pr I) u) : |u| ≤ 1 := by rcases h with rfl | ⟨-, a, b⟩; simp; /-> h : m ∈ range (nM (pr I));  a : 0 ≤ u;  b : u ≤ 1 -/ rwa [abs_of_nonneg a]
  have z : |zeta Z c| ≤ ((Z (fu c)).normSq + (Z (fv c)).normSq) / 2 := by
    unfold zeta; generalize Z (fu c) = x; generalize Z (fv c) = y
    --> x y : ℂ  ⊢ |x.re * y.re + (-1) ^ fs c * (x.im * y.im)| ≤ (Complex.normSq x + Complex.normSq y) / 2
    rcases neg_one_pow_eq_or ℝ (fs c) with h | h <;> simp only [h, abs_le, Complex.normSq_apply] <;> constructor <;>
      linarith only [sq_nonneg (x.re + y.re), sq_nonneg (x.re - y.re), sq_nonneg (x.im + y.im), sq_nonneg (x.im - y.im)]
  have : |wt c * (rdl (pr I) r c / D - (monA I c + monB I c * t)) * zeta Z c * u ^ (fw c / 3) * v ^ (fw c % 3)| ≤ monM I c * (((Z (fu c)).normSq + (Z (fv c)).normSq) / 2) := by
    simp only [abs_mul, abs_pow]; grw [o hu, o hv, A, z]; /-> ⊢ |wt c| * monE I c * … * 1 ^ (fw c / 3) * 1 ^ (fw c % 3) ≤ monM I c * ((Complex.normSq (Z (fu c)) + Complex.normSq (Z (fv c))) / 2) -/ simp [monM]
  simp only [monV, cval, zero_mul]; /-> ⊢ wt c * (monA I c + monB I c * t) * (-1) ^ 0 * zeta Z c * u ^ (fw c / 3) * v ^ (fw c % 3) - … ≤ wt c * rdl (pr I) r c * zeta Z c * u ^ (fw c / 3) * v ^ (fw c % 3) * D⁻¹ -/ linear_combination neg_le_of_abs_le this
end WC
end
end

/-! ## The certificate as a formal polynomial -/
section
open MeasureTheory Finset Filter Topology Real ComplexConjugate
noncomputable section
namespace WC
open Numerics
structure Mon where
  (c : ℤ) (S R : List ℕ) (p q i j : ℕ) (Z : List (ℕ × Bool))
structure Poly where l : List Mon
structure Env where (P : ℕ) (x : ℂ) (u v : ℝ) (Z : ℕ → ℂ)
def zv (Z : ℕ → ℂ) (a : ℕ × Bool) := bif a.2 then conj (Z a.1) else Z a.1
def Mon.ev (E : Env) (m : Mon) : ℂ := m.c * ((m.S.map sc).prod : ℝ) * ((m.R.map (RR E.P · ‖E.x‖)).prod : ℝ) * E.x ^ m.p * conj E.x ^ m.q * E.u ^ m.i * E.v ^ m.j * (m.Z.map (zv E.Z)).prod
def ev (E : Env) (p : Poly) := (p.l.map (Mon.ev E)).sum
def Mon.mul : Mon → Mon → Mon | ⟨c, S, R, p, q, i, j, Z⟩, ⟨c', S', R', p', q', i', j', Z'⟩ => ⟨c * c', S ++ S', R ++ R', p + p', q + q', i + i', j + j', Z ++ Z'⟩
namespace Poly
def C (c : ℤ) : Poly := ⟨[⟨c, [], [], 0, 0, 0, 0, []⟩]⟩
def S (s : ℕ) : Poly := ⟨[⟨1, [s], [], 0, 0, 0, 0, []⟩]⟩
def R (g k : ℕ) : Poly := ⟨[⟨1, [], [10 * g + k], 0, 0, 0, 0, []⟩]⟩
def X (n : ℕ) : Poly := ⟨[⟨1, [], [], n, 0, 0, 0, []⟩]⟩
def U (i j : ℕ) : Poly := ⟨[⟨1, [], [], 0, 0, i, j, []⟩]⟩
def Y (u : ℕ) : Poly := ⟨[⟨1, [], [], 0, 0, 0, 0, [(u, false)]⟩]⟩
def O : Poly := ⟨[]⟩
instance : Add Poly := ⟨fun a b => ⟨a.l ++ b.l⟩⟩
instance : Mul Poly := ⟨fun a b => ⟨a.l.flatMap fun m => b.l.map m.mul⟩⟩
instance : Sub Poly := ⟨fun a b => a + C (-1) * b⟩
def cj (a : Poly) : Poly := ⟨a.l.map fun ⟨c, S, R, p, q, i, j, Z⟩ => ⟨c, S, R, q, p, i, j, Z.map fun a => (a.1, !a.2)⟩⟩
def swn (u : ℕ) := if u % 2 = 1 then u + 1 else u - 1
def sw (a : Poly) : Poly := ⟨a.l.map fun ⟨c, S, R, p, q, i, j, Z⟩ => ⟨c * (-1) ^ (p + q), S, R, p, q, j, i, Z.map fun a => (swn a.1, a.2)⟩⟩
def pad (a : Poly) : Poly := ⟨a.l.map fun ⟨c, S, R, p, q, i, j, Z⟩ => ⟨c, S, R, p, q, i, j, Z ++ List.replicate (2 - Z.length) (0, false)⟩⟩
def ux (a : Poly) : Poly := ⟨a.l.map fun ⟨c, S, R, p, q, i, j, Z⟩ => ⟨c, S, R, p + i, q, 0, j, Z⟩⟩
def SS (n : ℕ) (f : ℕ → Poly) : Poly := ⟨(List.range n).flatMap fun i => (f i).l⟩
variable {E : Env} {a b : Poly} {n k : ℕ}
@[simp] lemma ev_C {c} : ev E (C c) = c := by simp [ev, Mon.ev, C]
@[simp] lemma ev_S : ev E (S n) = sc n := by simp [ev, Mon.ev, S]
@[simp] lemma ev_R : ev E (R n k) = RR E.P (10 * n + k) ‖E.x‖ := by simp [ev, Mon.ev, R]
@[simp] lemma ev_X : ev E (X n) = E.x ^ n := by simp [ev, Mon.ev, X]
@[simp] lemma ev_U : ev E (U n k) = E.u ^ n * E.v ^ k := by simp [ev, Mon.ev, U]
@[simp] lemma ev_Y : ev E (Y n) = E.Z n := by simp [ev, Mon.ev, Y, zv]
@[simp] lemma ev_O : ev E O = 0 := rfl
@[simp] lemma ev_add : ev E (a + b) = ev E a + ev E b := by show ev E ⟨_ ++ _⟩ = _; /-> ⊢ ev E { l := a.l ++ b.l } = ev E a + ev E b -/ simp [ev]
lemma ev_flat {α : Type} (l : List α) (f) : ev E ⟨l.flatMap f⟩ = (l.map fun a => ev E ⟨f a⟩).sum := by induction l <;> simp_all [ev]
@[simp] lemma ev_mul : ev E (a * b) = ev E a * ev E b := by
  have h (m n : Mon) : (m.mul n).ev E = m.ev E * n.ev E := by simp [Mon.ev, Mon.mul]; ring
  refine (ev_flat _ _).trans ?_
  --> ⊢ (List.map (fun a => ev E { l := List.map a.mul b.l }) a.l).sum = ev E a * ev E b
  simp [ev, Function.comp_def, h, List.sum_map_mul_left, List.sum_map_mul_right]
@[simp] lemma ev_sub : ev E (a - b) = ev E a - ev E b := ev_add.trans (by simp; /-> ⊢ ev E a + -ev E b = ev E a - ev E b -/ ring)
@[simp] lemma ev_SS {f} : ev E (SS n f) = ∑ i ∈ range n, ev E (f i) := ev_flat _ _
@[simp] lemma ev_ite {p : Prop} [Decidable p] : ev E (if p then a else b) = if p then ev E a else ev E b := apply_ite _ _ _ _
@[simp] lemma ev_cj : ev E (cj a) = conj (ev E a) := by
  have h (a : ℕ × Bool) : zv E.Z (a.1, !a.2) = conj (zv E.Z a) := by rcases a with ⟨_, _ | _⟩ <;> simp [zv]
  simp only [ev, cj, map_list_sum, List.map_map]; congr 2; ext m
  --> m : Mon
  --> ⊢ (Mon.ev E ∘ fun x => { c := x.c, S := x.S, R := x.R, p := x.q, q := x.p, i := x.i, j := x.j, Z := List.map (fun a => (a.1, !a.2)) x.Z }) m = (⇑(starRingEnd ℂ) ∘ Mon.ev E) m
  simp [Mon.ev, map_list_prod, Function.comp_def, h, -mul_eq_mul_right_iff]; /-> ⊢ ↑m.c * ↑(List.map sc m.S).prod * ↑(List.map (fun x => RR E.P x ‖E.x‖) m.R).prod * E.x ^ m.q * (starRingEnd ℂ) E.x ^ m.p * ↑E.u ^ m.i * ↑E.v ^ m.j * (List.map (fun x => (starRingEnd ℂ) (zv E.Z x)) m.Z).prod = ↑m.c * ↑(List.map sc m.S).prod * ↑(List.map (fun x => RR E.P x ‖E.x‖) m.R).prod * (starRingEnd ℂ) E.x ^ m.p * E.x ^ m.q * ↑E.u ^ m.i * ↑E.v ^ m.j * (List.map (fun x => (starRingEnd ℂ) (zv E.Z x)) m.Z).prod -/ ring
@[simp] lemma ev_sw : ev E (sw a) = ev ⟨E.P, -E.x, E.v, E.u, fun u => E.Z (swn u)⟩ a := by
  simp only [ev, sw, List.map_map]; congr 2; ext m
  --> m : Mon
  --> ⊢ (Mon.ev E ∘ fun x => { c := x.c * (-1) ^ (x.p + x.q), S := x.S, R := x.R, p := x.p, q := x.q, i := x.j, j := x.i, Z := List.map (fun a => (swn a.1, a.2)) x.Z }) m = Mon.ev … m
  unfold Mon.ev zv; simp [Function.comp_def, -mul_eq_mul_right_iff]; ring
lemma ev_pad (h : E.Z 0 = 1) : ev E (pad a) = ev E a := by
  simp only [ev, pad, List.map_map]; congr 2; ext m; /-> m : Mon  ⊢ (Mon.ev E ∘ fun x => { c := x.c, S := x.S, R := x.R, p := x.p, q := x.q, i := x.i, j := x.j, Z := x.Z ++ List.replicate (2 - x.Z.length) (0, false) }) m = Mon.ev E m -/ simp [Mon.ev, zv, h]
lemma ev_ux (h : E.x = E.u) : ev E (ux a) = ev E a := by
  simp only [ev, ux, List.map_map]; congr 2; ext m; simp [Mon.ev, h, -mul_eq_mul_right_iff]; /-> m : Mon  ⊢ ↑m.c * ↑(List.map sc m.S).prod * ↑(List.map (fun x => RR E.P x |E.u|) m.R).prod * ↑E.u ^ (m.p + m.i) * ↑E.u ^ m.q * ↑E.v ^ m.j * (List.map (zv E.Z) m.Z).prod = ↑m.c * ↑(List.map sc m.S).prod * ↑(List.map (fun x => RR E.P x |E.u|) m.R).prod * ↑E.u ^ m.p * ↑E.u ^ m.q * ↑E.u ^ m.i * ↑E.v ^ m.j * (List.map (zv E.Z) m.Z).prod -/ ring
def nV := vsL.length - 1
def nF := feL.length
def vs (k : ℕ) := vsL.getD k 1
def fe (a : ℕ) := feL.getD a (1, 0)
def sp (a : ℕ) := if (fe a).1 = 0 then 0 else vs ((fe a).1 - 1)
@[simp] def xi := C 1 - U 1 0
@[simp] def xj := C 1 - U 0 1
@[simp] def zi (k : ℕ) := Y (2 * k + 1)
@[simp] def zj (k : ℕ) := Y (2 * k + 2)
def H (g n : ℕ) := X n * R g 0
def Hb (g n : ℕ) := X (n + 1) * R g 1
def Hd (g n : ℕ) := (if n = 0 then O else C (2 * n) * X (n - 1) * R g 0) + X n * cj (X 1) * R g 1
@[simp] def om := Hb 0 0
def sid (t a b d : ℕ) := 16 + ((t * 10 + a) * 10 + b) * 2 + d
@[simp] def po (t a b : ℕ) := S (sid t a b 0) + S (sid t a b 1) * U 1 0
def Lo := SS 3 (fun d => S (7 + d) * U d 0) + SS (nV + 1) fun a => SS (a + 1) fun b => if vs a = vs b then po 0 a b * zi a * cj (zi b) else O
def La (a : ℕ) := SS (nV + 1) fun b => if vs a = vs b then po 1 a b * cj (zi b) else O
def se (k : ℕ) (f : ℕ → Poly) := SS (nV + 1) fun b => if vs b = 2 then S (sid 2 k b 0) * f b else O
def msg (k : ℕ) := if k ≤ nA then H (4 * k) 0 * zj 0 + H (4 * k + 1) 2 * cj (zj 0) + xj * (xi * (om * H (4 * k) 0 + cj om * H (4 * k + 1) 2) - Hb (4 * k) 0 - Hd (4 * k + 1) 2) +
  se k fun b => H (4 * b) 2 * cj (zi 0) + xi * (Hd (4 * b) 2 - cj om * zi b) else H (4 * k) (vs k)
@[simp] def nP (f d a w : Poly) := cj (zi 0) * f * a + xi * (d * a + f * xj * (sw (cj om) * a - sw w))
def nul (k : ℕ) := if k ≤ nA then zi k * cj (H (4 * k + 2) 1) - xi * xj * (H (4 * k) 0 * cj (Hd (4 * k + 2) 1) + H (4 * k + 1) 2 * cj (Hb (4 * k + 2) 1)) + se k fun b => xi * zi b * cj (Hb (4 * k + 2) 1)
  else nP (cj (H (4 * k + 1) (vs k - 1))) (cj (Hb (4 * k + 1) (vs k - 1))) (zj k) (Hd (4 * k) (vs k)) + nP (H (4 * k + 2) (vs k + 1)) (Hd (4 * k + 2) (vs k + 1)) (cj (zj k)) (cj (Hb (4 * k) (vs k)))
def Fi (a : ℕ) := U (fe a).2 0 * if (fe a).1 = 0 then C 1 else zi ((fe a).1 - 1)
def cc (a : ℕ) := if sp a = 0 then S (4 + min a 2) else O
def gid (a b s : ℕ) := 64 + a * a + a + 2 * b + s
def gn (a b s : ℕ) := sp a + 2 * (s * sp b) - sp b
def KS (f : ℕ → ℕ → ℕ → ℕ → ℕ → Poly) := SS nF fun a => SS (a + 1) fun b => SS (min (sp b) 1 + 1) fun s => f a b s (gid a b s) (gn a b s)
def cs (s : ℕ) (p : Poly) := if s = 0 then cj p else p
def KK := KS fun a b s g n => C ((-1) ^ (s * sp b)) * cj (X n) * R g n * Fi a * cs s (sw (Fi b))
def NN := cj (zi 0) * H 3 1 + xi * Hd 3 1 + SS nV fun k => nul (k + 1)
def half := R 1 0 + H 0 0 * Lo + La 0 * xi * om + SS nV (fun k => La (k + 1) * msg (k + 1)) + NN - KK
def fou := KS fun a b s g n => cj (X n) * R g 9 * Y a * cs s (Y b)
def K0 := KS fun a b s g n => if n = 0 then R g 0 * Fi a * cs s (Fi b) + R g 9 * (Fi a * cs s (cc b) + cc a * cs s (Fi b) + cc a * cs s (cc b)) else O
def ob := R 2 0 * (La 0 * zi 0 - U 1 0 * Lo - SS nV (fun k => La (k + 1) * zi (k + 1)) - xi * (SS 4 (fun _ => C 20) * La 0 * cj (La 0) + S 2 + S 3 * SS (nV + 1) fun k => zi k * cj (zi k))) - xi * K0 + R 2 0 * SS (nV + 1) fun k => zj k * cj (zj k)
end Poly
def Mon.ok (P : ℕ) (sp : ℕ → ℕ) (k : ℕ) : Mon → Bool
  | ⟨c, S, R, p, q, i, j, [(u, f), (v, h)]⟩ => c + 80 = fz k ∧ S ++ List.replicate (2 - S.length) 0 = [f1 k, f2 k] ∧ fa k ≠ 9 ∧
    (if fb k = 9 then R = [fa k] else R = [fa k, fb k] ∨ R = [fb k, fa k]) ∧ fn k = p + q ∧ fw k / 3 = i ∧ fw k % 3 = j ∧
    fs k = (if f = h then 1 else 0) ∧ (fu k = u ∧ fv k = v ∨ fu k = v ∧ fv k = u) ∧ (P = 2 ∨ p + cond f 0 (sp u) + cond h 0 (sp v) = q + cond f (sp u) 0 + cond h (sp v) 0)
  | _ => false
lemma Mon.ok_ev {P sp k} {m : Mon} (s0 : sc 0 = 1) (o : m.ok P sp k) {r : ℝ} (r0 : 0 ≤ r) (u v) {e : ℂ} (he : ‖e‖ = 1) (e1 : P = 2 → e = 1) (Z : ℕ → ℂ) :
    (m.ev ⟨P, (r:ℝ) * e, u, v, fun a => e ^ sp a * Z a⟩).re = cval P r u v Z k := by
  unfold Mon.ok at o; split at o; swap; /-> x✝ : ∀ (c : ℤ) (S R : List ℕ) (p q i j u : ℕ) (f : Bool) (v : ℕ) (h : Bool), m = { c := c, S := S, R := R, p := p, q := q, i := i, j := j, Z := [(u, f), (v, h)] } → False;  o : false = true -/ contradiction
  --> c✝ : ℤ;  S✝ R✝ : List ℕ;  f✝ h✝ : Bool
  --> ⊢ (ev … { c := c✝, S := S✝, R := R✝, p := p✝, q := q✝, i := i✝, j := j✝, Z := [(u✝, f✝), (v✝, h✝)] }).re = cval P r u v Z k
  rename_i c S R p q i j a f b h
  --> c : ℤ;  S R : List ℕ;  p q i j a : ℕ;  f : Bool;  b : ℕ;  h : Bool
  --> o : decide (c + 80 = ↑(fz k) ∧ S ++ List.replicate (2 - S.length) 0 = [f1 k, f2 k] ∧ fa k ≠ 9 ∧ (if fb k = 9 then R = [fa k] else R = [fa k, fb k] ∨ R = [fb k, fa k]) ∧ fn k = p + q ∧ fw k / 3 = i ∧ fw k % 3 = j ∧ (fs k = if f = h then 1 else 0) ∧ (fu k = a ∧ fv k = b ∨ fu k = b ∧ fv k = a) ∧ (P = 2 ∨ ((p + bif f then 0 else sp a) + bif h then 0 else sp b) = (q + bif f then sp a else 0) + bif h then sp b else 0)) = true
  --> ⊢ (ev … { c := c, S := S, R := R, p := p, q := q, i := i, j := j, Z := [(a, f), (b, h)] }).re = cval P r u v Z k
  obtain ⟨h1, h2, h3, h4, h5, h6, h7, h8, h9, h0⟩ := of_decide_eq_true o
  --> h1 : c + 80 = ↑(fz k);  h2 : S ++ List.replicate (2 - S.length) 0 = [f1 k, f2 k];  h3 : fa k ≠ 9
  --> h4 : if fb k = 9 then R = [fa k] else R = [fa k, fb k] ∨ R = [fb k, fa k];  h5 : fn k = p + q
  --> h6 : fw k / 3 = i;  h7 : fw k % 3 = j;  h8 : fs k = if f = h then 1 else 0
  --> h9 : fu k = a ∧ fv k = b ∨ fu k = b ∧ fv k = a
  --> h0 : P = 2 ∨ ((p + bif f then 0 else sp a) + bif h then 0 else sp b) = (q + bif f then sp a else 0) + bif h then sp b else 0
  clear o
  have A : wt k = c * (S.map sc).prod * sc 0 ^ (2 - S.length) := by
    have := congrArg (fun l => (l.map sc).prod) h2; simp at this
    --> this : (List.map sc S).prod * sc 0 ^ (2 - S.length) = sc (f1 k) * sc (f2 k)
    rify at h1; /-> h1 : ↑c + 80 = ↑(fz k) -/ simp [wt, mul_assoc, this, ← h1]
  have B : rdl P r k = r ^ (p + q) * (R.map (RR P · r)).prod := by
    split_ifs at h4 with z; /-> z : fb k = 9;  h4 : R = [fa k] -/ simp [rdl, R1, h3, h4, h5, z]
    --> z : ¬fb k = 9;  h4 : R = [fa k, fb k] ∨ R = [fb k, fa k]
    rcases h4 with h4 | h4 <;> simp [rdl, R1, h3, h4, h5, z] <;> ring
  have C : zeta Z k = (zv Z (a, f) * zv Z (b, h)).re := by
    rcases h9 with z | z <;> cases f <;> cases h <;> simp [zeta, zv, z, h8] <;> ring
  have D : e ^ (p + cond f 0 (sp a) + cond h 0 (sp b)) * conj e ^ (q + cond f (sp a) 0 + cond h (sp b) 0) = 1 := by
    rcases h0 with h0 | h0; /-> h0 : P = 2 -/ simp [e1 h0]
    --> h0 : ((p + bif f then 0 else sp a) + bif h then 0 else sp b) = (q + bif f then sp a else 0) + bif h then sp b else 0
    simp [h0, ← mul_pow, Complex.mul_conj', he]
  trans ((wt k * rdl P r k * u ^ i * v ^ j : ℝ) * (1 * (zv Z (a, f) * zv Z (b, h)))).re
  --> ⊢ … = (↑(wt k * rdl P r k * u ^ i * v ^ j) * (1 * (zv Z (a, f) * zv Z (b, h)))).re
  · congr 1; rw [A, B, ← D]; /-> ⊢ ev … … = ↑(↑c * (List.map sc S).prod * sc 0 ^ (2 - S.length) * (r ^ (p + q) * (List.map (fun x => RR P x r) R).prod) * u ^ i * v ^ j) * (e ^ ((p + bif f then 0 else sp a) + bif h then 0 else sp b) * (starRingEnd ℂ) e ^ ((q + bif f then sp a else 0) + bif h then sp b else 0) * (zv Z (a, f) * zv Z (b, h))) -/ cases f <;> cases h <;> simp [Mon.ev, zv, he, abs_of_nonneg r0, s0] <;> ring
  --> ⊢ (↑(wt k * rdl P r k * u ^ i * v ^ j) * (1 * (zv Z (a, f) * zv Z (b, h)))).re = cval P r u v Z k
  rw [Complex.re_ofReal_mul, one_mul, cval, C, h6, h7]; /-> ⊢ wt k * rdl P r k * u ^ i * v ^ j * (zv Z (a, f) * zv Z (b, h)).re = wt k * rdl P r k * (zv Z (a, f) * zv Z (b, h)).re * u ^ i * v ^ j -/ ring
def allOk (P : ℕ) (sp : ℕ → ℕ) (N : ℕ) (l : List Mon) : ℕ → Bool :=
  l.rec (fun n => n == N) fun m _ r n => (n + 1).rec false fun n _ => (code n + 1).rec false fun k _ => m.ok P sp k && r (n + 1)
lemma ev_check (F : FL) {sp} {p : Poly} {E : Env} {o} (k : allOk E.P sp (nM E.P + o) p.l o) (h : ∀ m, cd E.P m = code (m + o))
    (p3 : E.P < 3) (b : E.P = 2 → ‖E.x‖ ≤ 1 ∧ E.x.arg = 0) (hu : Ctl E.P E.u) (hv : Ctl E.P E.v) (hZ : ∀ u < nR E.P, sp u = 0 ∧ (E.Z u).im = 0) : 0 ≤ (ev E p).re := by
  obtain ⟨e, he, e1, x⟩ : ∃ e : ℂ, ‖e‖ = 1 ∧ (E.P = 2 → e = 1) ∧ ‖E.x‖ * e = E.x := ⟨_, by simp, fun h => by simp [b h], Complex.norm_mul_exp_arg_mul_I _⟩
  have e0 : e ≠ 0 := by rintro rfl; /-> he : ‖0‖ = 1;  e1 : E.P = 2 → 0 = 1;  x : ↑‖E.x‖ * 0 = E.x  ⊢ False -/ simp at he
  refine (check F p3 (norm_nonneg _) (b · |>.1) hu hv (Z := fun a => E.Z a / e ^ sp a) fun u h => by simp [hZ u h]).trans_eq ?_
  --> ⊢ ∑ m ∈ range (nM E.P), cval E.P ‖E.x‖ E.u E.v (fun a => E.Z a / e ^ sp a) (cd E.P m) = (ev E p).re
  have q (l N o) (k : allOk E.P sp N l o) : N = l.length + o ∧ ∑ m ∈ range l.length, cval E.P ‖E.x‖ E.u E.v (fun a => E.Z a / e ^ sp a) (code (m + o)) = (l.map (Mon.ev E)).sum.re := by
    induction l generalizing o with
    --> k : allOk E.P sp N [] o = true
    --> ⊢ N = [].length + o ∧ ∑ m ∈ range [].length, … = (List.map (Mon.ev E) []).sum.re
    | nil => simp [beq_iff_eq.1 k]
    | cons m l ih =>
      --> m : Mon
      --> ih : ∀ (o : ℕ), allOk E.P sp N l o = true → N = l.length + o ∧ ∑ m ∈ range l.length, cval E.P ‖E.x‖ E.u E.v (fun a => E.Z a / e ^ sp a) (code (m + o)) = (List.map (Mon.ev E) l).sum.re
      --> k : allOk E.P sp N (m :: l) o = true
      --> ⊢ N = (m :: l).length + o ∧ ∑ m ∈ range (m :: l).length, … = (List.map (Mon.ev E) (m :: l)).sum.re
      obtain ⟨a, b⟩ := Bool.and_eq_true_iff.1 (show (m.ok E.P sp (code o) && allOk E.P sp N l (o + 1)) = true from k)
      --> a : Mon.ok E.P sp (code o) m = true;  b : allOk E.P sp N l (o + 1) = true
      obtain ⟨b, c⟩ := ih _ b
      --> b : N = l.length + (o + 1)
      --> c : ∑ m ∈ range l.length, cval E.P ‖E.x‖ E.u E.v (fun a => E.Z a / e ^ sp a) (code (m + (o + 1))) = (List.map (Mon.ev E) l).sum.re
      simp [sum_range_succ', ← c, ← m.ok_ev F.sc.1 a (norm_nonneg _) _ _ he e1, x, mul_div_cancel₀ _ (pow_ne_zero _ e0), b, add_assoc, add_comm 1]; /-> ⊢ ∑ x ∈ range l.length, cval E.P ‖E.x‖ E.u E.v (fun a => E.Z a / e ^ sp a) (code (x + (o + 1))) + (Mon.ev { P := E.P, x := E.x, u := E.u, v := E.v, Z := fun a => E.Z a } m).re = (Mon.ev E m).re + ∑ m ∈ range l.length, cval E.P ‖E.x‖ E.u E.v (fun a => E.Z a / e ^ sp a) (code (m + (o + 1))) -/ ring
  obtain ⟨a, b⟩ := q _ _ _ k
  --> a : nM E.P + o = p.l.length + o
  --> b : ∑ m ∈ range p.l.length, cval E.P ‖E.x‖ E.u E.v (fun a => E.Z a / e ^ sp a) (code (m + o)) = (List.map (Mon.ev E) p.l).sum.re
  simp only [h, Nat.add_right_cancel a]; /-> ⊢ ∑ x ∈ range p.l.length, cval E.P ‖E.x‖ E.u E.v (fun a => E.Z a / e ^ sp a) (code (x + o)) = (ev E p).re -/ exact b
def sp2 (u : ℕ) := if u = 0 then 0 else Poly.vs ((u - 1) / 2)
end WC
end
end

/-! ## The polynomial agrees with the table in numerics.py -/
section
open MeasureTheory Finset Filter Topology Real ComplexConjugate
noncomputable section
namespace WC
open Numerics Poly
lemma ok0 : allOk 0 sp2 (nM 0 + 0) (pad (half + sw half)).l 0 := by decide +kernel
lemma ok1 : allOk 1 sp (nM 1 + nM 0) fou.l (nM 0) := by decide +kernel
lemma ok2 : allOk 2 sp2 (nM 2 + (nM 0 + nM 1)) (pad (ux ob)).l (nM 0 + nM 1) := by decide +kernel
end WC
end
end

/-! ## Identities from integration by parts -/
section
open MeasureTheory Finset Filter Topology Real ComplexConjugate
noncomputable section
namespace WC
open Numerics Poly
lemma Jet.RR {g} (h : g ≠ 1) : Jet _root_.id (fun x : ℂ => RR 0 (10 * g) ‖x‖) (fun x => conj x * RR 0 (10 * g + 1) ‖x‖) fun x => x * RR 0 (10 * g + 1) ‖x‖ := by
  have a := Jet.sum (range nE) fun e _ => (Jet.const (fc g e)).mul (.ga (ea e))
  --> a : Jet _root_.id (fun x => ∑ i ∈ range nE, ↑(fc g i) * ↑(rexp (-ea i * ‖x‖ ^ 2))) (fun x => ∑ i ∈ range nE, (0 * ↑(rexp (-ea i * ‖x‖ ^ 2)) + ↑(fc g i) * ((starRingEnd ℂ) x * (-2 * ↑(ea i)) * ↑(rexp (-ea i * ‖x‖ ^ 2))))) fun x => ∑ i ∈ range nE, (0 * ↑(rexp (-ea i * ‖x‖ ^ 2)) + ↑(fc g i) * (x * (-2 * ↑(ea i)) * ↑(rexp (-ea i * ‖x‖ ^ 2))))
  have b := ((Jet.const 64).add (Jet.id.mul Jet.id.cj)).inv fun x => by rw [Complex.mul_conj']; norm_cast; /-> x : ℂ  ⊢ ¬64 + ‖x‖ ^ 2 = 0 -/ positivity
  --> b : Jet _root_.id (fun x => (64 + x * (starRingEnd ℂ) x)⁻¹) (fun x => -(64 + x * (starRingEnd ℂ) x)⁻¹ ^ 2 * (0 + (2 * (starRingEnd ℂ) x + x * (starRingEnd ℂ) 0))) fun x => -(64 + x * (starRingEnd ℂ) x)⁻¹ ^ 2 * (0 + (0 * (starRingEnd ℂ) x + x * (starRingEnd ℂ) 2))
  have e (a r) (h : a ≠ 10) : ∑ e ∈ range (nX a), term 0 a r e = ∑ e ∈ range nE, co0 a e * rexp (-ea e * r ^ 2) := by
    rw [nX, if_neg h]; congr! 1 with e m; /-> e : ℕ;  m : e ∈ range nE  ⊢ term 0 a r e = co0 a e * rexp (-ea e * r ^ 2) -/ simp [term, co, ex, mem_range.1 m]
  have c : ct 0 (10 * g + 1) = -4 * ct 0 (10 * g) := by
    by_cases z : g = 0 <;> norm_num [ct, z, h]; /-> z : ¬g = 0  ⊢ ¬10 * g + 1 = 10 -/ omega
  refine (a.add ((Jet.const (ct 0 (10 * g))).mul (b.mul b))).cg fun x => ?_
  --> x : ℂ  ⊢ (long)
  simp only [WC.RR, e (10 * g) _ (by omega), e (10 * g + 1) _ (by omega), c, Complex.mul_conj']
  simp [co0, show (10 * g + 1) / 10 = g by omega, mul_add, mul_sum, -inv_pow, -add_right_inj, map_ofNat, -sum_neg_distrib]
  and_intros <;> congr 1 <;> first | ring1 | exact sum_congr rfl fun _ _ => by ring
def hf (g n : ℕ) (x : ℂ) := ev ⟨0, x, 0, 0, 0⟩ (H g n)
def hd (g n : ℕ) (x : ℂ) := ev ⟨0, x, 0, 0, 0⟩ (Hd g n)
def hb (g n : ℕ) (x : ℂ) := ev ⟨0, x, 0, 0, 0⟩ (Hb g n)
@[simp] lemma ev_H {x u v Z g n} : ev ⟨0, x, u, v, Z⟩ (H g n) = hf g n x := by simp [hf, H]
@[simp] lemma ev_Hd {x u v Z g n} : ev ⟨0, x, u, v, Z⟩ (Hd g n) = hd g n x := by simp [hd, Hd]
@[simp] lemma ev_Hb {x u v Z g n} : ev ⟨0, x, u, v, Z⟩ (Hb g n) = hb g n x := by simp [hb, Hb]
lemma jH (g n) (h : g ≠ 1 := by omega) : Jet id (hf g n) (hd g n) (hb g n) :=
  ((Jet.pow n).mul (.RR h)).cg (by unfold hf hd hb H Hd Hb; cases n <;> jc)
def ZZ (V W : Mk) (u : ℕ) := if u = 0 then 1 else if u % 2 = 1 then V (u / 2) else W (u / 2 - 1)
@[simp] lemma ZZ1 {V W k} : ZZ V W (2 * k + 1) = V k := by simp [ZZ]; congr; /-> ⊢ (2 * k + 1) / 2 = k -/ omega
@[simp] lemma ZZ2 {V W k} : ZZ V W (2 * k + 2) = W k := by simp [ZZ]
@[simp] lemma ZZ3 {V W} : ZZ V W 1 = V 0 := ZZ1 (k := 0)
@[simp] lemma ZZ4 {V W} : ZZ V W 2 = W 0 := ZZ2 (k := 0)
@[simp] lemma ZZ5 {V W u} : ZZ V W (swn u) = ZZ W V u := by
  unfold ZZ swn; /-> ⊢ (if (if u % 2 = 1 then u + 1 else u - 1) = 0 then 1 else if (if u % 2 = 1 then u + 1 else u - 1) % 2 = 1 then V ((if u % 2 = 1 then u + 1 else u - 1) / 2) else W ((if u % 2 = 1 then u + 1 else u - 1) / 2 - 1)) = if u = 0 then 1 else if u % 2 = 1 then W (u / 2) else V (u / 2 - 1) -/ split_ifs <;> first | rfl | omega | contradiction | (congr 1; omega)
def cse (k b : ℕ) : ℂ := if vs b = 2 then sc (sid 2 k b 0) else 0
lemma ev_se {E k f} : ev E (se k f) = ∑ b ∈ range (nV + 1), cse k b * ev E (f b) := by simp [se, cse]
section
variable {ι : Type} [Fintype ι] [DecidableEq ι] {f p q : ℂ → ℂ} {i j : ι} {F d b G : (ι → ℂ) → ℂ}
abbrev JI (i : ι) := Jet (E := ι → ℂ) (fun v => Pi.single i v)
def sm (f : ℂ → ℂ) (i : ι) (z : ι → ℂ) := ∑ j ∈ univ.erase i, f (z i - z j)
lemma jz (k i j : ι) : JI k (fun z => z i - z j) (fun _ => (if i = k then 2 else 0) - if j = k then 2 else 0) fun _ => 0 :=
  Jet.lin (ContinuousLinearMap.proj (R := ℝ) (φ := fun _ : ι => ℂ) i - ContinuousLinearMap.proj (R := ℝ) (φ := fun _ : ι => ℂ) j) _ _ fun v => by
    --> ⊢ (ContinuousLinearMap.proj i - ContinuousLinearMap.proj j) (Pi.single k v) = (((if i = k then 2 else 0) - if j = k then 2 else 0) * v + 0 * (starRingEnd ℂ) v) / 2
    simp [Pi.single_apply]; /-> ⊢ ((if i = k then v else 0) - if j = k then v else 0) = … / 2 -/ split_ifs <;> ring
lemma Jet.own (h : Jet _root_.id f p q) (i : ι) : JI i (sm f i) (sm p i) (sm q i) :=
  Jet.sum _ fun j m => (h.comp (jz i i j)).cg (by simp [ne_of_mem_erase m, map_ofNat])
lemma Jet.oth (h : Jet _root_.id f p q) (n : j ≠ i) : JI j (sm f i) (fun z => -p (z i - z j)) fun z => -q (z i - z j) :=
  (Jet.sum (univ.erase i) fun k _ => h.comp (jz j i k)).cg (by simp [sm, n, n.symm, map_ofNat, ← sum_div, neg_div, apply_ite conj, -sum_erase_eq_sub])
def uu (i : ι) (z : ι → ℂ) : ℝ := 1 - (1 + ∑ j ∈ univ.erase i, RR 0 0 ‖z i - z j‖)⁻¹
def ξ (i : ι) (z : ι → ℂ) : ℂ := 1 - uu i z
lemma ξ_eq (i : ι) (z) : ξ i z = (1 + sm (hf 0 0) i z)⁻¹ := by simp [ξ, uu, sm, hf, H, -sum_erase_eq_sub]
def pa (f : ℂ → ℂ) (i : ι) (z : ι → ℂ) := ξ i z * sm f i z
variable (φ : (ι → ℂ) → ℝ)
def PP (i : ι) (z : ι → ℂ) : ℂ := ⟨fderiv ℝ φ z (Pi.single i 1), fderiv ℝ φ z (Pi.single i .I)⟩
def pp (i : ι) (z : ι → ℂ) := 2 * (PP φ i z / φ z) * ξ i z - ξ i z ^ 2 * sm (hb 0 0) i z
def yc (k : ℕ) (i j : ι) (z : ι → ℂ) := let x := z i - z j
  hf (4 * k) 0 x * pp φ j z + hf (4 * k + 1) 2 x * conj (pp φ j z) + ξ j z * (ξ i z * (hb 0 0 x * hf (4 * k) 0 x + conj (hb 0 0 x) * hf (4 * k + 1) 2 x) - hb (4 * k) 0 x - hd (4 * k + 1) 2 x)
def ys (b : ℕ) (i j : ι) (z : ι → ℂ) := let x := z i - z j
  hf (4 * b) 2 x * conj (pp φ i z) + ξ i z * (hd (4 * b) 2 x - conj (hb 0 0 x) * pa (hf (4 * b) 2) i z)
def VV (i : ι) (z : ι → ℂ) (k : ℕ) := if k = 0 then pp φ i z else if k ≤ nA then
  ξ i z * ∑ j ∈ univ.erase i, (yc φ k i j z + ∑ b ∈ range (nV + 1), cse k b * ys φ b i j z) else pa (hf (4 * k) (vs k)) i z
def EV (z : ι → ℂ) (i j : ι) : Env := ⟨0, z i - z j, uu i z, uu j z, ZZ (VV φ i z) (VV φ j z)⟩
def Nl (F : (ι → ℂ) → ℂ) := HI volume (fun z => φ z ^ 2 * F z) 0
variable {φ}
lemma Nl.cg (h : Nl φ F) (e : ∀ z, F z = G z) : Nl φ G := funext e ▸ h
lemma Nl.add (h : Nl φ F) (k : Nl φ G) : Nl φ fun z => F z + G z := (HI.add h k).cg (fun _ => by ring) (by simp)
lemma Nl.mul (h : Nl φ F) (c) : Nl φ fun z => c * F z := (HI.mul h c).cg (fun _ => by ring) (by simp)
lemma Nl.sum {κ : Type} (s : Finset κ) {F : κ → (ι → ℂ) → ℂ} (h : ∀ i ∈ s, Nl φ (F i)) : Nl φ (∑ i ∈ s, F i ·) := (HI.sum s h).cg (by simp [mul_sum]) (by simp)
@[simp] lemma VV0 {z} : VV φ i z 0 = pp φ i z := rfl
lemma cse_VV (k z) (f : ℕ → ℂ → ℂ) : ∑ b ∈ range (nV + 1), cse k b * f b (VV φ i z b) = ∑ b ∈ range (nV + 1), cse k b * f b (pa (hf (4 * b) 2) i z) := by
  have : ∀ b ∈ range (nV + 1), vs b = 2 → b ≠ 0 ∧ ¬b ≤ nA := by decide
  congr! 1 with b m; by_cases h : vs b = 2; simp [VV, this b m h, h]; /-> b : ℕ;  m : b ∈ range (nV + 1);  h : ¬vs b = 2  ⊢ cse k b * f b (VV φ i z b) = cse k b * f b (pa (hf (4 * b) 2) i z) -/ simp [cse, h]
lemma VV_msg (k z) : VV φ i z (k + 1) = ξ i z * ∑ j ∈ univ.erase i, ev (EV φ z i j) (msg (k + 1)) := by
  rw [VV, if_neg (by simp), msg]; split_ifs; swap; /-> h✝ : ¬k + 1 ≤ nA  ⊢ pa (hf (4 * (k + 1)) (vs (k + 1))) i z = ξ i z * ∑ x ∈ univ.erase i, ev (EV φ z i x) (H (4 * (k + 1)) (vs (k + 1))) -/ simp only [EV, ev_H, pa, sm]
  --> h✝ : k + 1 ≤ nA
  --> ⊢ ξ i z * ∑ j ∈ univ.erase i, (yc φ (k + 1) i j z + ∑ b ∈ range (nV + 1), cse (k + 1) b * ys φ b i j z) = ξ i z * ∑ x ∈ univ.erase i, ev (EV φ z i x) (H (4 * (k + 1)) 0 * zj 0 + H (4 * (k + 1) + 1) 2 * (zj 0).cj + xj * (xi * (om * H (4 * (k + 1)) 0 + om.cj * H (4 * (k + 1) + 1) 2) - Hb (4 * (k + 1)) 0 - Hd (4 * (k + 1) + 1) 2) + se (k + 1) fun b => H (4 * b) 2 * (zi 0).cj + xi * (Hd (4 * b) 2 - om.cj * zi b))
  congr! 2 with j
  --> j : ι;  a✝ : j ∈ univ.erase i  ⊢ yc φ (k + 1) i j z + … = ev (EV φ z i j) …
  simp [EV, ev_se, yc, ys, ← ξ.eq_1]
  --> ⊢ ∑ b ∈ range (nV + 1), cse (k + 1) b * (hf (4 * b) 2 (z i - z j) * (starRingEnd ℂ) (pp φ i z) + ξ i z * (hd (4 * b) 2 (z i - z j) - (starRingEnd ℂ) (hb 0 0 (z i - z j)) * pa (hf (4 * b) 2) i z)) = ∑ x ∈ range (nV + 1), cse (k + 1) x * (hf (4 * x) 2 (z i - z j) * (starRingEnd ℂ) (pp φ i z) + ξ i z * (hd (4 * x) 2 (z i - z j) - (starRingEnd ℂ) (hb 0 0 (z i - z j)) * VV φ i z x))
  exact (cse_VV _ z fun b a => hf (4 * b) 2 (z i - z j) * conj (pp φ i z) + ξ i z * (hd (4 * b) 2 (z i - z j) - conj (hb 0 0 (z i - z j)) * a)).symm
lemma hd0 : hd 0 0 = fun x => conj (hb 0 0 x) := by ext; /-> x✝ : ℂ  ⊢ hd 0 0 x✝ = (starRingEnd ℂ) (hb 0 0 x✝) -/ simp [hd, hb, Hd, Hb]
variable (A : FL)
include A
lemma uu_bd (i : ι) (z) : 0 ≤ uu i z ∧ uu i z < 1 := by
  have : 0 ≤ ∑ j ∈ univ.erase i, RR 0 0 ‖z i - z j‖ := sum_nonneg fun _ _ => w_nn A (norm_nonneg _)
  exact ⟨sub_nonneg.2 (inv_le_one_of_one_le₀ (by linarith)), sub_lt_self _ (by positivity)⟩
lemma ξ_ne (i : ι) (z) : ξ i z ≠ 0 := sub_ne_zero.2 (mod_cast (uu_bd A i z).2.ne')
lemma jξ (h : JI j (sm (hf 0 0) i) d b) : JI j (ξ i) (fun z => -ξ i z ^ 2 * d z) fun z => -ξ i z ^ 2 * b z :=
  (((Jet.const 1).add h).inv fun z => by simpa [ξ_eq] using ξ_ne A i z).cg (by simp [ξ_eq])
variable (s : Sm φ) (c : HasCompactSupport φ)
include s c
lemma N2 (h : JI i F d b) : Nl φ fun z => pp φ i z * F z + ξ i z * b z := by
  have j : JI i (φ ·) (fun z => conj (PP φ i z)) (PP φ i) := ⟨Complex.ofRealCLM.contDiff.comp s, fun z v => by
    --> z : ι → ℂ;  v : ℂ
    --> ⊢ (fderiv ℝ (fun x => ↑(φ x)) z) (Pi.single i v) = ((starRingEnd ℂ) (PP φ i z) * v + PP φ i z * (starRingEnd ℂ) v) / 2
    erw [(Complex.ofRealCLM.hasFDerivAt.comp z (s.differentiable (by simp) z).hasFDerivAt).fderiv]
    --> ⊢ (Complex.ofRealCLM ∘SL fderiv ℝ φ z) (Pi.single i v) = …
    rw [show (Pi.single i v : ι → ℂ) = v.re • (Pi.single i 1 : ι → ℂ) + v.im • (Pi.single i Complex.I : ι → ℂ) by simp [← Pi.single_smul, ← Pi.single_add]]
    --> ⊢ … (v.re • Pi.single i 1 + v.im • Pi.single i Complex.I) = …
    apply Complex.ext <;> simp [PP] <;> ring⟩
  have J := j.mul (j.mul ((jξ A ((jH 0 0).own i)).mul h))
  --> J : Jet (fun v => Pi.single i v) (fun x => ↑(φ x) * (↑(φ x) * (ξ i x * F x))) (fun x => (starRingEnd ℂ) (PP φ i x) * (↑(φ x) * (ξ i x * F x)) + ↑(φ x) * ((starRingEnd ℂ) (PP φ i x) * (ξ i x * F x) + ↑(φ x) * (-ξ i x ^ 2 * sm (hd 0 0) i x * F x + ξ i x * d x))) fun x => PP φ i x * (↑(φ x) * (ξ i x * F x)) + ↑(φ x) * (PP φ i x * (ξ i x * F x) + ↑(φ x) * (-ξ i x ^ 2 * sm (hb 0 0) i x * F x + ξ i x * b x))
  have k : HasCompactSupport fun z => φ z * (φ z * (ξ i z * F z)) := (c.comp_left Complex.ofReal_zero).mul_right
  refine (J.ibp (J.1.continuous.integrable_of_hasCompactSupport k) fun v => ((J.1.continuous_fderiv (by simp)).clm_apply continuous_const).integrable_of_hasCompactSupport (k.fderiv_apply ℝ _)).cg (fun z => ?_) rfl
  --> z : ι → ℂ
  --> ⊢ PP φ i z * (↑(φ z) * (ξ i z * F z)) + ↑(φ z) * (PP φ i z * (ξ i z * F z) + ↑(φ z) * (-ξ i z ^ 2 * sm (hb 0 0) i z * F z + ξ i z * b z)) = ↑(φ z) ^ 2 * (fun z => pp φ i z * F z + ξ i z * b z) z
  by_cases h : (φ z : ℂ) = 0; /-> h : ↑(φ z) = 0 -/ simp [h]
  --> h : ¬↑(φ z) = 0
  simp only [pp]; field_simp; /-> ⊢ ξ i z * (PP φ i z * F z + (PP φ i z * F z + ↑(φ z) * (-(ξ i z * F z * sm (hb 0 0) i z) + b z))) = ξ i z * (F z * (PP φ i z * 2 - ↑(φ z) * ξ i z * sm (hb 0 0) i z) + ↑(φ z) * b z) -/ ring
lemma N1 (h : JI i F d b) : Nl φ fun z => conj (pp φ i z) * F z + ξ i z * d z := (HI.cj (N2 A s c h.cj)).cg (by simp [ξ]) (by simp)
lemma NP {w u v} (h : Jet id f p q) (k : Jet id w u v) (n : j ≠ i) : Nl φ fun z => conj (pp φ i z) * f (z i - z j) * pa w j z +
    ξ i z * (p (z i - z j) * pa w j z + f (z i - z j) * ξ j z * (conj (hb 0 0 (z j - z i)) * pa w j z - u (z j - z i))) :=
  (N1 A s c ((h.comp (jz i i j)).mul ((jξ A ((jH 0 0).oth n.symm)).mul (k.oth n.symm)))).cg fun z => by simp [n, pa, hd0]; ring
lemma Nl_nul (k) (h : k ≠ 0) (i : ι) : Nl φ fun z => ∑ j ∈ univ.erase i, ev (EV φ z i j) (nul k) := by
  unfold nul; split_ifs with l; swap
  --> l : ¬k ≤ nA
  --> ⊢ Nl φ fun z => ∑ x ∈ univ.erase i, ev (EV φ z i x) ((H (4 * k + 1) (vs k - 1)).cj.nP (Hb (4 * k + 1) (vs k - 1)).cj (zj k) (Hd (4 * k) (vs k)) + (H (4 * k + 2) (vs k + 1)).nP (Hd (4 * k + 2) (vs k + 1)) (zj k).cj (Hb (4 * k) (vs k)).cj)
  · refine .sum _ fun j m => ((NP A s c (jH (4 * k + 1) (vs k - 1)).cj (jH (4 * k) (vs k)) (ne_of_mem_erase m)).add (NP A s c (jH (4 * k + 2) (vs k + 1)) (jH (4 * k) (vs k)).cj (ne_of_mem_erase m))).cg fun z => ?_
    --> j : ι;  m : j ∈ univ.erase i;  z : ι → ℂ  ⊢ (long)
    simp [EV, VV, h, l, pa, sm, ξ]
  --> l : k ≤ nA
  --> ⊢ Nl φ fun z => ∑ x ∈ univ.erase i, ev (EV φ z i x) (zi k * (H (4 * k + 2) 1).cj - xi * xj * (H (4 * k) 0 * (Hd (4 * k + 2) 1).cj + H (4 * k + 1) 2 * (Hb (4 * k + 2) 1).cj) + se k fun b => xi * zi b * (Hb (4 * k + 2) 1).cj)
  have G := jH (4 * k + 2) 1
  --> G : Jet id (hf (4 * k + 2) 1) (hd (4 * k + 2) 1) (hb (4 * k + 2) 1)
  have t (j) (m : j ∈ univ.erase i) {f p q} (h : Jet id f p q) := ((jξ A ((jH 0 0).oth (ne_of_mem_erase m))).mul (G.oth (ne_of_mem_erase m)).cj).mul (h.comp (jz j i j))
  have a (j) (m : j ∈ univ.erase i) : Nl φ fun z => ξ i z * conj (sm (hf (4 * k + 2) 1) i z) * yc φ k i j z -
      ξ i z * ξ j z * (hf (4 * k) 0 (z i - z j) * conj (hd (4 * k + 2) 1 (z i - z j)) + hf (4 * k + 1) 2 (z i - z j) * conj (hb (4 * k + 2) 1 (z i - z j))) :=
    ((N2 A s c (t j m (jH (4 * k) 0))).add (N1 A s c (t j m (jH (4 * k + 1) 2)))).cg fun z => by simp [(ne_of_mem_erase m).symm, yc, hd0, map_ofNat]; /-> j : ι;  m : j ∈ univ.erase i;  z : ι → ℂ  ⊢ (long) -/ ring
  have b (b) : Nl φ fun z => ∑ j ∈ univ.erase i, (ξ i z * conj (sm (hf (4 * k + 2) 1) i z) * (cse k b * ys φ b i j z) + cse k b * (ξ i z * pa (hf (4 * b) 2) i z * conj (hb (4 * k + 2) 1 (z i - z j)))) :=
    ((N1 A s c (((jξ A ((jH 0 0).own i)).mul ((jH (4 * b) 2).own i)).mul (G.own i).cj)).mul (cse k b)).cg fun z => by
      --> b : ℕ;  z : ι → ℂ  ⊢ (long)
      simp only [ys, sum_add_distrib, sum_sub_distrib, ← mul_sum, ← sum_mul, pa, sm, hd0, map_sum]; ring
  refine ((Nl.sum _ a).add (.sum (range (nV + 1)) fun i _ => b i)).cg fun z => ?_
  --> z : ι → ℂ  ⊢ (long)
  rw [sum_comm]
  have e (j) := cse_VV (φ := φ) (i := i) k z fun b a => ξ i z * a * conj (hb (4 * k + 2) 1 (z i - z j))
  --> e : ∀ (j : ι), ∑ b ∈ range (nV + 1), cse k b * (ξ i z * VV φ i z b * (starRingEnd ℂ) (hb (4 * k + 2) 1 (z i - z j))) = ∑ b ∈ range (nV + 1), cse k b * (ξ i z * pa (hf (4 * b) 2) i z * (starRingEnd ℂ) (hb (4 * k + 2) 1 (z i - z j)))
  --> ⊢ (long)
  simp [EV, ev_se, ← ξ.eq_1, e, -sum_erase_eq_sub]
  simp only [sum_add_distrib, sum_sub_distrib, ← mul_sum, VV, h, l, if_true, if_false, sm, map_sum]; ring
lemma Nl_NN : Nl φ fun z => ∑ i, ∑ j ∈ univ.erase i, ev (EV φ z i j) NN := by
  refine .sum _ fun i _ => ((N1 A s c ((jH 3 1).own i)).add (.sum (range nV) fun k _ => Nl_nul A s c (k + 1) (by simp) i)).cg fun z => ?_
  --> i : ι;  x✝ : i ∈ univ;  z : ι → ℂ
  --> ⊢ (starRingEnd ℂ) (pp φ i z) * sm (hf 3 1) i z + ξ i z * sm (hd 3 1) i z + ∑ i_1 ∈ range nV, ∑ j ∈ univ.erase i, ev (EV φ z i j) (nul (i_1 + 1)) = …
  rw [sum_comm]; /-> ⊢ … + ∑ y ∈ univ.erase i, ∑ x ∈ range nV, ev (EV φ z i y) (nul (x + 1)) = … -/ simp [NN, EV, sm, sum_add_distrib, mul_sum, ξ, -sum_erase_eq_sub]
end
end WC
end
end

/-! ## The lower bound -/
section
open MeasureTheory Finset Filter Topology Real ComplexConjugate
noncomputable section
namespace WC
open Numerics Poly
def TT (s : ℕ) : ℂ ≃ₗᵢ[ℝ] ℂ := if s = 0 then Complex.conjLIE else .refl ℝ ℂ
@[simp] lemma ev_cs {E s p} : ev E (cs s p) = TT s (ev E p) := by unfold cs TT; /-> ⊢ ev E (if s = 0 then p.cj else p) = (if s = 0 then Complex.conjLIE else LinearIsometryEquiv.refl ℝ ℂ) (ev E p) -/ split_ifs <;> simp
def FF (u : ℝ) (V : Mk) (a : ℕ) : ℂ := u ^ (fe a).2 * if (fe a).1 = 0 then 1 else V ((fe a).1 - 1)
def cB (a : ℕ) : ℂ := if sp a = 0 then sc (4 + min a 2) else 0
def lo (u : ℝ) (V : Mk) := ev ⟨0, 0, u, 0, ZZ V 0⟩ Lo
def la (u : ℝ) (V : Mk) (k : ℕ) := ev ⟨0, 0, u, 0, ZZ V 0⟩ (La k)
@[simp] lemma ev_Fi {P x u v V W a} : ev ⟨P, x, u, v, ZZ V W⟩ (Fi a) = FF u V a := by simp [Fi, FF]
@[simp] lemma ev_Lo {P x u v V W} : ev ⟨P, x, u, v, ZZ V W⟩ Lo = lo u V := by simp [Lo, lo]
@[simp] lemma ev_La {P x u v V W a} : ev ⟨P, x, u, v, ZZ V W⟩ (La a) = la u V a := by simp [La, la]
@[simp] lemma ev_cc {E a} : ev E (cc a) = cB a := by simp [cc, cB]
def ks (f : ℕ → ℕ → ℕ → ℂ) := ∑ a ∈ range nF, ∑ b ∈ range (a + 1), ∑ s ∈ range (min (sp b) 1 + 1), f a b s
def kK (x : ℂ) (Z W : Mk) := ks fun a b s => (-1) ^ (s * sp b) * conj x ^ gn a b s * RR 0 (10 * gid a b s + gn a b s) ‖x‖ * Z a * TT s (W b)
def kF (x : ℂ) (Z : Mk) := ks fun a b s => conj x ^ gn a b s * RR 1 (10 * gid a b s + 9) ‖x‖ * Z a * TT s (Z b)
def kH (Z W : Mk) := ks fun a b s => (-1) ^ (s * sp b) * 0 ^ gn a b s * RR 2 (10 * gid a b s + 9) 0 * Z a * TT s (W b)
lemma RR_K {k} (h : k < 10) (P a b s r) : RR P (10 * gid a b s + k) r = ∑ e ∈ range nE,
    fc (gid a b s) e * (if k = 9 then dens * π / ea e else (-2 * ea e) ^ k) * exp (-(if P = 0 then ea e else if P = 1 then 1 / (4 * ea e) else 0) * r ^ 2) := by
  have : 64 ≤ gid a b s := by unfold gid; /-> ⊢ 64 ≤ 64 + a * a + a + 2 * b + s -/ omega
  obtain ⟨x, e, h⟩ : ∃ x, 10 * gid a b s + k = x ∧ x ≠ 0 ∧ x ≠ 1 ∧ x ≠ 10 ∧ x / 10 = gid a b s ∧ x % 10 = k := ⟨_, rfl, by omega⟩
  simp only [e, RR, ct, nX, h, or_self, if_false, ite_self, zero_mul, add_zero]
  --> ⊢ ∑ x_1 ∈ range nE, term P x r x_1 = …
  congr! 1 with e m; /-> e : ℕ;  m : e ∈ range nE  ⊢ term P x r e = … -/ simp only [term, co, ex, mem_range.1 m, if_true, co0, h, dens, hh]
lemma repK (A : FL) : Rep kK kF kH sp := by
  unfold kK kF kH ks
  refine Rep.sum nF fun a ha => ?_
  --> a : ℕ;  ha : a < nF  ⊢ (long)
  refine Rep.sum (a + 1) fun b hb => ?_
  --> b : ℕ;  hb : b < a + 1  ⊢ (long)
  refine Rep.sum (min (sp b) 1 + 1) fun s hs => ?_
  --> s : ℕ;  hs : s < min (sp b) 1 + 1
  --> ⊢ Rep (fun x Z W => (fun a b s => (-1) ^ (s * sp b) * (starRingEnd ℂ) x ^ gn a b s * ↑(RR 0 (10 * gid a b s + gn a b s) ‖x‖) * Z a * (TT s) (W b)) a b s) (fun x Z => (fun a b s => (starRingEnd ℂ) x ^ gn a b s * ↑(RR 1 (10 * gid a b s + 9) ‖x‖) * Z a * (TT s) (Z b)) a b s) (fun Z W => (fun a b s => (-1) ^ (s * sp b) * 0 ^ gn a b s * ↑(RR 2 (10 * gid a b s + 9) 0) * Z a * (TT s) (W b)) a b s) sp
  obtain ⟨p, q, r⟩ : gn a b s < 10 ∧ gn a b s ≠ 9 ∧ gn a b s + sp b = sp a + 2 * (s * sp b) := by revert s; revert b; revert a; /-> ⊢ ∀ a < nF, ∀ b < a + 1, ∀ s < min (sp b) 1 + 1, … -/ decide +kernel
  convert Rep.sum nE fun e h => Rep.base (A.ea.1 e h).1 (fc (gid a b s) e) a b _ _ r (TT s) using 1 <;>
    simp [RR_K p, RR_K (k := 9), q, mul_sum, sum_mul]
lemma ev_K0 {x u v V W} : ev ⟨2, x, u, v, ZZ V W⟩ K0 = kK 0 (FF u V) (FF u V) + (kH (FF u V) cB + kH cB (FF u V) + kH cB cB) := by
  simp only [K0, KS, ev_SS, kK, kH, ks, ← sum_add_distrib]
  congr! 3 with a ha b hb s hs
  --> a : ℕ;  ha : a ∈ range nF;  b : ℕ;  hb : b ∈ range (a + 1);  s : ℕ;  hs : s ∈ range (min (sp b) 1 + 1)
  --> ⊢ (long)
  by_cases h : gn a b s = 0; swap; /-> h : ¬gn a b s = 0  ⊢ (long) -/ simp [h]
  --> h : gn a b s = 0  ⊢ (long)
  have : ∀ a ∈ range nF, ∀ b ∈ range (a + 1), ∀ s ∈ range (min (sp b) 1 + 1), gn a b s = 0 → s * sp b = 0 := by decide +kernel
  have e := RR_K (k := 0) (by simp); simp only [add_zero] at e
  --> e : ∀ (P a b s : ℕ) (r : ℝ), RR P (10 * gid a b s) r = ∑ e ∈ range nE, (fc (gid a b s) e * if 0 = 9 then dens * π / ea e else (-2 * ea e) ^ 0) * rexp ((-if P = 0 then ea e else if P = 1 then 1 / (4 * ea e) else 0) * r ^ 2)
  --> ⊢ (long)
  simp [h, this a ha b hb s hs h, RR_K (k := 9), e]; /-> ⊢ (∑ x ∈ range nE, ↑(fc (gid a b s) x) * (↑dens * ↑π / ↑(ea x))) * (FF u V a * (TT s) (cB b) + cB a * (TT s) (FF u V b) + cB a * (TT s) (cB b)) = (∑ x ∈ range nE, ↑(fc (gid a b s) x) * (↑dens * ↑π / ↑(ea x))) * FF u V a * (TT s) (cB b) + (∑ x ∈ range nE, ↑(fc (gid a b s) x) * (↑dens * ↑π / ↑(ea x))) * cB a * (TT s) (FF u V b) + (∑ x ∈ range nE, ↑(fc (gid a b s) x) * (↑dens * ↑π / ↑(ea x))) * cB a * (TT s) (cB b) -/ ring
lemma vs_ne (k) : vs k ≠ 0 := by
  by_cases h : k < vsL.length; revert k; /-> ⊢ ∀ k < vsL.length, vs k ≠ 0 -/ decide
  --> h : ¬k < vsL.length
  simp [vs, h]
lemma one_body (A : FL) {u : ℝ} (h : 0 ≤ u ∧ u < 1) (V m : Mk) (s t P : ℂ) (e0 : V 0 = 2 * P * (1 - u) - (1 - u) ^ 2 * t)
    (e1 : ∀ k, V (k + 1) = (1 - u) * m k) (e2 : 1 - u = (1 + s)⁻¹) :
    (s * lo u V + la u V 0 * (1 - u) * t + ∑ k ∈ range nV, la u V (k + 1) * m k + (kK 0 (FF u V) (FF u V) + (kH (FF u V) cB + kH cB (FF u V) + kH cB cB))).re +
    sc 2 + sc 3 * ∑ k ∈ range (nV + 1), ‖V k‖ ^ 2 ≤ P.normSq / 80 := by
  have := ev_check A (E := ⟨2, u, u, 0, ZZ V 0⟩ |> fun E : Env => {E with u := 0}) ok2 (fun _ => rfl) (by simp) (by simp [Complex.arg_ofReal_of_nonneg h.1]; grind) (.inl rfl) (.inl rfl) (by simp [nR, sp2, ZZ])
  --> this : 0 ≤ (ev ((fun E => { P := E.P, x := E.x, u := 0, v := E.v, Z := E.Z }) { P := 2, x := ↑u, u := u, v := 0, Z := ZZ V 0 }) ob.ux.pad).re
  have r (r) : RR 2 20 r = 1 := by
    rw [← A.ea.2.2]; simp [RR, ct, nX]; congr! 1 with e m; /-> e1 : ∀ (k : ℕ), V (k + 1) = (1 - ↑u) * m✝ k;  e : ℕ;  m : e ∈ range nE  ⊢ term 2 20 r e = fc 2 e -/ simp [term, co, co0, ex, mem_range.1 m]
  have e : ev ⟨2, u, 0, 0, ZZ V 0⟩ (ux ob) = ev ⟨2, u, u, 0, ZZ V 0⟩ (ux ob) := by simp [ev, ux, Function.comp_def, Mon.ev]
  have u0 : (1 - u : ℂ) ≠ 0 := sub_ne_zero.2 (mod_cast h.2.ne')
  have e3 : (1 - u) * (1 + s) = 1 := by rw [e2] at u0 ⊢; /-> u0 : (1 + s)⁻¹ ≠ 0  ⊢ (1 + s)⁻¹ * (1 + s) = 1 -/ exact inv_mul_cancel₀ (by simpa using u0)
  generalize hX : s * lo u V + _ + _ + _ = X
  --> X : ℂ
  --> hX : s * lo u V + la u V 0 * (1 - ↑u) * t + ∑ k ∈ range nV, la u V (k + 1) * m k + (kK 0 (FF u V) (FF u V) + (kH (FF u V) cB + kH cB (FF u V) + kH cB cB)) = X
  --> ⊢ X.re + sc 2 + sc 3 * ∑ k ∈ range (nV + 1), ‖V k‖ ^ 2 ≤ Complex.normSq P / 80
  have e4 : ev ⟨2, u, u, 0, ZZ V 0⟩ ob = (1 - u : ℝ) * (2 * la u V 0 * P - 80 * la u V 0 * conj (la u V 0) - X - (sc 2 + sc 3 * ∑ k ∈ range (nV + 1), ‖V k‖ ^ 2 : ℝ)) := by
    simp [ob, r, ev_K0, ← hX, e0, e1, Complex.mul_conj', mul_left_comm _ (1 - u : ℂ), ← mul_sum]
    linear_combination lo u V * e3
  rw [ev_pad rfl, e, ev_ux rfl, e4, Complex.re_ofReal_mul, mul_nonneg_iff_of_pos_left (by linarith)] at this
  --> this : 0 ≤ (2 * la u V 0 * P - 80 * la u V 0 * (starRingEnd ℂ) (la u V 0) - X - ↑(sc 2 + sc 3 * ∑ k ∈ range (nV + 1), ‖V k‖ ^ 2)).re
  generalize la u V 0 = Y at this; generalize ∑ k ∈ range (nV + 1), ‖V k‖ ^ 2 = S at *
  --> Y : ℂ;  S : ℝ;  e4 : … = ↑(1 - u) * (… - ↑(sc 2 + sc 3 * S))
  --> this : 0 ≤ (2 * Y * P - 80 * Y * (starRingEnd ℂ) Y - X - ↑(sc 2 + sc 3 * S)).re
  --> ⊢ X.re + sc 2 + sc 3 * S ≤ Complex.normSq P / 80
  simp [Complex.normSq_apply] at this ⊢
  --> this : sc 2 + sc 3 * S ≤ 2 * Y.re * P.re - 2 * Y.im * P.im - (80 * Y.re * Y.re + 80 * Y.im * Y.im) - X.re
  --> ⊢ X.re + sc 2 + sc 3 * S ≤ (P.re * P.re + P.im * P.im) / 80
  linarith only [this, sq_nonneg (P.re - 80 * Y.re), sq_nonneg (P.im + 80 * Y.im)]
lemma pointwise (A : FL) : ∃ M > 0, ∃ L, ∀ᶠ n : ℕ in atTop, ∀ (φ z) (t : Fin (n ^ 2) → T2), Lm ∘ t = z →
    n ^ 2 * (sc 2 - 5 * sc 3) ≤ (∑ i, (PP φ i z / φ z).normSq) / 80 + PS (RR 0 10 ‖·‖) z + (∑ i, ∑ j ∈ univ.erase i, ev (EV φ z i j) NN).re + M * ∑ i, nd L n (t i) := by
  obtain ⟨M, m, L, h⟩ := (repK A).main (fun k U r => by
    --> k : ℂ;  U : Mk;  r : ∀ (a : ℕ), sp a = 0 → (U a).im = 0  ⊢ 0 ≤ (kF k U).re
    have o : ∀ u < nR 1, sp u = 0 := by decide +kernel
    have := ev_check A (E := ⟨1, k, 0, 0, U⟩) ok1 (fun _ => rfl) (by simp) (by simp) (.inl rfl) (.inl rfl) fun u h => ⟨o u h, r u (o u h)⟩
    --> this : 0 ≤ (ev { P := 1, x := k, u := 0, v := 0, Z := U } fou).re
    refine this.trans_eq (congrArg _ ?_); simp [fou, KS, kF, ks]) cB (by simp +contextual [cB]) (B := 1 + ∑ a ∈ range 3, |sc (4 + a)|) (fun a => by
    --> a : ℕ  ⊢ ‖cB a‖ ≤ 1 + ∑ a ∈ range 3, |sc (4 + a)|
    unfold cB; split_ifs; swap; simp; /-> h✝ : ¬sp a = 0  ⊢ 0 ≤ 1 + ∑ a ∈ range 3, |sc (4 + a)| -/ positivity
    --> h✝ : sp a = 0  ⊢ ‖↑(sc (4 + min a 2))‖ ≤ 1 + ∑ a ∈ range 3, |sc (4 + a)|
    grw [← single_le_sum (f := fun a => |sc (4 + a)|) (a := min a 2) (by simp) (by simp)]; simp) (by positivity) A.sc.2.2
  --> M : ℝ;  m : M > 0;  L : ℕ
  --> h : ∀ᶠ (n : ℕ) in atTop, ∀ (t : Fin (n ^ 2) → T2) (Z : Fin (n ^ 2) → Mk) (A : Fin (n ^ 2) → ℝ), (∀ (i : Fin (n ^ 2)) (a : ℕ), sp a = 0 → (Z i a).im = 0) → (∀ (i : Fin (n ^ 2)) (a : ℕ), ‖Z i a‖ ≤ A i) → 0 ≤ ∑ i, ((∑ j, kK (Lm (t i) - Lm (t j)) (Z i) (Z j) + (kH (Z i) cB + kH cB (Z i) + kH cB cB)).re + sc 3 * (4 + A i ^ 2) + M * nd L n (t i))
  refine ⟨M, m, L, h.mono fun n h φ z t e => ?_⟩
  --> n : ℕ
  --> h : ∀ (t : Fin (n ^ 2) → T2) (Z : Fin (n ^ 2) → Mk) (A : Fin (n ^ 2) → ℝ), (∀ (i : Fin (n ^ 2)) (a : ℕ), sp a = 0 → (Z i a).im = 0) → (∀ (i : Fin (n ^ 2)) (a : ℕ), ‖Z i a‖ ≤ A i) → 0 ≤ ∑ i, ((∑ j, kK (Lm (t i) - Lm (t j)) (Z i) (Z j) + (kH (Z i) cB + kH cB (Z i) + kH cB cB)).re + sc 3 * (4 + A i ^ 2) + M * nd L n (t i))
  --> φ : (Fin (n ^ 2) → ℂ) → ℝ;  z : Fin (n ^ 2) → ℂ;  t : Fin (n ^ 2) → T2;  e : Lm ∘ t = z
  replace e (i) : Lm (t i) = z i := congrFun e i
  have u := fun i => uu_bd A i z
  --> u : ∀ (i : Fin (n ^ 2)), 0 ≤ uu i z ∧ uu i z < 1
  have a := h t (fun i => FF (uu i z) (VV φ i z)) (fun i => √(1 + ∑ k ∈ range (nV + 1), ‖VV φ i z k‖ ^ 2))
    (fun i a h => by simp [sp, vs_ne] at h; simp [FF, h, ← Complex.ofReal_pow]) fun i a => by
      --> i : Fin (n ^ 2);  a : ℕ  ⊢ ‖FF (uu i z) (VV φ i z) a‖ ≤ √(1 + ∑ k ∈ range (nV + 1), ‖VV φ i z k‖ ^ 2)
      have o : |uu i z| ≤ 1 := by rw [abs_of_nonneg (u i).1]; /-> ⊢ uu i z ≤ 1 -/ exact (u i).2.le
      grw [FF, norm_mul, norm_pow, Complex.norm_real, norm_eq_abs, o]; apply le_sqrt_of_sq_le
      --> ⊢ (1 ^ (fe a).2 * ‖if (fe a).1 = 0 then 1 else VV φ i z ((fe a).1 - 1)‖) ^ 2 ≤ 1 + …
      split_ifs; simp; /-> h✝ : (fe a).1 = 0  ⊢ 0 ≤ ∑ k ∈ range (nV + 1), ‖VV φ i z k‖ ^ 2 -/ positivity
      --> h✝ : ¬(fe a).1 = 0
      --> ⊢ (1 ^ (fe a).2 * ‖VV φ i z ((fe a).1 - 1)‖) ^ 2 ≤ 1 + ∑ k ∈ range (nV + 1), ‖VV φ i z k‖ ^ 2
      have : (fe a).1 - 1 ∈ range (nV + 1) := by
        clear * -; by_cases h : a < feL.length; revert a; /-> ⊢ ∀ a < feL.length, (fe a).1 - 1 ∈ range (nV + 1) -/ decide
        --> h : ¬a < feL.length
        simp [fe, h]
      grw [← single_le_sum (f := fun k => ‖VV φ i z k‖ ^ 2) (by simp) this]; /-> ⊢ (1 ^ (fe a).2 * ‖VV φ i z ((fe a).1 - 1)‖) ^ 2 ≤ 1 + ‖VV φ i z ((fe a).1 - 1)‖ ^ 2 -/ simp
  --> a : 0 ≤ ∑ i, ((∑ j, kK (Lm (t i) - Lm (t j)) (FF (uu i z) (VV φ i z)) (FF (uu j z) (VV φ j z)) + (kH (FF (uu i z) (VV φ i z)) cB + kH cB (FF (uu i z) (VV φ i z)) + kH cB cB)).re + sc 3 * (4 + √(1 + ∑ k ∈ range (nV + 1), ‖VV φ i z k‖ ^ 2) ^ 2) + M * nd L n (t i))
  have b (i j) : 0 ≤ (ev (EV φ z i j) half).re + (ev (EV φ z j i) half).re := by
    have := ev_check A (E := EV φ z i j) ok0 (fun _ => rfl) (by simp [EV]) (by simp [EV]) (.inr ⟨rfl, (u i).1, (u i).2.le⟩) (.inr ⟨rfl, (u j).1, (u j).2.le⟩) (by simp [EV, nR, sp2, ZZ])
    --> this : 0 ≤ (ev (EV φ z i j) (half + half.sw).pad).re
    rw [ev_pad rfl] at this; /-> this : 0 ≤ (ev (EV φ z i j) (half + half.sw)).re -/ simpa [EV] using this
  replace b := sum_nonneg (s := univ) fun i _ => sum_nonneg (s := univ.erase i) fun j _ => b i j
  --> b : 0 ≤ ∑ i, ∑ i_1 ∈ univ.erase i, ((ev (EV φ z i i_1) half).re + (ev (EV φ z i_1 i) half).re)
  simp only [sum_add_distrib] at b; rw [sum_swap fun i j => (ev (EV φ z j i) half).re, nonneg_add_self_iff] at b
  --> b : 0 ≤ ∑ x, ∑ x_1 ∈ univ.erase x, (ev (EV φ z x x_1) half).re
  have c := add_nonneg a b; rw [← sum_add_distrib] at c
  --> c : 0 ≤ ∑ x, ((∑ j, kK (Lm (t x) - Lm (t j)) (FF (uu x z) (VV φ x z)) (FF (uu j z) (VV φ j z)) + (kH (FF (uu x z) (VV φ x z)) cB + kH cB (FF (uu x z) (VV φ x z)) + kH cB cB)).re + sc 3 * (4 + √(1 + ∑ k ∈ range (nV + 1), ‖VV φ x z k‖ ^ 2) ^ 2) + M * nd L n (t x) + ∑ x_1 ∈ univ.erase x, (ev (EV φ z x x_1) half).re)
  replace c := c.trans (sum_le_sum (g := fun i => (PP φ i z / φ z).normSq / 80 + ∑ j ∈ univ.erase i, RR 0 10 ‖z i - z j‖ + (∑ j ∈ univ.erase i, ev (EV φ z i j) NN).re + M * nd L n (t i) - (sc 2 - 5 * sc 3)) fun i _ => by
    --> i : Fin (n ^ 2);  x✝ : i ∈ univ  ⊢ (long)
    have o := one_body A (u i) (VV φ i z) _ _ _ (PP φ i z / φ z) rfl (VV_msg · z) (ξ_eq i z)
    have k (x u v V W) : ev ⟨0, x, u, v, ZZ V W⟩ KK = kK x (FF u V) (FF v W) := by simp [KK, KS, kK, ks]
    rw [sq_sqrt (by positivity), ← add_sum_erase _ _ (mem_univ i)]
    simp only [e, sub_self, half, EV, ev_add, ev_sub, ev_mul, ev_SS, ev_La, ev_Lo, ev_R, ev_H, om, ev_Hb, xi, ev_C, ev_U, k, sum_add_distrib, sum_sub_distrib, sum_comm (t := range nV) (s := univ.erase i), ← mul_sum, ← sum_mul, sm, Complex.add_re, Complex.sub_re,
      pow_one, pow_zero, mul_one, Int.cast_one, add_zero, ← Complex.ofReal_sum, ← Complex.re_sum, Complex.ofReal_re] at o ⊢
    linarith only [o])
  --> c : 0 ≤ ∑ i, (Complex.normSq (PP φ i z / ↑(φ z)) / 80 + ∑ j ∈ univ.erase i, RR 0 10 ‖z i - z j‖ + (∑ j ∈ univ.erase i, ev (EV φ z i j) NN).re + M * nd L n (t i) - (sc 2 - 5 * sc 3))
  rw [sum_sub_distrib, sub_nonneg] at c
  --> c : ∑ x, (sc 2 - 5 * sc 3) ≤ ∑ x, (Complex.normSq (PP φ x z / ↑(φ z)) / 80 + ∑ j ∈ univ.erase x, RR 0 10 ‖z x - z j‖ + (∑ j ∈ univ.erase x, ev (EV φ z x j) NN).re + M * nd L n (t x))
  simpa only [sum_add_distrib, sum_div, PS, Complex.re_sum, mul_sum, sum_const, card_univ, Fintype.card_fin, nsmul_eq_mul, Nat.cast_pow] using c
theorem lower (A : FL) : Claim lowB := by
  obtain ⟨M, m, L, h⟩ := pointwise A
  --> M : ℝ;  m : M > 0;  L : ℕ
  --> h : ∀ᶠ (n : ℕ) in atTop, ∀ (φ : (Fin (n ^ 2) → ℂ) → ℝ) (z : Fin (n ^ 2) → ℂ) (t : Fin (n ^ 2) → T2), Lm ∘ t = z → ↑n ^ 2 * (sc 2 - 5 * sc 3) ≤ (∑ i, Complex.normSq (PP φ i z / ↑(φ z))) / 80 + PS (fun x => RR 0 10 ‖x‖) z + (∑ i, ∑ j ∈ univ.erase i, ev (EV φ z i j) NN).re + M * ∑ i, nd L n (t i)
  apply to_claim
  --> ⊢ ∀ᶠ (n : ℕ) in atTop, ∀ (φ : (Fin (n ^ 2) → ℂ) → ℝ), ContDiff ℝ (↑⊤) φ → HasCompactSupport φ → 0 ≤ ∫ (z : Fin (n ^ 2) → ℂ), Dens n (40 * lowB) φ z
  filter_upwards [h, coul1 A.jt.1, coul3 (M := 2e9 * M) (by positivity) L] with n h c1 c3 φ s c
  --> n : ℕ
  --> h : ∀ (φ : (Fin (n ^ 2) → ℂ) → ℝ) (z : Fin (n ^ 2) → ℂ) (t : Fin (n ^ 2) → T2), Lm ∘ t = z → ↑n ^ 2 * (sc 2 - 5 * sc 3) ≤ (∑ i, Complex.normSq (PP φ i z / ↑(φ z))) / 80 + PS (fun x => RR 0 10 ‖x‖) z + (∑ i, ∑ j ∈ univ.erase i, ev (EV φ z i j) NN).re + M * ∑ i, nd L n (t i)
  --> c1 : ∀ (z : Fin (n ^ 2) → ℂ), Function.Injective z → PS (fun x => ∫ (t : ℝ) in Set.Ioi (jt 0), g t x) z - ↑n ^ 2 * (jt 0 + dens * π / jt 0 + 1e-9) ≤ √π / 2 * En n cv z
  --> c3 : ∀ (s : Fin (n ^ 2) → T2), Function.Injective (Lm ∘ s) → 2e9 * M * ∑ i, nd L n (s i) - 12 * ↑n ^ 2 ≤ En n cv (Lm ∘ s)
  --> φ : (Fin (n ^ 2) → ℂ) → ℝ;  s : ContDiff ℝ (↑⊤) φ;  c : HasCompactSupport φ
  have I := HI_Dens n (40 * lowB) s c
  --> I : HI volume (Dens n (40 * lowB) φ) (((80⁻¹ * ∫ (z : Fin (n ^ 2) → ℂ), Kin φ z) + 2⁻¹ * ∫ (z : Fin (n ^ 2) → ℂ), En n cv z * φ z ^ 2) - ↑n ^ 2 * (40 * lowB) * ∫ (z : Fin (n ^ 2) → ℂ), φ z ^ 2)
  refine (HI.re (Nl_NN A s c |>.mul (-1))).le_ae ⟨I.1, rfl⟩ (ae_inj.mono fun z j => ?_)
  --> z : Fin (n ^ 2) → ℂ;  j : Function.Injective z
  --> ⊢ RCLike.re (↑(φ z) ^ 2 * (fun z => -1 * ∑ i, ∑ j ∈ univ.erase i, ev (EV φ z i j) NN) z) ≤ Dens n (40 * lowB) φ z
  choose t e using fun i => Lm_surj (z i)
  --> t : Fin (n ^ 2) → T2;  e : ∀ (i : Fin (n ^ 2)), Lm (t i) = z i
  replace e : Lm ∘ t = z := funext e
  have c2 := coul2 j; specialize h φ z t e; specialize c1 z j; specialize c3 t (e ▸ j); rw [e] at c3
  --> c1 : PS (fun x => ∫ (t : ℝ) in Set.Ioi (jt 0), g t x) z - ↑n ^ 2 * (jt 0 + dens * π / jt 0 + 1e-9) ≤ √π / 2 * En n cv z
  --> c3 : 2e9 * M * ∑ i, nd L n (t i) - 12 * ↑n ^ 2 ≤ En n cv z
  --> h : ↑n ^ 2 * (sc 2 - 5 * sc 3) ≤ (∑ i, Complex.normSq (PP φ i z / ↑(φ z))) / 80 + PS (fun x => RR 0 10 ‖x‖) z + (∑ i, ∑ j ∈ univ.erase i, ev (EV φ z i j) NN).re + M * ∑ i, nd L n (t i)
  --> c2 : 4 * PS (fun x => Tl (‖x‖ ^ 2)) z - 9 * ↑n ^ 2 ≤ En n cv z
  have v : PS (RR 0 10 ‖·‖) z ≤ (1 - 1 / 524288 - 0.000000001) / √π * PS (fun x => ∫ t in Set.Ioi (jt 0), g t x) z + 1 / 262144 * PS (fun x => Tl (‖x‖ ^ 2)) z := by
    simp only [PS, mul_sum, ← sum_add_distrib]; gcongr with i _ k m
    --> i : Fin (n ^ 2);  a✝ : i ∈ univ;  k : Fin (n ^ 2);  m : k ∈ univ.erase i
    --> ⊢ RR 0 10 ‖z i - z k‖ ≤ ((1 - 1 / 524288 - 1e-9) / √π * ∫ (t : ℝ) in Set.Ioi (jt 0), g t (z i - z k)) + 1 / 262144 * Tl (‖z i - z k‖ ^ 2)
    grw [← jensen jt nJ A.jt.1 A.jt.2 (sub_ne_zero.2 (j.ne (ne_of_mem_erase m).symm))]
    --> ⊢ RR 0 10 ‖z i - z k‖ ≤ (1 - 1 / 524288 - 1e-9) / √π * ∑ m ∈ range nJ, (jt (m + 1) - jt m) * rexp (-((jt m ^ 2 + jt m * jt (m + 1) + jt (m + 1) ^ 2) / 3) * ‖z i - z k‖ ^ 2) + 1 / 262144 * Tl (‖z i - z k‖ ^ 2)
    rw [RR, nX, if_pos rfl, sum_range_add, sum_eq_zero fun e m => by simp [term, co, co0, mem_range.1 m, A.ea.1 e]]
    --> ⊢ 0 + ∑ x ∈ range nJ, term 0 10 ‖z i - z k‖ (nE + x) + ct 0 10 * (1 / (64 + ‖z i - z k‖ ^ 2)) ^ (2 + 10 % 10) ≤ …
    simp [term, co, co1, ex, ct, Tl, mul_sum, mul_assoc]
  grw [sub_le_iff_le_add.1 c1] at v
  --> v : PS (fun x => RR 0 10 ‖x‖) z ≤ (1 - 1 / 524288 - 1e-9) / √π * (√π / 2 * En n cv z + ↑n ^ 2 * (jt 0 + dens * π / jt 0 + 1e-9)) + …
  rw [mul_add, ← mul_assoc, div_mul_div_cancel₀ (by positivity)] at v
  --> v : PS (fun x => RR 0 10 ‖x‖) z ≤ (1 - 1 / 524288 - 1e-9) / 2 * En n cv z + (1 - 1 / 524288 - 1e-9) / √π * (↑n ^ 2 * (jt 0 + dens * π / jt 0 + 1e-9)) + …
  have k : φ z ^ 2 * ∑ i, (PP φ i z / φ z).normSq ≤ Kin φ z := by
    by_cases o : φ z = 0; simp [o, Kin]; /-> o : φ z = 0  ⊢ 0 ≤ ∑ i, ((fderiv ℝ φ z) (Pi.single i 1) ^ 2 + (fderiv ℝ φ z) (Pi.single i Complex.I) ^ 2) -/ positivity
    --> o : ¬φ z = 0
    rw [mul_sum, Kin]; gcongr; simp [PP]; field_simp; /-> i : Fin (n ^ 2);  a✝ : i ∈ univ  ⊢ (fderiv ℝ φ z) (Pi.single i 1) ^ 2 + (fderiv ℝ φ z) (Pi.single i Complex.I) ^ 2 ≤ (fderiv ℝ φ z) (Pi.single i 1) ^ 2 + (fderiv ℝ φ z) (Pi.single i Complex.I) ^ 2 -/ rfl
  beta_reduce
  --> ⊢ RCLike.re (↑(φ z) ^ 2 * (-1 * ∑ i, ∑ j ∈ univ.erase i, ev (EV φ z i j) NN)) ≤ Dens n (40 * lowB) φ z
  generalize ∑ i, ∑ j ∈ univ.erase i, ev (EV φ z i j) NN = X at *
  --> X : ℂ;  h : ↑n ^ 2 * (sc 2 - 5 * sc 3) ≤ … + X.re + M * ∑ i, nd L n (t i)
  --> ⊢ RCLike.re (↑(φ z) ^ 2 * (-1 * X)) ≤ Dens n (40 * lowB) φ z
  rw [RCLike.re_to_complex, ← Complex.ofReal_pow, Complex.re_ofReal_mul, neg_one_mul, Complex.neg_re, Dens]
  --> ⊢ φ z ^ 2 * -X.re ≤ 80⁻¹ * Kin φ z + 2⁻¹ * (En n cv z * φ z ^ 2) - ↑n ^ 2 * (40 * lowB) * φ z ^ 2
  have f := A.fin; rw [← hh.eq_1, ← dens.eq_1] at f
  --> f : 40 * lowB ≤ sc 2 - 5 * sc 3 - (1 - 1 / 524288 - 1e-9) / √π * (jt 0 + dens * π / jt 0 + 1e-9) - 9 / 1048576 - 6e-9
  linear_combination k / 80 + φ z ^ 2 * (h + v + c2 / 1048576 + c3 / 2e9 + (n:ℝ) ^ 2 * f)
end WC
end
end

/-! ## Gaussian integrals -/
section
open MeasureTheory Finset Filter Topology Real ComplexConjugate
noncomputable section
namespace WC
open ProbabilityTheory
structure UB {α : Type} [MeasurableSpace α] (μ : Measure α) (f : α → ℝ) (v : ℝ) : Prop where
  i : Integrable f μ
  l : ∫ x, f x ∂μ ≤ v
section
variable {α β : Type} [MeasurableSpace α] [MeasurableSpace β] {μ : Measure α} {ν : Measure β} {f k : α → ℝ} {a b : ℝ}
lemma HI.ub (h : HI μ f a) : UB μ f a := ⟨h.1, h.2.le⟩
lemma UB.hi (h : UB μ f a) : HI μ f (∫ x, f x ∂μ) := ⟨h.1, rfl⟩
lemma UB.le (h : UB μ f a) (l : a ≤ b) : UB μ f b := ⟨h.1, h.2.trans l⟩
lemma UB.cg (h : UB μ f a) (e : ∀ x, f x = k x) : UB μ k a := funext e ▸ h
lemma UB.add (h : UB μ f a) (l : UB μ k b) : UB μ (fun x => f x + k x) (a + b) := (h.hi.add l.hi).ub.le (add_le_add h.2 l.2)
lemma UB.mul (h : UB μ f a) (c) (p : 0 ≤ c := by positivity) : UB μ (fun x => c * f x) (c * a) := (h.hi.mul c).ub.le (by grw [h.2])
lemma UB.sum {κ : Type} (s : Finset κ) {f : κ → α → ℝ} {a : κ → ℝ} (h : ∀ i ∈ s, UB μ (f i) (a i)) :
    UB μ (fun x => ∑ i ∈ s, f i x) (∑ i ∈ s, a i) := (HI.sum s fun i m => (h i m).hi).ub.le (sum_le_sum fun i m => (h i m).2)
lemma UB.mono (h : UB μ f a) (l : ∀ x, k x ≤ f x) (p : ∀ x, 0 ≤ k x) (m : Measurable k) : UB μ k a :=
  have i := h.1.mono' m.aestronglyMeasurable (ae_of_all _ fun x => (norm_of_nonneg (p x)).trans_le (l x))
  ⟨i, (integral_mono i h.1 l).trans h.2⟩
lemma HI.comp (h : HI μ f a) {T} (m : MeasurePreserving T ν μ) : HI ν (fun x => f (T x)) a := …  -- left out, as it's much like another proof
lemma UB.comp (h : UB μ f a) {T} (m : MeasurePreserving T ν μ) : UB ν (fun x => f (T x)) a := (h.hi.comp m).ub.le h.2
lemma UB.prod [SFinite μ] [SFinite ν] {F : α × β → ℝ} (h : UB μ f a) (l : ∀ᵐ x ∂μ, UB ν (fun y => F (x, y)) (f x)) (p : ∀ᵐ x ∂μ, ∀ y, 0 ≤ F (x, y)) (m : Measurable F) : UB (μ.prod ν) F a := by
  have i : Integrable F (μ.prod ν) := (integrable_prod_iff m.aestronglyMeasurable).2 ⟨l.mono fun _ h => h.1,
    h.1.mono' (meas_int m.norm).aestronglyMeasurable ((l.and p).mono fun x ⟨l, p⟩ => by simpa only [norm_of_nonneg (p _), norm_of_nonneg (integral_nonneg p)] using l.2)⟩
  exact ⟨i, (integral_prod _ i).trans_le ((integral_mono_ae i.integral_prod_left h.1 (l.mono fun _ h => h.2)).trans h.2)⟩
lemma HI.prod [SFinite μ] [SFinite ν] {F : α × β → ℝ} (h : HI μ f a) (l : ∀ x, HI ν (fun y => F (x, y)) (f x)) (p : ∀ x, 0 ≤ F x) (m : Measurable F) : HI (μ.prod ν) F a :=
  have i := (h.ub.prod (ae_of_all _ fun x => (l x).ub) (by simp [p]) m).1
  ⟨i, by simp only [integral_prod _ i, (l _).2, h.2]⟩
end
abbrev γ := gaussianReal 0 1
abbrev Γn (ι : Type) [Fintype ι] := Measure.pi fun _ : ι => γ
lemma hi_quad {a : ℝ} (h : 0 < a) (b c : ℝ) : HI γ (fun x => exp ((1 - a) / 2 * x ^ 2 + b * x + c)) (exp (c + b ^ 2 / a / 2) / √a) := by
  suffices h : _ from ⟨.of_integral_ne_zero (ne_of_eq_of_ne h (by positivity : exp (c + b ^ 2 / a / 2) / √a ≠ 0)), h⟩
  --> ⊢ ∫ (a_1 : ℝ), rexp ((1 - a) / 2 * a_1 ^ 2 + b * a_1 + c) ∂γ = rexp (c + b ^ 2 / a / 2) / √a
  rw [integral_gaussianReal_eq_integral_smul one_ne_zero]
  --> ⊢ ∫ (x : ℝ), gaussianPDFReal 0 1 x • rexp ((1 - a) / 2 * x ^ 2 + b * x + c) = rexp (c + b ^ 2 / a / 2) / √a
  trans ∫ x, (√(2 * π))⁻¹ * (exp (c + b ^ 2 / a / 2) * exp (-(a / 2) * (x - b / a) ^ 2))
  --> ⊢ … = ∫ (x : ℝ), (√(2 * π))⁻¹ * (rexp (c + b ^ 2 / a / 2) * rexp (-(a / 2) * (x - b / a) ^ 2))
  · congr 1; ext x; simp only [gaussianPDFReal, NNReal.coe_one, mul_one, smul_eq_mul, mul_assoc, ← exp_add]; congr 2; field_simp; /-> x : ℝ  ⊢ a * (-(x - 0) ^ 2 + (x * (x * (1 - a) + 2 * b) + 2 * c)) = 2 * a * c + b ^ 2 + -(x * a - b) ^ 2 -/ ring
  --> ⊢ ∫ (x : ℝ), (√(2 * π))⁻¹ * (rexp (c + b ^ 2 / a / 2) * rexp (-(a / 2) * (x - b / a) ^ 2)) = rexp (c + b ^ 2 / a / 2) / √a
  rw [integral_const_mul, integral_const_mul, integral_sub_right_eq_self fun x => exp (-(a / 2) * x ^ 2), integral_gaussian]
  --> ⊢ (√(2 * π))⁻¹ * (rexp (c + b ^ 2 / a / 2) * √(π / (a / 2))) = rexp (c + b ^ 2 / a / 2) / √a
  simp [pi_pos.le, h.le]; /-> ⊢ (√π)⁻¹ * (√2)⁻¹ * (rexp (c + b ^ 2 / a / 2) * (√π / (√a / √2))) = rexp (c + b ^ 2 / a / 2) / √a -/ field_simp
def Gs (s S y : ℝ) := exp (-(s * y ^ 2 / (1 + 2 * s * S))) / √(1 + 2 * s * S)
lemma Gs_nn {s S y} : 0 ≤ Gs s S y := by unfold Gs; /-> ⊢ 0 ≤ rexp (-(s * y ^ 2 / (1 + 2 * s * S))) / √(1 + 2 * s * S) -/ positivity
lemma hi_one {s S d : ℝ} (hs : 0 ≤ s) (hS : 0 ≤ S) (h : 0 < 1 - d) (b c y : ℝ) : HI γ (fun x => exp (b * x + d * x ^ 2 / 2) * Gs s S (y + c * x))
    (exp ((b * b / (1 - d) - log (1 - d)) / 2) * Gs s (S + c * c / (1 - d)) (y + b * c / (1 - d))) := by
  obtain ⟨a, rfl⟩ : ∃ a, d = 1 - a := ⟨1 - d, by simp⟩
  --> ⊢ HI γ (fun x => rexp (b * x + (1 - a) * x ^ 2 / 2) * Gs s S (y + c * x)) (rexp ((b * b / (1 - (1 - a)) - log (1 - (1 - a))) / 2) * Gs s (S + c * c / (1 - (1 - a))) (y + b * c / (1 - (1 - a))))
  simp only [sub_sub_cancel, Gs, mul_add, ← add_assoc, ← sq] at *
  --> h : 0 < a
  --> ⊢ HI γ (fun x => rexp (b * x + (1 - a) * x ^ 2 / 2) * (rexp (-(s * (y + c * x) ^ 2 / (1 + 2 * s * S))) / √(1 + 2 * s * S))) (rexp ((b ^ 2 / a - log a) / 2) * (rexp (-(s * (y + b * c / a) ^ 2 / (1 + 2 * s * S + 2 * s * (c ^ 2 / a)))) / √(1 + 2 * s * S + 2 * s * (c ^ 2 / a))))
  have p : 0 < 1 + 2 * s * S := by positivity
  generalize 1 + 2 * s * S = w at *
  --> w : ℝ;  p : 0 < w
  --> ⊢ HI γ (fun x => rexp (b * x + (1 - a) * x ^ 2 / 2) * (rexp (-(s * (y + c * x) ^ 2 / w)) / √w)) (rexp ((b ^ 2 / a - log a) / 2) * (rexp (-(s * (y + b * c / a) ^ 2 / (w + 2 * s * (c ^ 2 / a)))) / √(w + 2 * s * (c ^ 2 / a))))
  refine ((hi_quad (a := a * (w + 2 * s * (c ^ 2 / a)) / w) (by positivity) (b - 2 * s * y * c / w) (-s * y ^ 2 / w)).mul (√w)⁻¹).cg (fun x => ?_) ?_
  --> x : ℝ
  --> ⊢ (√w)⁻¹ * rexp ((1 - a * (w + 2 * s * (c ^ 2 / a)) / w) / 2 * x ^ 2 + (b - 2 * s * y * c / w) * x + -s * y ^ 2 / w) = …
  · rw [← mul_div_assoc (exp _), ← exp_add, inv_mul_eq_div]; congr 2; field_simp; /-> ⊢ x * ((w - (a * w + 2 * s * c ^ 2)) * x + 2 * (w * b - 2 * s * c * y)) + -(2 * s * y ^ 2) = w * x * (2 * b + x * (1 - a)) + -(2 * s * (y + c * x) ^ 2) -/ ring
  --> ⊢ (√w)⁻¹ * (rexp (-s * y ^ 2 / w + (b - 2 * s * y * c / w) ^ 2 / (a * (w + 2 * s * (c ^ 2 / a)) / w) / 2) / √(a * (w + 2 * s * (c ^ 2 / a)) / w)) = rexp ((b ^ 2 / a - log a) / 2) * …
  rw [sqrt_div' _ p.le, sqrt_mul h.le, show ∀ u v, (√w)⁻¹ * (u / (√a * v / √w)) = u / √a / v by intros; field_simp, ← mul_div_assoc (exp _), ← exp_add, sqrt_eq_rpow a, rpow_def_of_pos h, ← exp_sub]
  --> ⊢ rexp (-s * y ^ 2 / w + … - log a * (1 / 2)) / √(w + 2 * s * (c ^ 2 / a)) = rexp ((b ^ 2 / a - log a) / 2 + -…) / √(w + 2 * s * (c ^ 2 / a))
  congr 2; field_simp; /-> ⊢ a * (-(s * y ^ 2 * 2 * (w * a + s * 2 * c ^ 2)) + (w * b - s * y * 2 * c) ^ 2 - w * (w * a + s * 2 * c ^ 2) * log a) = w * ((w * a + s * 2 * c ^ 2) * (b ^ 2 - a * log a) + -(s * 2 * (y * a + b * c) ^ 2)) -/ ring
lemma hi_diag {s : ℝ} (hs : 0 ≤ s) (n) (d b c : Fin n → ℝ) (h : ∀ i, 0 < 1 - d i) (y : ℝ) :
    HI (Γn (Fin n)) (fun x => exp (∑ i, (b i * x i + d i * x i ^ 2 / 2)) * Gs s 0 (y + ∑ i, c i * x i))
    (exp (∑ i, (b i * b i / (1 - d i) - log (1 - d i)) / 2) * Gs s (∑ i, c i * c i / (1 - d i)) (y + ∑ i, b i * c i / (1 - d i))) := by
  induction n generalizing y with
  --> d b c : Fin 0 → ℝ;  h : ∀ (i : Fin 0), 0 < 1 - d i  ⊢ HI (Γn (Fin 0)) … …
  | zero => simpa using HI.const _
  | succ n ih =>
    --> ih : ∀ (d b c : Fin n → ℝ), (∀ (i : Fin n), 0 < 1 - d i) → ∀ (y : ℝ), HI (Γn (Fin n)) (fun x => rexp (∑ i, (b i * x i + d i * x i ^ 2 / 2)) * Gs s 0 (y + ∑ i, c i * x i)) (rexp (∑ i, (b i * b i / (1 - d i) - log (1 - d i)) / 2) * Gs s (∑ i, c i * c i / (1 - d i)) (y + ∑ i, b i * c i / (1 - d i)))
    --> d b c : Fin (n + 1) → ℝ;  h : ∀ (i : Fin (n + 1)), 0 < 1 - d i  ⊢ HI (Γn (Fin (n + 1))) … …
    have a := (hi_one hs (sum_nonneg (s := univ) fun (i : Fin n) _ => div_nonneg (mul_self_nonneg (c i.succ)) (h i.succ).le) (h 0) (b 0) (c 0) (y + ∑ i : Fin n, b i.succ * c i.succ / (1 - d i.succ))).mul
      (exp (∑ i : Fin n, (b i.succ * b i.succ / (1 - d i.succ) - log (1 - d i.succ)) / 2))
    refine ((a.prod (F := fun p : ℝ × (Fin n → ℝ) => exp (b 0 * p.1 + d 0 * p.1 ^ 2 / 2) * (exp (∑ i : Fin n, (b i.succ * p.2 i + d i.succ * p.2 i ^ 2 / 2)) * Gs s 0 (y + c 0 * p.1 + ∑ i : Fin n, c i.succ * p.2 i)))
      (fun x => ((ih (d ·.succ) (b ·.succ) (c ·.succ) (h ·.succ) (y + c 0 * x)).mul (exp (b 0 * x + d 0 * x ^ 2 / 2))).cg (fun _ => rfl) (by rw [add_right_comm y, mul_left_comm]))
      (fun _ => by unfold Gs; positivity) (by unfold Gs; fun_prop)).comp (measurePreserving_piFinSuccAbove (fun _ => γ) 0)).cg (fun x => ?_) ?_
    --> x : Fin (n + 1) → ℝ  ⊢ (long)
    · simp [Fin.sum_univ_succ, exp_add, add_assoc, mul_assoc, Fin.tail]
    --> ⊢ rexp (∑ i, (b i.succ * b i.succ / (1 - d i.succ) - log (1 - d i.succ)) / 2) * (rexp ((b 0 * b 0 / (1 - d 0) - log (1 - d 0)) / 2) * Gs s (∑ i, c i.succ * c i.succ / (1 - d i.succ) + c 0 * c 0 / (1 - d 0)) (y + ∑ i, b i.succ * c i.succ / (1 - d i.succ) + b 0 * c 0 / (1 - d 0))) = … * …
    simp only [Fin.sum_univ_succ, exp_add]; /-> ⊢ … = rexp ((b 0 * b 0 / (1 - d 0) - log (1 - d 0)) / 2) * rexp (∑ i, (b i.succ * b i.succ / (1 - d i.succ) - log (1 - d i.succ)) / 2) * Gs s (c 0 * c 0 / (1 - d 0) + ∑ i, c i.succ * c i.succ / (1 - d i.succ)) (y + (b 0 * c 0 / (1 - d 0) + ∑ i, b i.succ * c i.succ / (1 - d i.succ))) -/ ac_rfl
open Matrix in
lemma spec {n} (q : Matrix (Fin n) (Fin n) ℝ) (h : q.IsHermitian) : ∃ (T : (Fin n → ℝ) → Fin n → ℝ) (d : Fin n → ℝ), MeasurePreserving T (Γn _) (Γn _) ∧
    (∀ u v k, u ⬝ᵥ (q ^ k) *ᵥ v = ∑ i, T u i * T v i * d i ^ k) ∧ ∀ k, (q ^ k).trace = ∑ i, d i ^ k := by
  let B := h.eigenvectorBasis
  have m : MeasurePreserving (MeasurableEquiv.toLp 2 _) (Γn (Fin n)) (stdGaussian _) := ⟨by fun_prop, map_pi_eq_stdGaussian⟩
  --> m : MeasurePreserving (⇑(MeasurableEquiv.toLp 2 (Fin n → ℝ))) (Γn (Fin n)) (stdGaussian (WithLp 2 (Fin n → ℝ)))
  have a (u v) : u ⬝ᵥ v = ∑ i, B.repr (.toLp 2 u) i * B.repr (.toLp 2 v) i := by
    have := B.repr.inner_map_map (.toLp 2 v) (.toLp 2 u); simp only [PiLp.inner_apply] at this; /-> this : ∑ i, inner ℝ ((B.repr (WithLp.toLp 2 v)).ofLp i) ((B.repr (WithLp.toLp 2 u)).ofLp i) = ∑ x, inner ℝ (v x) (u x) -/ exact this.symm
  have b (v i) : B.repr (.toLp 2 v) i = v ⬝ᵥ B i := by rw [B.repr_apply_apply]; /-> ⊢ inner ℝ (B i) (WithLp.toLp 2 v) = v ⬝ᵥ (B i).ofLp -/ rfl
  refine ⟨fun u => B.repr (.toLp 2 u), h.eigenvalues, m.symm.comp (.comp (g := B.repr) ⟨by fun_prop, stdGaussian_map _⟩ m), fun u v k => ?_, fun k => ?_⟩
  --> u v : Fin n → ℝ;  k : ℕ
  --> ⊢ u ⬝ᵥ q ^ k *ᵥ v = ∑ i, (fun u => (B.repr (WithLp.toLp 2 u)).ofLp) u i * (fun u => (B.repr (WithLp.toLp 2 u)).ofLp) v i * h.eigenvalues i ^ k
  · rw [a]; congr! 1 with i; rw [mul_assoc]; congr 1; simp only [b]
    --> i : Fin n;  a✝ : i ∈ univ  ⊢ q ^ k *ᵥ v ⬝ᵥ (B i).ofLp = v ⬝ᵥ (B i).ofLp * h.eigenvalues i ^ k
    induction k with
    --> ⊢ q ^ 0 *ᵥ v ⬝ᵥ (B i).ofLp = v ⬝ᵥ (B i).ofLp * h.eigenvalues i ^ 0
    | zero => simp
    --> ih : q ^ k *ᵥ v ⬝ᵥ (B i).ofLp = v ⬝ᵥ (B i).ofLp * h.eigenvalues i ^ k
    --> ⊢ q ^ (k + 1) *ᵥ v ⬝ᵥ (B i).ofLp = v ⬝ᵥ (B i).ofLp * h.eigenvalues i ^ (k + 1)
    | succ k ih => rw [pow_succ', ← mulVec_mulVec, dotProduct_comm, dotProduct_mulVec, ← mulVec_transpose, show qᵀ = q from h, h.mulVec_eigenvectorBasis, smul_dotProduct, dotProduct_comm, ih, smul_eq_mul]; /-> ⊢ h.eigenvalues i * (v ⬝ᵥ (B i).ofLp * h.eigenvalues i ^ k) = v ⬝ᵥ (B i).ofLp * h.eigenvalues i ^ (k + 1) -/ ring
  --> k : ℕ  ⊢ (q ^ k).trace = ∑ i, h.eigenvalues i ^ k
  conv_lhs => rw [h.spectral_theorem, ← map_pow, Unitary.conjStarAlgAut_apply, trace_mul_cycle]
  --> ⊢ (star ↑h.eigenvectorUnitary * ↑h.eigenvectorUnitary * diagonal (RCLike.ofReal ∘ h.eigenvalues) ^ k).trace = ∑ i, h.eigenvalues i ^ k
  simp [diagonal_pow]
lemma law_lin {ι : Type} [Fintype ι] (c : ι → ℝ) : MeasurePreserving (fun x => ∑ i, c i * x i) (Γn ι) (gaussianReal 0 (∑ i, c i ^ 2).toNNReal) := by
  let L := innerSL ℝ (WithLp.toLp 2 c)
  have := IsGaussian.map_eq_gaussianReal (μ := stdGaussian _) L
  --> this : Measure.map (⇑L) (stdGaussian (WithLp 2 (ι → ℝ))) = gaussianReal (∫ (x : WithLp 2 (ι → ℝ)), L x ∂stdGaussian (WithLp 2 (ι → ℝ))) Var[⇑L; stdGaussian (WithLp 2 (ι → ℝ))].toNNReal
  rw [integral_strongDual_stdGaussian, variance_dual_stdGaussian, ← map_pi_eq_stdGaussian, Measure.map_map (by fun_prop) (by fun_prop), innerSL_apply_norm, EuclideanSpace.norm_sq_eq] at this
  --> this : Measure.map (⇑L ∘ WithLp.toLp 2) (Measure.pi fun x => gaussianReal 0 1) = gaussianReal 0 (∑ i, ‖(WithLp.toLp 2 c).ofLp i‖ ^ 2).toNNReal
  exact ⟨by fun_prop, by simpa [L, Function.comp_def, PiLp.inner_apply, mul_comm] using this⟩
lemma hi_sq {ι : Type} [Fintype ι] (c : ι → ℝ) (a : ℝ) : HI (Γn ι) (fun x => (a + ∑ i, c i * x i) ^ 2) (a ^ 2 + ∑ i, c i ^ 2) := by
  have m : MeasurePreserving (a + ·) (gaussianReal 0 (∑ i, c i ^ 2).toNNReal) _ := ⟨by fun_prop, gaussianReal_map_const_add a⟩
  --> m : MeasurePreserving (fun x => a + x) (gaussianReal 0 (∑ i, c i ^ 2).toNNReal) (gaussianReal (0 + a) (∑ i, c i ^ 2).toNNReal)
  have l := memLp_id_gaussianReal' (μ := 0 + a) (v := (∑ i, c i ^ 2).toNNReal) 2 (by simp)
  --> l : MemLp id 2 (gaussianReal (0 + a) (∑ i, c i ^ 2).toNNReal)
  refine HI.comp (f := (· ^ 2)) ⟨l.integrable_sq, ?_⟩ (m.comp (law_lin c))
  --> ⊢ ∫ (x : ℝ), x ^ 2 ∂gaussianReal (0 + a) (∑ i, c i ^ 2).toNNReal = a ^ 2 + ∑ i, c i ^ 2
  have := variance_eq_sub l
  --> this : Var[id; gaussianReal (0 + a) (∑ i, c i ^ 2).toNNReal] = ∫ (x : ℝ), (id ^ 2) x ∂gaussianReal (0 + a) (∑ i, c i ^ 2).toNNReal - (∫ (x : ℝ), id x ∂gaussianReal (0 + a) (∑ i, c i ^ 2).toNNReal) ^ 2
  rw [variance_id_gaussianReal, coe_toNNReal _ (by positivity)] at this; simp at this ⊢; /-> this : ∑ i, c i ^ 2 = ∫ (x : ℝ), x ^ 2 ∂gaussianReal a (∑ i, c i ^ 2).toNNReal - a ^ 2  ⊢ ∫ (x : ℝ), x ^ 2 ∂gaussianReal a (∑ i, c i ^ 2).toNNReal = a ^ 2 + ∑ i, c i ^ 2 -/ linarith
def ind (L x : ℝ) : ℝ := if L < x then 1 else 0
@[fun_prop] lemma ind_meas (L) : Measurable (ind L) := .ite measurableSet_Ioi measurable_const measurable_const
lemma ind_nn {L x} : 0 ≤ ind L x := by unfold ind; positivity
lemma mills {ι : Type} [Fintype ι] (c : ι → ℝ) {S l : ℝ} (e : ∑ i, c i ^ 2 = S) (p : 0 < S) (h : 0 < l) (L) :
    UB (Γn ι) (fun x => ind L (∑ i, c i * x i)) (exp (l ^ 2 * S / 2 - l * L) / (l * √(2 * π * S))) := by
  refine UB.comp (f := ind L) ⟨(integrable_const 1).indicator (measurableSet_Ioi (a := L)), ?_⟩ (law_lin c)
  --> ⊢ ∫ (x : ℝ), ind L x ∂gaussianReal 0 (∑ i, c i ^ 2).toNNReal ≤ rexp (l ^ 2 * S / 2 - l * L) / (l * √(2 * π * S))
  rw [e, integral_gaussianReal_eq_integral_smul (by simpa)]
  --> ⊢ ∫ (x : ℝ), gaussianPDFReal 0 S.toNNReal x • ind L x ≤ rexp (l ^ 2 * S / 2 - l * L) / (l * √(2 * π * S))
  refine (integral_mono_of_nonneg (ae_of_all _ fun _ => mul_nonneg (gaussianPDFReal_nonneg _ _ _) ind_nn)
    (((exp_neg_integrableOn_Ioi L h).integrable_indicator measurableSet_Ioi).const_mul ((√(2 * π * S))⁻¹ * exp (l ^ 2 * S / 2))) (ae_of_all _ fun x => ?_)).trans_eq ?_
  --> x : ℝ
  --> ⊢ (fun x => gaussianPDFReal 0 S.toNNReal x * ind L x) x ≤ (fun x => (√(2 * π * S))⁻¹ * rexp (l ^ 2 * S / 2) * (Set.Ioi L).indicator (fun x => rexp (-l * x)) x) x
  · simp only [ind, Set.indicator, Set.mem_Ioi, gaussianPDFReal, coe_toNNReal _ p.le]; split_ifs; swap; /-> h✝ : ¬L < x  ⊢ (√(2 * π * S))⁻¹ * rexp (-(x - 0) ^ 2 / (2 * S)) * 0 ≤ (√(2 * π * S))⁻¹ * rexp (l ^ 2 * S / 2) * 0 -/ simp
    --> h✝ : L < x
    --> ⊢ (√(2 * π * S))⁻¹ * rexp (-(x - 0) ^ 2 / (2 * S)) * 1 ≤ (√(2 * π * S))⁻¹ * rexp (l ^ 2 * S / 2) * rexp (-l * x)
    rw [mul_one, mul_assoc _ (exp _), ← exp_add]; gcongr; field_simp; /-> ⊢ -(x - 0) ^ 2 ≤ S * l * (S * l + -(x * 2)) -/ linarith [sq_nonneg (x - l * S)]
  --> ⊢ ∫ (a : ℝ), (√(2 * π * S))⁻¹ * rexp (l ^ 2 * S / 2) * (Set.Ioi L).indicator (fun x => rexp (-l * x)) a = …
  rw [integral_const_mul, integral_indicator measurableSet_Ioi, integral_exp_mul_Ioi (by simpa), sub_eq_add_neg, exp_add]; /-> ⊢ … * (-rexp (-l * L) / -l) = rexp (l ^ 2 * S / 2) * rexp (-(l * L)) / (l * √(2 * π * S)) -/ field_simp
def GT (T : ℝ) (w : ℂ) := ∫ t, (if t ≤ T then 0 else g t w) ∂hl
lemma GT_nn {T w} : 0 ≤ GT T w := by unfold GT g; /-> ⊢ 0 ≤ ∫ (t : ℝ), if t ≤ T then 0 else rexp (-t ^ 2 * ‖w‖ ^ 2) ∂hl -/ positivity
lemma hi_GT {T} (h : 0 < T) {w} (n : w ≠ 0) : HI hl (fun t => if t ≤ T then 0 else g t w) (GT T w) :=
  ⟨(hi_gt h (IntegrableOn.mono_set (itg_t n) (Set.Ioi_subset_Ioi h.le))).1, rfl⟩
lemma ub_GT {α : Type} [MeasurableSpace α] {μ : Measure α} [IsProbabilityMeasure μ] {w : α → ℂ} (m : Measurable w) {T B} (p : 0 < T)
    (h : ∀ t, T ≤ t → UB μ (fun x => g t (w x)) (T * B * (t ^ 2)⁻¹)) : (∀ᵐ x ∂μ, w x ≠ 0) ∧ UB μ (fun x => GT T (w x)) B := by
  have := ((hi_inv p).mul (T * B)).ub.prod (ν := μ) (F := fun p => if p.1 ≤ T then 0 else g p.1 (w p.2)) (ae_hl fun t _ => by
    --> t : ℝ;  x✝ : 0 < t
    --> ⊢ UB μ (fun y => if (t, y).1 ≤ T then 0 else g (t, y).1 (w (t, y).2)) (T * B * if t ≤ T then 0 else (t ^ 2)⁻¹)
    by_cases l : t ≤ T <;> simp only [l, if_true, if_false, mul_zero]
    --> l : t ≤ T  ⊢ UB μ (fun y => 0) 0
    exacts [(HI.const 0).ub, h t (not_le.1 l).le]) (ae_hl fun _ _ _ => by unfold g; positivity) (.ite (measurableSet_le (by fun_prop) (by fun_prop)) (by fun_prop) (by fun_prop))
  --> this : UB (hl.prod μ) (fun p => if p.1 ≤ T then 0 else g p.1 (w p.2)) (T * B * T⁻¹)
  refine ⟨this.1.prod_left_ae.mono fun x i e => ?_, this.1.integral_prod_right, (integral_prod_symm _ this.1).symm.trans_le (this.2.trans_eq (by field_simp))⟩
  --> x : α;  i : Integrable (fun x_1 => if (x_1, x).1 ≤ T then 0 else g (x_1, x).1 (w (x_1, x).2)) hl
  --> e : w x = 0  ⊢ False
  have := (IntegrableOn.mono_set i (Set.Ioi_subset_Ioi p.le)).congr_fun (g := fun _ => 1) (fun t m => by simpa [e, g] using m) measurableSet_Ioi
  --> this : IntegrableOn (fun x => 1) (Set.Ioi T) ℙ
  simp [integrableOn_const_iff] at this
lemma cv_split {T} (h : 0 < T) (w) : √π / 2 * cv w ≤ (∫ t in 0..T, g t w) + GT T w := by
  by_cases n : w = 0; /-> n : w = 0 -/ simpa [n, cv, g] using add_nonneg h.le GT_nn
  --> n : ¬w = 0
  have i := IntegrableOn.mono_set (itg_t n) (Set.Ioi_subset_Ioi h.le)
  --> i : IntegrableOn (fun x => g x w) (Set.Ioi T) ℙ
  rw [GT, (hi_gt h i).2, intervalIntegral.integral_interval_add_Ioi (itg_t n) i, int_t, cv]
lemma cosh_bd (s : ℝ) : 3 - (exp (-s) + exp s) ≤ exp (-s ^ 2) ∧ exp (-s ^ 2) ≤ 7 / 12 * (exp (-s) ^ 2 + exp s ^ 2) + 13 / 2 - 10 / 3 * (exp (-s) + exp s) := by
  wlog h : 0 ≤ s generalizing s
  --> this : ∀ (s : ℝ), 0 ≤ s → 3 - (rexp (-s) + rexp s) ≤ rexp (-s ^ 2) ∧ rexp (-s ^ 2) ≤ 7 / 12 * (rexp (-s) ^ 2 + rexp s ^ 2) + 13 / 2 - 10 / 3 * (rexp (-s) + rexp s)
  --> h : ¬0 ≤ s
  · simpa [add_comm] using this (-s) (by linarith)
  --> h : 0 ≤ s
  have a := self_le_sinh_iff.2 (show 0 ≤ s / 2 by positivity)
  --> a : s / 2 ≤ sinh (s / 2)
  have b : sinh (s / 2) ≤ s / 2 + sinh (s / 2) ^ 3 / 6 := by
    have := monotone_of_hasDerivAt_nonneg (fun x => ((hasDerivAt_id x).add (((hasDerivAt_sinh x).pow 3).div_const 6)).sub (hasDerivAt_sinh x)) (fun x => by
      --> x : ℝ  ⊢ 0 x ≤ (fun x => 1 + ↑3 * sinh x ^ (3 - 1) * cosh x / 6 - cosh x) x
      have := one_le_cosh x; norm_num [sinh_sq]; nlinarith [sq_nonneg (cosh x - 1)]) (show 0 ≤ s / 2 by positivity)
    --> this : ((id + fun x => (sinh ^ 3) x / 6) - sinh) 0 ≤ ((id + fun x => (sinh ^ 3) x / 6) - sinh) (s / 2)
    simpa using this
  have c : exp (-s) + exp s = 2 + 4 * sinh (s / 2) ^ 2 := by
    have := cosh_two_mul (s / 2); rw [cosh_sq, mul_div_cancel₀ _ two_ne_zero, cosh_eq] at this; /-> this : (rexp s + rexp (-s)) / 2 = sinh (s / 2) ^ 2 + 1 + sinh (s / 2) ^ 2 -/ linarith
  rw [show exp (-s) ^ 2 + exp s ^ 2 = (exp (-s) + exp s) ^ 2 - 2 by rw [exp_neg]; field_simp; ring, c]
  --> ⊢ 3 - (2 + 4 * sinh (s / 2) ^ 2) ≤ rexp (-s ^ 2) ∧ rexp (-s ^ 2) ≤ 7 / 12 * ((2 + 4 * sinh (s / 2) ^ 2) ^ 2 - 2) + 13 / 2 - 10 / 3 * (2 + 4 * sinh (s / 2) ^ 2)
  generalize sinh (s / 2) = u at *; clear c
  --> u : ℝ;  a : s / 2 ≤ u;  b : u ≤ s / 2 + u ^ 3 / 6
  --> ⊢ 3 - (2 + 4 * u ^ 2) ≤ rexp (-s ^ 2) ∧ rexp (-s ^ 2) ≤ 7 / 12 * ((2 + 4 * u ^ 2) ^ 2 - 2) + 13 / 2 - 10 / 3 * (2 + 4 * u ^ 2)
  have u0 : 0 ≤ u := by linarith
  have d : s ^ 2 ≤ 4 * u ^ 2 := by nlinarith
  refine ⟨by linarith [add_one_le_exp (-s ^ 2)], ?_⟩
  --> ⊢ rexp (-s ^ 2) ≤ 7 / 12 * ((2 + 4 * u ^ 2) ^ 2 - 2) + 13 / 2 - 10 / 3 * (2 + 4 * u ^ 2)
  have e : exp (-s ^ 2) ≤ 1 - s ^ 2 + (s ^ 2) ^ 2 / 2 := by
    grw [exp_neg, ← quadratic_le_exp_of_nonneg (sq_nonneg s)]; field_simp; /-> ⊢ 2 ^ 2 ≤ ((1 + s ^ 2) * 2 + s ^ 4) * (2 * (1 - s ^ 2) + s ^ 4) -/ linarith [sq_nonneg (s ^ 4)]
  have f : 4 * u ^ 2 - 4 / 3 * u ^ 4 ≤ s ^ 2 := by nlinarith [sq_nonneg (s - 2 * u), mul_le_mul_of_nonneg_left b u0]
  linarith [pow_le_pow_left₀ (sq_nonneg s) d 2]
lemma Gs_big {T t S S' : ℝ} (p : 0 < T) (l : T ≤ t) (q : 0 < S') (m : S' ≤ S) (y) : Gs (t ^ 2) S y ≤ T / t * (1 + 1 / (2 * T ^ 2 * S')) * Gs (T ^ 2) S y := by
  have := p.trans_le l; have := q.trans_le m
  --> this✝ : 0 < t;  this : 0 < S
  unfold Gs; grw [m, ← show T ^ 2 * y ^ 2 / (1 + 2 * T ^ 2 * S) ≤ t ^ 2 * y ^ 2 / (1 + 2 * t ^ 2 * S) by
    rw [div_le_div_iff₀ (by positivity) (by positivity)]; /-> ⊢ T ^ 2 * y ^ 2 * (1 + 2 * t ^ 2 * S) ≤ t ^ 2 * y ^ 2 * (1 + 2 * T ^ 2 * S) -/ linear_combination y ^ 2 * pow_le_pow_left₀ p.le l 2]
  --> ⊢ rexp (-(T ^ 2 * y ^ 2 / (1 + 2 * T ^ 2 * S))) / √(1 + 2 * t ^ 2 * S) ≤ T / t * (1 + 1 / (2 * T ^ 2 * S)) * (rexp (-(T ^ 2 * y ^ 2 / (1 + 2 * T ^ 2 * S))) / √(1 + 2 * T ^ 2 * S))
  refine le_of_sq_le_sq ?_ (by positivity)
  --> ⊢ (… / √(1 + 2 * t ^ 2 * S)) ^ 2 ≤ (T / t * (1 + 1 / (2 * T ^ 2 * S)) * …) ^ 2
  simp only [mul_pow, div_pow]; rw [sq_sqrt (by positivity), sq_sqrt (by positivity)]; field_simp
  --> ⊢ T ^ 2 * 2 ^ 2 * S ^ 2 * (1 + T ^ 2 * 2 * S) * t ^ 2 ≤ (1 + 2 * S * t ^ 2) * (T ^ 2 * 2 * S + 1) ^ 2
  rw [← sub_nonneg]; ring_nf; /-> ⊢ 0 ≤ 1 + S * t ^ 2 * 2 + S * T ^ 2 * 4 + S ^ 2 * t ^ 2 * T ^ 2 * 4 + S ^ 2 * T ^ 4 * 4 -/ positivity
lemma itg_gw {α : Type} [MeasurableSpace α] {μ : Measure α} [IsFiniteMeasure μ] (t) {w : α → ℂ} (m : Measurable w) : Integrable (fun x => g t (w x)) μ :=
  .of_bound (by aesm) 1 (by simp [g_le])
end WC
end
end

/-! ## The numerical facts for the upper bound -/
section
namespace WC
structure FU : Prop where
  ei : (∀ «k» : ℕ, «k» < (361 : ℕ) → (((0 : ℝ) < (Numerics.«eig» «k»)) ∧ (((Numerics.«trq» «k» (8 : ℕ)) ≤ ((Numerics.«eig» «k») ^ (8 : ℕ))) ∧ (((0 : ℝ) < (Numerics.«vr» «k» (0 : ℕ))) ∧ (((0 : ℝ) < (Numerics.«vr» «k» (1 : ℕ))) ∧ ((((4 : ℝ) * (Numerics.«eig» «k»)) ^ (2 : ℕ)) … (the rest restates the numerics in Lean)
end WC
end

/-! ## Pair distributions of the sheared Gaussian field -/
section
open MeasureTheory Finset Filter Topology Real ComplexConjugate
noncomputable section
namespace WC
open Numerics ProbabilityTheory
abbrev V162 := Fin 162 → ℝ
def lv (k v : ℕ) (x : V162) := ∑ i : Fin 162, vec k v i * x i
def mq (k : ℕ) (x : V162) := lv k 0 x + (∑ i : Fin 162, x i * ∑ j : Fin 162, q1 k i j * x j) / 2
lemma q1_eq (k i j) : q1 k i j = ∑ s ∈ range 2, ∑ a ∈ range 81, ∑ b ∈ range 81, if JJ k s a = i then if JJ k s b = j then sgn k s * Qs a b else 0 else 0 := by simp [q1]
lemma res_bd {n} (b c d : Fin n → ℝ) {κ : ℝ} (h : ∀ i, |d i| ≤ κ) (l : κ < 1) :
    |∑ i, b i * c i / (1 - d i) - ∑ n ∈ range 16, ∑ i, b i * c i * d i ^ n| ≤ (∑ i, b i * b i + ∑ i, c i * c i) / 2 * (κ ^ 16 / (1 - κ)) := by
  rw [sum_comm, ← sum_sub_distrib, ← sum_add_distrib, sum_div, sum_mul]
  --> ⊢ |∑ x, (b x * c x / (1 - d x) - ∑ x_1 ∈ range 16, b x * c x * d x ^ x_1)| ≤ ∑ i, (b i * b i + c i * c i) / 2 * (κ ^ 16 / (1 - κ))
  refine (abs_sum_le_sum_abs _ _).trans (sum_le_sum fun i _ => ?_)
  --> i : Fin n;  x✝ : i ∈ univ  ⊢ |b i * c i / (1 - d i) - ∑ x ∈ range 16, b i * c i * d i ^ x| ≤ …
  have a := le_of_abs_le (h i); have p : 0 < 1 - d i := by linarith
  --> a : d i ≤ κ
  have := (abs_nonneg _).trans (h i); have := sub_pos.2 l
  --> this✝ : 0 ≤ κ;  this : 0 < 1 - κ
  rw [← mul_sum, show b i * c i / (1 - d i) - b i * c i * ∑ n ∈ range 16, d i ^ n = b i * c i * (d i ^ 16 / (1 - d i)) by simp only [sum_range_succ]; field_simp; simp [-mul_eq_mul_left_iff]; /-> ⊢ b i * c i * (1 - (1 - d i) * (1 + d i + d i ^ 2 + d i ^ 3 + d i ^ 4 + d i ^ 5 + d i ^ 6 + d i ^ 7 + d i ^ 8 + d i ^ 9 + d i ^ 10 + d i ^ 11 + d i ^ 12 + d i ^ 13 + d i ^ 14 + d i ^ 15)) = b i * c i * d i ^ 16 -/ ring,
    abs_mul, abs_div, abs_of_pos p, abs_pow, ← sq, ← sq]
  --> ⊢ |b i * c i| * (|d i| ^ 16 / (1 - d i)) ≤ (b i ^ 2 + c i ^ 2) / 2 * (κ ^ 16 / (1 - κ))
  gcongr; swap; /-> ⊢ |d i| ≤ κ -/ exact h i
  --> ⊢ |b i * c i| ≤ (b i ^ 2 + c i ^ 2) / 2
  rw [abs_le]; /-> ⊢ -((b i ^ 2 + c i ^ 2) / 2) ≤ b i * c i ∧ b i * c i ≤ (b i ^ 2 + c i ^ 2) / 2 -/ constructor <;> linarith [sq_nonneg (b i + c i), sq_nonneg (b i - c i)]
lemma mgf (A : FU) {k l} (hk : k < 361) (h : |l| * eig k < 1) : ∃ Z S M, |Z - lz k l| ≤ lze k l ∧ |S - rsv k 1 1 l| ≤ rse k 1 1 l ∧ slo k ≤ S ∧ |M - l * rsv k 0 1 l| ≤ |l| * rse k 0 1 l ∧
    ∀ s ≥ 0, ∀ y, HI (Γn _) (fun x => exp (l * mq k x) * Gs s 0 (y + lv k 1 x)) (exp Z * Gs s S (y + M)) := by
  let q : Matrix (Fin 162) (Fin 162) ℝ := .of fun i j => q1 k i j
  obtain ⟨T, d, m, a, t⟩ := spec q (by
    --> ⊢ q.IsHermitian
    ext i j; show q1 k j i = q1 k i j
    --> i j : Fin 162
    rw [q1_eq, q1_eq]; congr! 1; rw [sum_comm]; congr! 2; /-> a✝² : x✝² ∈ range 2;  a✝¹ : x✝¹ ∈ range 81;  a✝ : x✝ ∈ range 81  ⊢ (if JJ k x✝² x✝ = ↑j then if JJ k x✝² x✝¹ = ↑i then sgn k x✝² * Qs x✝ x✝¹ else 0 else 0) = if JJ k x✝² x✝¹ = ↑i then if JJ k x✝² x✝ = ↑j then sgn k x✝² * Qs x✝¹ x✝ else 0 else 0 -/ split_ifs <;> simp [Qs, add_comm])
  --> T : (Fin 162 → ℝ) → Fin 162 → ℝ;  d : Fin 162 → ℝ
  --> m : MeasurePreserving T (Γn (Fin 162)) (Γn (Fin 162))
  --> a : ∀ (u v : Fin 162 → ℝ) (k : ℕ), u ⬝ᵥ (q ^ k).mulVec v = ∑ i, T u i * T v i * d i ^ k
  --> t : ∀ (k : ℕ), (q ^ k).trace = ∑ i, d i ^ k
  have p (n) (h : n ∈ [0, 1, 2, 4]) (i j : Fin 162) : qp k n i j = (q ^ n) i j := by
    have e (i j : Fin 162) : q2 k i j = (q ^ 2) i j := by simp [q2, sq, Matrix.mul_apply, sum_range, q]
    fin_cases h; simp [qp, Matrix.one_apply, Fin.ext_iff]; simp [qp, q]; /-> h : |l| * eig k < 1  ⊢ qp k 2 ↑i ↑j = (q ^ 2) i j -/ simp [qp, e]
    --> h : |l| * eig k < 1  ⊢ qp k 4 ↑i ↑j = (q ^ 4) i j
    rw [pow_add q 2 2]; /-> ⊢ qp k 4 ↑i ↑j = (q ^ 2 * q ^ 2) i j -/ simp [qp, q4, Matrix.mul_apply, sum_range, e]
  replace t (n) (h : n ≤ 8 ∧ n ≠ 7) : trq k n = ∑ i, d i ^ n := by
    obtain ⟨u, v, w⟩ : top2 n ∈ [0, 1, 2, 4] ∧ n - top2 n ∈ [0, 1, 2, 4] ∧ n = top2 n + (n - top2 n) := by clear * - h; obtain ⟨a, b⟩ := h; revert n; /-> ⊢ ∀ n ≤ 8, n ≠ 7 → top2 n ∈ [0, 1, 2, 4] ∧ n - top2 n ∈ [0, 1, 2, 4] ∧ n = top2 n + (n - top2 n) -/ decide
    rw [← t, congrArg (q ^ ·) w]; /-> ⊢ trq k n = (q ^ (top2 n + (n - top2 n))).trace -/ simp [trq, sum_range, p _ u, p _ v, pow_add, Matrix.trace, Matrix.mul_apply]
  have sm (f : ℕ → ℝ) (n) : ∑ a ∈ range n, ∑ b ∈ range 3, f (a * 3 + b) = ∑ a ∈ range (n * 3), f a := by
    induction n with
    --> ⊢ ∑ a ∈ range 0, ∑ b ∈ range 3, f (a * 3 + b) = ∑ a ∈ range (0 * 3), f a
    | zero => rfl
    --> h : ∑ a ∈ range n, ∑ b ∈ range 3, f (a * 3 + b) = ∑ a ∈ range (n * 3), f a
    --> ⊢ ∑ a ∈ range (n + 1), ∑ b ∈ range 3, f (a * 3 + b) = ∑ a ∈ range ((n + 1) * 3), f a
    | succ n h => rw [sum_range_succ _ n, h, Nat.succ_mul, sum_range_add]
  replace sm (f g : ℕ → ℝ) : ∑ a ∈ range 6, ∑ b ∈ range 3, ∑ c ∈ range 3, ∑ d ∈ range 3, f (((a * 3 + b) * 3 + c) * 3 + d) * g (((a * 3 + b) * 3 + c) * 3 + d) = ∑ a ∈ range 162, f a * g a := by
    rw [← sm _ 54, ← sm _ 18, ← sm _ 6]
  have kr (v n) (i : Fin 162) : kry k v n i = (q ^ n).mulVec (vec k v ·) i := by
    induction n generalizing i with
    --> ⊢ kry k v 0 ↑i = (q ^ 0).mulVec (fun x => vec k v ↑x) i
    | zero => rw [kry]; /-> ⊢ (if 0 = 0 then vec k v ↑i else ∑ a ∈ range 6, ∑ b ∈ range 3, ∑ c ∈ range 3, ∑ d ∈ range 3, q1 k (↑i) (((a * 3 + b) * 3 + c) * 3 + d) * kry k v (0 - 1) (((a * 3 + b) * 3 + c) * 3 + d)) = … -/ simp
    --> ih : ∀ (i : Fin 162), kry k v n ↑i = (q ^ n).mulVec (fun x => vec k v ↑x) i
    --> ⊢ kry k v (n + 1) ↑i = (q ^ (n + 1)).mulVec (fun x => vec k v ↑x) i
    | succ n ih => rw [kry, sm, pow_succ', ← Matrix.mulVec_mulVec, Matrix.mulVec, dotProduct]; simp only [Nat.succ_ne_zero, if_false, sum_range, Nat.add_sub_cancel, ih]; /-> ⊢ ∑ x, q1 k ↑i ↑x * (q ^ n).mulVec (fun x => vec k v ↑x) x = ∑ i_1, q i i_1 * (q ^ n).mulVec (fun x => vec k v ↑x) i_1 -/ rfl
  let b (v) := T (vec k v ·)
  have mo (u v n) : l ^ n * mom k u v n = ∑ i, b u i * b v i * (l * d i) ^ n := by
    simp only [mul_pow, mul_left_comm _ (l ^ n), ← mul_sum, b, ← a, mom, sum_range, kr, dotProduct]
  have a0 (v x) : lv k v x = ∑ i, b v i * T x i := by simpa [dotProduct, lv] using a (vec k v ·) x 0
  have v (v) : vr k v = ∑ i, b v i * b v i := by simp only [← a0 v (vec k v ·), b, vr, lv, sum_range, sq]
  have db (i) : |l * d i| ≤ |l| * eig k := by
    rw [abs_mul]; gcongr; refine le_of_pow_le_pow_left₀ (n := 8) (by simp) (A.ei k hk).1.le (le_trans ?_ (A.ei k hk).2.1)
    --> ⊢ |d i| ^ 8 ≤ trq k 8
    rw [t 8 (by simp), Even.pow_abs (by decide)]; /-> ⊢ d i ^ 8 ≤ ∑ i, d i ^ 8 -/ exact single_le_sum (f := (d · ^ 8)) (fun _ _ => by positivity) (mem_univ i)
  have dp (i) : 0 < 1 - l * d i := by linarith [le_of_abs_le (db i)]
  have r (u w) := res_bd (b u) (b w) _ db h
  --> r : ∀ (u w : ℕ), |∑ i, b u i * b w i / (1 - l * d i) - ∑ n ∈ range 16, ∑ i, b u i * b w i * (l * d i) ^ n| ≤ (∑ i, b u i * b u i + ∑ i, b w i * b w i) / 2 * ((|l| * eig k) ^ 16 / (1 - |l| * eig k))
  simp only [← mo, ← v, ← rsv.eq_1, ← rse.eq_1] at r
  --> r : ∀ (u w : ℕ), |∑ i, b u i * b w i / (1 - l * d i) - rsv k u w l| ≤ rse k u w l
  refine ⟨(l ^ 2 * ∑ i, b 0 i * b 0 i / (1 - l * d i) - ∑ i, log (1 - l * d i)) / 2, _, l * ∑ i, b 0 i * b 1 i / (1 - l * d i), ?_, r 1 1, ?_, by grw [← mul_sub, abs_mul, r], fun s hs y => ?_⟩
  --> ⊢ |(l ^ 2 * ∑ i, b 0 i * b 0 i / (1 - l * d i) - ∑ i, log (1 - l * d i)) / 2 - lz k l| ≤ lze k l
  · have : |∑ n ∈ range 6, l ^ (n + 1) * trq k (n + 1) / (n + 1 : ℕ) + ∑ i, log (1 - l * d i)| ≤ l ^ 6 * trq k 6 * (|l| * eig k) / (1 - |l| * eig k) := by
      rw [sum_congr rfl fun n m => by rw [t (n + 1) (by have := mem_range.1 m; omega), mul_sum, sum_div], t 6 (by simp), sum_comm, ← sum_add_distrib, mul_sum, sum_mul, sum_div]
      --> ⊢ |∑ x, (∑ x_1 ∈ range 6, l ^ (x_1 + 1) * d x ^ (x_1 + 1) / ↑(x_1 + 1) + log (1 - l * d x))| ≤ ∑ i, l ^ 6 * d i ^ 6 * (|l| * eig k) / (1 - |l| * eig k)
      refine (abs_sum_le_sum_abs _ _).trans (sum_le_sum fun i _ => ?_)
      --> i : Fin 162;  x✝ : i ∈ univ
      --> ⊢ |∑ x ∈ range 6, l ^ (x + 1) * d i ^ (x + 1) / ↑(x + 1) + log (1 - l * d i)| ≤ …
      have := sub_pos.2 h; have := (abs_nonneg _).trans (db i)
      --> this✝ : 0 < 1 - |l| * eig k;  this : 0 ≤ |l| * eig k
      simp only [← mul_pow]; push_cast; grw [abs_log_sub_add_sum_range_le ((db i).trans_lt h), pow_succ, Even.pow_abs (by decide)]; /-> ⊢ (l * d i) ^ 6 * |l * d i| / (1 - |l * d i|) ≤ (l * d i) ^ 6 * (|l| * eig k) / (1 - |l| * eig k) -/ gcongr <;> exact db i
    have o := abs_le.1 (r 0 0); rw [abs_le] at this ⊢; unfold lz lze; constructor
    --> this : -(l ^ 6 * trq k 6 * (|l| * eig k) / (1 - |l| * eig k)) ≤ … ∧ ∑ n ∈ range 6, l ^ (n + 1) * trq k (n + 1) / ↑(n + 1) + ∑ i, log (1 - l * d i) ≤ …
    --> o : -rse k 0 0 l ≤ ∑ i, b 0 i * b 0 i / (1 - l * d i) - rsv k 0 0 l ∧ ∑ i, b 0 i * b 0 i / (1 - l * d i) - rsv k 0 0 l ≤ rse k 0 0 l
    --> ⊢ -((l ^ 6 * trq k 6 * (|l| * eig k) / (1 - |l| * eig k) + l ^ 2 * rse k 0 0 l) / 2) ≤ … - (∑ n ∈ range 6, l ^ (n + 1) * trq k (n + 1) / ↑(n + 1) + l ^ 2 * rsv k 0 0 l) / 2
    linear_combination this.2 / 2 + l ^ 2 / 2 * o.1; linear_combination this.1 / 2 + l ^ 2 / 2 * o.2
  --> ⊢ slo k ≤ ∑ i, b 1 i * b 1 i / (1 - l * d i)
  · rw [slo, v, sum_div]; /-> ⊢ ∑ i, b 1 i * b 1 i / 2 ≤ ∑ i, b 1 i * b 1 i / (1 - l * d i) -/ exact sum_le_sum fun i _ => div_le_div_of_nonneg_left (mul_self_nonneg _) (dp i) (by linarith [neg_le_of_abs_le (db i)])
  --> s : ℝ;  hs : s ≥ 0;  y : ℝ
  --> ⊢ HI (Γn (Fin 162)) … (rexp ((l ^ 2 * ∑ i, b 0 i * b 0 i / (1 - l * d i) - ∑ i, log (1 - l * d i)) / 2) * Gs s (∑ i, b 1 i * b 1 i / (1 - l * d i)) (y + l * ∑ i, b 0 i * b 1 i / (1 - l * d i)))
  refine ((hi_diag hs _ _ (l * b 0 ·) (b 1) dp y).comp m).cg (fun x => ?_) ?_
  --> x : Fin 162 → ℝ
  --> ⊢ rexp (∑ i, (l * b 0 i * T x i + l * d i * T x i ^ 2 / 2)) * Gs s 0 (y + ∑ i, b 1 i * T x i) = …
  · have := a x x 1; simp only [pow_one] at this
    --> this : x ⬝ᵥ q.mulVec x = ∑ x_1, T x x_1 * T x x_1 * d x_1
    rw [mq, a0, a0, show ∑ i : Fin 162, x i * ∑ j : Fin 162, q1 k i j * x j = _ from this, sum_div, ← sum_add_distrib, mul_sum]; congr! 3; /-> x✝ : Fin 162;  a✝ : x✝ ∈ univ  ⊢ l * b 0 x✝ * T x x✝ + l * d x✝ * T x x✝ ^ 2 / 2 = l * (b 0 x✝ * T x x✝ + T x x✝ * T x x✝ * d x✝ / 2) -/ ring
  --> ⊢ rexp (∑ i, (l * b 0 i * (l * b 0 i) / (1 - l * d i) - log (1 - l * d i)) / 2) * Gs s … (y + ∑ i, l * b 0 i * b 1 i / (1 - l * d i)) = rexp ((l ^ 2 * ∑ i, b 0 i * b 0 i / (1 - l * d i) - ∑ i, log (1 - l * d i)) / 2) * Gs s (∑ i, b 1 i * b 1 i / (1 - l * d i)) …
  simp only [mul_sum, ← sum_sub_distrib, sum_div]; /-> ⊢ … = rexp (∑ i, (l ^ 2 * (b 0 i * b 0 i / (1 - l * d i)) - log (1 - l * d i)) / 2) * Gs s … (y + ∑ i, l * (b 0 i * b 1 i / (1 - l * d i))) -/ congr! 3 <;> ring_nf
lemma slo_pos (A : FU) {k} (hk : k < 361) : 0 < slo k := half_pos (A.ei k hk).2.2.2.1
lemma vr_pos (A : FU) {k} (hk : k < 361) : 0 < vr k 2 := by have := A.ei k hk; /-> this : 0 < eig k ∧ trq k 8 ≤ eig k ^ 8 ∧ 0 < vr k 0 ∧ 0 < vr k 1 ∧ (4 * eig k) ^ 2 ≤ vr k 2 -/ nlinarith
lemma mgf2 (A : FU) {k l} (hk : k < 361) (h : |l| * eig k < 1) : ∃ Z S M, slo k ≤ S ∧ ∀ s ≥ 0, ∀ y, HI (Γn _) (fun x => exp (l * mq k x) * Gs s 0 (y + lv k 1 x)) (exp Z * Gs s S (y + M)) ∧
    mgL k l s y ≤ exp Z * Gs s S (y + M) ∧ ∀ y' d, |y - y'| ≤ d → exp Z * Gs s S (y + M) ≤ mgU k l s y' d := by
  obtain ⟨Z, S, M, a, b, c, e, f⟩ := mgf A hk h
  --> Z S M : ℝ;  a : |Z - lz k l| ≤ lze k l;  b : |S - rsv k 1 1 l| ≤ rse k 1 1 l;  c : slo k ≤ S
  --> e : |M - l * rsv k 0 1 l| ≤ |l| * rse k 0 1 l
  --> f : ∀ s ≥ 0, ∀ (y : ℝ), HI (Γn (Fin 162)) (fun x => rexp (l * mq k x) * Gs s 0 (y + lv k 1 x)) (rexp Z * Gs s S (y + M))
  have p := slo_pos A hk; have := p.trans_le c; rw [abs_le] at a b
  --> a : -lze k l ≤ Z - lz k l ∧ Z - lz k l ≤ lze k l
  --> b : -rse k 1 1 l ≤ S - rsv k 1 1 l ∧ S - rsv k 1 1 l ≤ rse k 1 1 l;  p : 0 < slo k;  this : 0 < S
  have m : max (rsv k 1 1 l - rse k 1 1 l) (slo k) ≤ S := max_le (by linarith) c
  refine ⟨Z, S, M, c, fun s hs y => ⟨f s hs y, ?_, fun y' d o => ?_⟩⟩ <;> simp only [mgL, mgU, Gs] <;> rw [← sq_abs (y + M)] <;> gcongr <;> first | linarith | (clear * - e o; grind) | (clear * - e; grind)
lemma tilt_ok (A : FU) {k} (hk : k < 361) (t x) {j} (hj : j < 5) : |tilt k t x j| * eig k < 1 := by
  obtain ⟨a, -, b, -, c⟩ := A.ei k hk
  --> a : 0 < eig k;  b : 0 < vr k 0;  c : (4 * eig k) ^ 2 ≤ vr k 2
  have p := vr_pos A hk
  --> p : 0 < vr k 2
  have e : 0 ≤ eff k t := by unfold eff; /-> ⊢ 0 ≤ t ^ 2 / (1 + 2 * t ^ 2 * vr k 2) -/ positivity
  have u : |t / √(1 + 2 * t ^ 2 * vr k 2)| * (4 * eig k) ≤ 0.72 := by
    refine le_of_sq_le_sq ?_ (by norm_num)
    --> ⊢ (|t / √(1 + 2 * t ^ 2 * vr k 2)| * (4 * eig k)) ^ 2 ≤ 0.72 ^ 2
    rw [mul_pow, sq_abs, div_pow, sq_sqrt (by positivity)]; grw [c]; field_simp; /-> ⊢ t ^ 2 * vr k 2 ≤ (1 + t ^ 2 * 2 * vr k 2) * 0.72 ^ 2 -/ nlinarith [mul_nonneg (sq_nonneg t) p.le]
  have v : 3.2 * eff k t * |ctr k t x| * eig k ≤ 1 := by
    rw [ctr, abs_div, abs_of_pos (a := max _ _) (by positivity), ← mul_div_assoc, div_mul_eq_mul_div, div_le_one (by positivity)]; /-> ⊢ 3.2 * eff k t * |x| * eig k ≤ max (1 + 2 * eff k t * vr k 0) (3.2 * eff k t * |x| * eig k) -/ simp
  grw [tilt, abs_sub, abs_mul, abs_mul, abs_of_nonneg (a := 2 * _) (by positivity), show |(j:ℝ) - 2| ≤ 2 by interval_cases j <;> norm_num]; /-> ⊢ (2 * |t / √(1 + 2 * t ^ 2 * vr k 2)| + 2 * eff k t * |ctr k t x|) * eig k < 1 -/ linarith
lemma pref_eq (A : FU) {k} (hk : k < 361) (t x m) : ∃ s c, 0 ≤ c ∧ Gs (t ^ 2) (vr k 2) (x + m) = c * exp (-s ^ 2) ∧ ∀ j, pref k t x j * exp (tilt k t x j * m) = c * exp ((j - 2) * s) := by
  have p := vr_pos A hk
  --> p : 0 < vr k 2
  refine ⟨t / √(1 + 2 * t ^ 2 * vr k 2) * (x + m - ctr k t x), exp (eff k t * ctr k t x * (ctr k t x - 2 * (x + m))) / √(1 + 2 * t ^ 2 * vr k 2), by positivity, ?_, fun j => ?_⟩
  --> ⊢ Gs (t ^ 2) (vr k 2) (x + m) = rexp (eff k t * ctr k t x * (ctr k t x - 2 * (x + m))) / √(1 + 2 * t ^ 2 * vr k 2) * rexp (-(t / √(1 + 2 * t ^ 2 * vr k 2) * (x + m - ctr k t x)) ^ 2)
  · rw [mul_pow, div_pow, sq_sqrt (by positivity), div_mul_eq_mul_div, ← exp_add, Gs, eff]; congr 2; /-> ⊢ -(t ^ 2 * (x + m) ^ 2 / (1 + 2 * t ^ 2 * vr k 2)) = t ^ 2 / (1 + 2 * t ^ 2 * vr k 2) * ctr k t x * (ctr k t x - 2 * (x + m)) + -(t ^ 2 / (1 + 2 * t ^ 2 * vr k 2) * (x + m - ctr k t x) ^ 2) -/ ring
  --> j : ℕ
  --> ⊢ … = rexp (eff k t * ctr k t x * (ctr k t x - 2 * (x + m))) / √(1 + 2 * t ^ 2 * vr k 2) * rexp ((↑j - 2) * (t / √(1 + 2 * t ^ 2 * vr k 2) * (x + m - ctr k t x)))
  simp only [pref, tilt, div_mul_eq_mul_div (exp _), ← exp_add]; congr 2; /-> ⊢ eff k t * ctr k t x * (ctr k t x - 2 * x) + (↑j - 2) * (t / √(1 + 2 * t ^ 2 * vr k 2)) * (x - ctr k t x) + ((↑j - 2) * (t / √(1 + 2 * t ^ 2 * vr k 2)) - 2 * eff k t * ctr k t x) * m = eff k t * ctr k t x * (ctr k t x - 2 * (x + m)) + (↑j - 2) * … -/ ring
lemma pref_nn {k t x j} : 0 ≤ pref k t x j := by simp only [pref]; /-> ⊢ 0 ≤ rexp (eff k t * ctr k t x * (ctr k t x - 2 * x) + (↑j - 2) * (t / √(1 + 2 * t ^ 2 * vr k 2)) * (x - ctr k t x)) / √(1 + 2 * t ^ 2 * vr k 2) -/ positivity
abbrev G2 (ι : Type) [Fintype ι] := (Γn ι).prod (Γn ι)
def zk (k : ℕ) (p : V162 × V162) : ℂ := ⟨mq k p.1 + lv k 2 p.2, lv k 1 p.1⟩
@[fun_prop] lemma mk_meas {α : Type} [MeasurableSpace α] {a b : α → ℝ} (h : Measurable a) (k : Measurable b) : Measurable fun x => Complex.mk (a x) (b x) := by
  simp only [Complex.mk_eq_add_mul_I]; fun_prop
@[fun_prop] lemma zk_meas (k) : Measurable (zk k) := by unfold zk mq lv; /-> ⊢ Measurable fun p => { re := ∑ i, vec k 0 ↑i * p.1 i + (∑ i, p.1 i * ∑ j, q1 k ↑i ↑j * p.1 j) / 2 + ∑ i, vec k 2 ↑i * p.2 i, im := ∑ i, vec k 1 ↑i * p.1 i } -/ fun_prop
lemma g_split (t z) : g t z = Gs (t ^ 2) 0 z.im * Gs (t ^ 2) 0 z.re := by simp [g, Gs, ← exp_add, Complex.sq_norm, Complex.normSq_apply]; /-> ⊢ -(t ^ 2 * (z.re * z.re + z.im * z.im)) = -(t ^ 2 * z.im ^ 2) + -(t ^ 2 * z.re ^ 2) -/ ring
lemma cond_g (k t) (c : ℂ) : ∃ v, HI (G2 _) (fun p => g t (c + zk k p)) v ∧ HI (Γn _) (fun x => Gs (t ^ 2) (vr k 2) (c.re + mq k x) * Gs (t ^ 2) 0 (c.im + lv k 1 x)) v := by
  have i := itg_gw (μ := G2 _) t (w := fun p => c + zk k p) (by fun_prop)
  --> i : Integrable (fun x => g t (c + zk k x)) (G2 (Fin 162))
  refine ⟨_, ⟨i, integral_prod _ i⟩, HI.cg ⟨i.integral_prod_left, rfl⟩ (fun x => ?_) rfl⟩
  --> x : Fin 162 → ℝ  ⊢ ∫ (y : Fin 162 → ℝ), g t (c + zk k (x, y)) ∂Γn (Fin 162) = …
  have := (hi_diag (sq_nonneg t) 162 0 0 (vec k 2 ·) (by simp) (c.re + mq k x)).2
  --> this : ∫ (x_1 : Fin 162 → ℝ), rexp (∑ i, (0 i * x_1 i + 0 i * x_1 i ^ 2 / 2)) * Gs (t ^ 2) 0 (c.re + mq k x + ∑ i, vec k 2 ↑i * x_1 i) ∂Γn (Fin 162) = rexp (∑ i, (0 i * 0 i / (1 - 0 i) - log (1 - 0 i)) / 2) * Gs (t ^ 2) (∑ i, vec k 2 ↑i * vec k 2 ↑i / (1 - 0 i)) (c.re + mq k x + ∑ i, 0 i * vec k 2 ↑i / (1 - 0 i))
  simp [← sq, ← lv.eq_1] at this
  --> this : ∫ (x_1 : Fin 162 → ℝ), Gs (t ^ 2) 0 (c.re + mq k x + lv k 2 x_1) ∂Γn (Fin 162) = Gs (t ^ 2) (∑ x, vec k 2 ↑x ^ 2) (c.re + mq k x)
  simp only [g_split, zk, Complex.add_re, Complex.add_im, integral_const_mul, ← add_assoc, this, vr, sum_range]; /-> ⊢ Gs (t ^ 2) 0 (c.im + lv k 1 x) * Gs (t ^ 2) (∑ x, vec k 2 ↑x ^ 2) (c.re + mq k x) = Gs (t ^ 2) (∑ x, vec k 2 ↑x ^ 2) (c.re + mq k x) * Gs (t ^ 2) 0 (c.im + lv k 1 x) -/ ring
lemma g_bd (A : FU) {k} (hk : k < 361) (t) (c : ℂ) : ∃ v, HI (G2 _) (fun p => g t (c + zk k p)) v ∧ gL k t c.re c.im ≤ v ∧ v ≤ gU k t c.re c.im := by
  obtain ⟨v, a, b⟩ := cond_g k t c
  --> v : ℝ;  a : HI (G2 (Fin 162)) (fun p => g t (c + zk k p)) v
  --> b : HI (Γn (Fin 162)) (fun x => Gs (t ^ 2) (vr k 2) (c.re + mq k x) * Gs (t ^ 2) 0 (c.im + lv k 1 x)) v
  have o (j : Fin 5) : ∃ v, HI (Γn _) (fun x => pref k t c.re j * (exp (tilt k t c.re j * mq k x) * Gs (t ^ 2) 0 (c.im + lv k 1 x))) v ∧ tL k t c.re c.im j ≤ v ∧ v ≤ tU k t c.re c.im j := by
    obtain ⟨Z, S, M, -, h⟩ := mgf2 A hk (tilt_ok A hk t c.re j.2)
    --> Z S M : ℝ
    --> h : ∀ s ≥ 0, ∀ (y : ℝ), HI (Γn (Fin 162)) (fun x => rexp (tilt k t c.re ↑j * mq k x) * Gs s 0 (y + lv k 1 x)) (rexp Z * Gs s S (y + M)) ∧ mgL k (tilt k t c.re ↑j) s y ≤ rexp Z * Gs s S (y + M) ∧ ∀ (y' d : ℝ), |y - y'| ≤ d → rexp Z * Gs s S (y + M) ≤ mgU k (tilt k t c.re ↑j) s y' d
    obtain ⟨a, b, d⟩ := h _ (sq_nonneg t) c.im
    --> a : HI (Γn (Fin 162)) (fun x => rexp (tilt k t c.re ↑j * mq k x) * Gs (t ^ 2) 0 (c.im + lv k 1 x)) (rexp Z * Gs (t ^ 2) S (c.im + M))
    --> b : mgL k (tilt k t c.re ↑j) (t ^ 2) c.im ≤ rexp Z * Gs (t ^ 2) S (c.im + M)
    --> d : ∀ (y' d : ℝ), |c.im - y'| ≤ d → rexp Z * Gs (t ^ 2) S (c.im + M) ≤ mgU k (tilt k t c.re ↑j) (t ^ 2) y' d
    exact ⟨_, a.mul _, mul_le_mul_of_nonneg_left b pref_nn, mul_le_mul_of_nonneg_left (d _ _ (by simp)) pref_nn⟩
  --> o : ∀ (j : Fin 5), ∃ v, HI (Γn (Fin 162)) (fun x => pref k t c.re ↑j * (rexp (tilt k t c.re ↑j * mq k x) * Gs (t ^ 2) 0 (c.im + lv k 1 x))) v ∧ tL k t c.re c.im ↑j ≤ v ∧ v ≤ tU k t c.re c.im ↑j
  choose w i l u using o
  --> w : Fin 5 → ℝ
  --> i : ∀ (j : Fin 5), HI (Γn (Fin 162)) (fun x => pref k t c.re ↑j * (rexp (tilt k t c.re ↑j * mq k x) * Gs (t ^ 2) 0 (c.im + lv k 1 x))) (w j)
  --> l : ∀ (j : Fin 5), tL k t c.re c.im ↑j ≤ w j;  u : ∀ (j : Fin 5), w j ≤ tU k t c.re c.im ↑j
  refine ⟨v, a, le_trans ?_ ((((i 2).mul 3).sub ((i 1).add (i 3))).le b fun x => ?_), (b.le (((((i 0).add (i 4)).mul (7 / 12)).add ((i 2).mul (13 / 2))).sub (((i 1).add (i 3)).mul (10 / 3))) fun x => ?_).trans ?_⟩
  --> ⊢ gL k t c.re c.im ≤ 3 * w 2 - (w 1 + w 3)
  · grw [← l 2, u 1, u 3]; /-> ⊢ gL k t c.re c.im ≤ 3 * tL k t c.re c.im ↑2 - (tU k t c.re c.im ↑1 + tU k t c.re c.im ↑3) -/ rfl
  rotate_right; grw [← l 1, ← l 3, u 0, u 4, u 2]; /-> ⊢ 7 / 12 * (tU k t c.re c.im ↑0 + tU k t c.re c.im ↑4) + 13 / 2 * tU k t c.re c.im ↑2 - 10 / 3 * (tL k t c.re c.im ↑1 + tL k t c.re c.im ↑3) ≤ gU k t c.re c.im -/ rfl
  --> x : Fin 162 → ℝ
  --> ⊢ 3 * (pref k t c.re ↑2 * (rexp (tilt k t c.re ↑2 * mq k x) * Gs (t ^ 2) 0 (c.im + lv k 1 x))) - (pref k t c.re ↑1 * (rexp (tilt k t c.re ↑1 * mq k x) * Gs (t ^ 2) 0 (c.im + lv k 1 x)) + pref k t c.re ↑3 * (rexp (tilt k t c.re ↑3 * mq k x) * Gs (t ^ 2) 0 (c.im + lv k 1 x))) ≤ Gs (t ^ 2) (vr k 2) (c.re + mq k x) * Gs (t ^ 2) 0 (c.im + lv k 1 x)
  all_goals
    obtain ⟨s, d, p, e, f⟩ := pref_eq A hk t c.re (mq k x)
    have := @Gs_nn (t ^ 2) 0 (c.im + lv k 1 x)
    have o := cosh_bd s; norm_num [← exp_nat_mul] at o
    simp only [← mul_assoc (pref _ _ _ _), e, f]; norm_num
  --> s d : ℝ;  p : 0 ≤ d;  e : Gs (t ^ 2) (vr k 2) (c.re + mq k x) = d * rexp (-s ^ 2)
  --> f : ∀ (j : ℕ), pref k t c.re j * rexp (tilt k t c.re j * mq k x) = d * rexp ((↑j - 2) * s)
  --> this : 0 ≤ Gs (t ^ 2) 0 (c.im + lv k 1 x)
  --> o : 3 ≤ rexp (-s ^ 2) + (rexp (-s) + rexp s) ∧ rexp (-s ^ 2) ≤ 7 / 12 * (rexp (-(2 * s)) + rexp (2 * s)) + 13 / 2 - 10 / 3 * (rexp (-s) + rexp s)
  --> ⊢ 3 * (d * Gs (t ^ 2) 0 (c.im + lv k 1 x)) ≤ d * rexp (-s ^ 2) * Gs (t ^ 2) 0 (c.im + lv k 1 x) + (d * rexp (-s) * Gs (t ^ 2) 0 (c.im + lv k 1 x) + d * rexp s * Gs (t ^ 2) 0 (c.im + lv k 1 x))
  linear_combination d * Gs (t ^ 2) 0 (c.im + lv k 1 x) * o.1
  --> s d : ℝ;  p : 0 ≤ d;  e : Gs (t ^ 2) (vr k 2) (c.re + mq k x) = d * rexp (-s ^ 2)
  --> f : ∀ (j : ℕ), pref k t c.re j * rexp (tilt k t c.re j * mq k x) = d * rexp ((↑j - 2) * s)
  --> this : 0 ≤ Gs (t ^ 2) 0 (c.im + lv k 1 x)
  --> o : 3 ≤ rexp (-s ^ 2) + (rexp (-s) + rexp s) ∧ rexp (-s ^ 2) ≤ 7 / 12 * (rexp (-(2 * s)) + rexp (2 * s)) + 13 / 2 - 10 / 3 * (rexp (-s) + rexp s)
  --> ⊢ d * rexp (-s ^ 2) * Gs (t ^ 2) 0 (c.im + lv k 1 x) ≤ 7 / 12 * (d * rexp (-(2 * s)) * Gs (t ^ 2) 0 (c.im + lv k 1 x) + d * rexp (2 * s) * Gs (t ^ 2) 0 (c.im + lv k 1 x)) + 13 / 2 * (d * Gs (t ^ 2) 0 (c.im + lv k 1 x)) - 10 / 3 * (d * rexp (-s) * Gs (t ^ 2) 0 (c.im + lv k 1 x) + d * rexp s * Gs (t ^ 2) 0 (c.im + lv k 1 x))
  linear_combination d * Gs (t ^ 2) 0 (c.im + lv k 1 x) * o.2
lemma big_bd (A : FU) {k T x y d} (hk : k < 361) (p : 0 < T) {c : ℂ} (hx : |c.re - x| ≤ d) (hy : |c.im - y| ≤ d) :
    (∀ᵐ p ∂G2 _, c + zk k p ≠ 0) ∧ UB (G2 _) (fun p => GT T (c + zk k p)) (big k T x y d) := by
  refine ub_GT (by fun_prop) p fun t l => ?_
  --> t : ℝ;  l : T ≤ t  ⊢ UB (G2 (Fin 162)) (fun x => g t (c + zk k x)) (T * big k T x y d * (t ^ 2)⁻¹)
  obtain ⟨v, a, b⟩ := cond_g k t c
  --> v : ℝ;  a : HI (G2 (Fin 162)) (fun p => g t (c + zk k p)) v
  --> b : HI (Γn (Fin 162)) (fun x => Gs (t ^ 2) (vr k 2) (c.re + mq k x) * Gs (t ^ 2) 0 (c.im + lv k 1 x)) v
  obtain ⟨Z, S, M, s, h⟩ := mgf2 A hk (tilt_ok A hk T x (j := 2) (by simp))
  --> Z S M : ℝ;  s : slo k ≤ S
  --> h : ∀ s ≥ 0, ∀ (y : ℝ), HI (Γn (Fin 162)) (fun x_1 => rexp (tilt k T x 2 * mq k x_1) * Gs s 0 (y + lv k 1 x_1)) (rexp Z * Gs s S (y + M)) ∧ mgL k (tilt k T x 2) s y ≤ rexp Z * Gs s S (y + M) ∧ ∀ (y' d : ℝ), |y - y'| ≤ d → rexp Z * Gs s S (y + M) ≤ mgU k (tilt k T x 2) s y' d
  have := p.trans_le l; have v2 := vr_pos A hk; have v1 := slo_pos A hk; have := @pref_nn k T x 2
  --> this✝ : 0 < t;  v2 : 0 < vr k 2;  v1 : 0 < slo k;  this : 0 ≤ pref k T x 2
  refine a.ub.le ((b.le ((h _ (sq_nonneg t) c.im).1.mul (T / t * (1 + 1 / (2 * T ^ 2 * vr k 2)) * (pref k T x 2 * exp (|tilt k T x 2| * d)))) fun z => ?_).trans ?_)
  --> z : Fin 162 → ℝ
  --> ⊢ Gs (t ^ 2) (vr k 2) (c.re + mq k z) * Gs (t ^ 2) 0 (c.im + lv k 1 z) ≤ T / t * (1 + 1 / (2 * T ^ 2 * vr k 2)) * (pref k T x 2 * rexp (|tilt k T x 2| * d)) * (rexp (tilt k T x 2 * mq k z) * Gs (t ^ 2) 0 (c.im + lv k 1 z))
  · rw [← mul_assoc _ _ (Gs _ _ _), mul_assoc (T / t * _)]; refine mul_le_mul_of_nonneg_right ?_ Gs_nn
    --> ⊢ Gs (t ^ 2) (vr k 2) (c.re + mq k z) ≤ … * (pref k T x 2 * rexp (|tilt k T x 2| * d) * rexp (tilt k T x 2 * mq k z))
    grw [Gs_big p l v2 le_rfl, ← hx, ← abs_mul, ← le_abs_self, mul_assoc (pref _ _ _ _), ← exp_add, ← mul_add]; gcongr
    --> ⊢ Gs (T ^ 2) (vr k 2) (c.re + mq k z) ≤ pref k T x 2 * rexp (tilt k T x 2 * (c.re - x + mq k z))
    obtain ⟨s, d, p, e, f⟩ := pref_eq A hk T x (c.re - x + mq k z)
    --> hx : |c.re - x| ≤ d✝;  hy : |c.im - y| ≤ d✝;  s : ℝ;  p : 0 ≤ d
    --> e : Gs (T ^ 2) (vr k 2) (x + (c.re - x + mq k z)) = d * rexp (-s ^ 2)
    --> f : ∀ (j : ℕ), pref k T x j * rexp (tilt k T x j * (c.re - x + mq k z)) = d * rexp ((↑j - 2) * s)
    rw [← add_assoc, add_sub_cancel] at e; rw [e, f]; gcongr; /-> e : Gs (T ^ 2) (vr k 2) (c.re + mq k z) = d * rexp (-s ^ 2)  ⊢ -s ^ 2 ≤ (↑2 - 2) * s -/ simp [sq_nonneg]
  --> ⊢ T / t * (1 + 1 / (2 * T ^ 2 * vr k 2)) * (pref k T x 2 * rexp (|tilt k T x 2| * d)) * (rexp Z * Gs (t ^ 2) S (c.im + M)) ≤ T * big k T x y d * (t ^ 2)⁻¹
  grw [big, ← (h _ (sq_nonneg T) c.im).2.2 _ _ hy, Gs_big p l v1 s]; apply le_of_eq; /-> ⊢ … * (rexp Z * (T / t * (1 + 1 / (2 * T ^ 2 * slo k)) * Gs (T ^ 2) S (c.im + M))) = T * (T * (1 + 1 / (2 * T ^ 2 * vr k 2)) * (1 + 1 / (2 * T ^ 2 * slo k)) * pref k T x 2 * rexp (|tilt k T x 2| * d) * (rexp Z * Gs (T ^ 2) S (c.im + M))) * (t ^ 2)⁻¹ -/ ring
lemma tY_bd (A : FU) {k L} (hk : k < 361) (p : 0 < L) (s : ℝ) (h : |s| = 1) : UB (G2 _) (fun p => ind L (s * (zk k p).im)) (tY k L) := by
  have v := (A.ei k hk).2.2.2.1
  --> v : 0 < vr k 1
  exact ((mills (fun i : Fin 162 => s * vec k 1 i) (by simp only [mul_pow, ← sq_abs s, h]; simp [vr, sum_range]) v (div_pos p v) L).comp measurePreserving_fst).cg (by simp [zk, lv, mul_sum, mul_assoc])
lemma tX_bd (A : FU) {k L} (hk : k < 361) (p : 0 < L) (s : ℝ) (h : |s| = 1) : UB (G2 _) (fun p => ind L (s * (zk k p).re)) (tX k s L) := by
  obtain ⟨a, -, b, -⟩ := A.ei k hk
  --> a : 0 < eig k;  b : 0 < vr k 0
  have v := vr_pos A hk
  --> v : 0 < vr k 2
  have l : 0 < lx k L := by unfold lx; /-> ⊢ 0 < min (0.97 * L / (vr k 0 + vr k 2)) (0.7 / eig k) -/ positivity
  obtain ⟨Z, S, M, -, o⟩ := mgf2 A hk (l := s * lx k L) (by grw [abs_mul, h, abs_of_pos l, lx, min_le_right]; field_simp; /-> ⊢ 0.7 < 1 -/ norm_num)
  --> Z S M : ℝ
  --> o : ∀ s_1 ≥ 0, ∀ (y : ℝ), HI (Γn (Fin 162)) (fun x => rexp (s * lx k L * mq k x) * Gs s_1 0 (y + lv k 1 x)) (rexp Z * Gs s_1 S (y + M)) ∧ mgL k (s * lx k L) s_1 y ≤ rexp Z * Gs s_1 S (y + M) ∧ ∀ (y' d : ℝ), |y - y'| ≤ d → rexp Z * Gs s_1 S (y + M) ≤ mgU k (s * lx k L) s_1 y' d
  obtain ⟨i, -, u⟩ := o 0 le_rfl 0
  --> i : HI (Γn (Fin 162)) (fun x => rexp (s * lx k L * mq k x) * Gs 0 0 (0 + lv k 1 x)) (rexp Z * Gs 0 S (0 + M))
  --> u : ∀ (y' d : ℝ), |0 - y'| ≤ d → rexp Z * Gs 0 S (0 + M) ≤ mgU k (s * lx k L) 0 y' d
  refine ((i.ub.le (u 0 0 (by simp))).mul (mil (vr k 2) (lx k L) L) (by unfold mil; positivity)).prod (ae_of_all _ fun x => ?_) (by simp [ind_nn]) (by simp only [zk, mq, lv]; /-> ⊢ Measurable fun p => ind L (s * (∑ i, vec k 0 ↑i * p.1 i + (∑ i, p.1 i * ∑ j, q1 k ↑i ↑j * p.1 j) / 2 + ∑ i, vec k 2 ↑i * p.2 i)) -/ fun_prop)
  --> x : Fin 162 → ℝ
  --> ⊢ UB (Γn (Fin 162)) (fun y => ind L (s * (zk k (x, y)).re)) (mil (vr k 2) (lx k L) L * (rexp (s * lx k L * mq k x) * Gs 0 0 (0 + lv k 1 x)))
  refine ((mills (fun i : Fin 162 => s * vec k 2 i) (by simp only [mul_pow, ← sq_abs s, h]; simp [vr, sum_range]) v l (L - s * mq k x)).cg fun y => ?_).le (le_of_eq ?_)
  --> y : Fin 162 → ℝ  ⊢ ind (L - s * mq k x) (∑ i, s * vec k 2 ↑i * y i) = ind L (s * (zk k (x, y)).re)
  · simp only [ind, zk, lv, mul_add, mul_sum, mul_assoc, sub_lt_iff_lt_add']
  --> ⊢ rexp (lx k L ^ 2 * vr k 2 / 2 - lx k L * (L - s * mq k x)) / (lx k L * √(2 * π * vr k 2)) = mil (vr k 2) (lx k L) L * …
  rw [show Gs 0 0 _ = 1 by simp [Gs], mul_one, mil, div_mul_eq_mul_div, ← exp_add]; congr 2; /-> ⊢ lx k L ^ 2 * vr k 2 / 2 - lx k L * (L - s * mq k x) = lx k L ^ 2 * vr k 2 / 2 - lx k L * L + s * lx k L * mq k x -/ ring
def J0 (w : ℂ) := ∑ m ∈ range (nT 0), (tq (m + 1) - tq m) * g (tm m) w
lemma J0_bd (A : FU) (c : ℂ) : UB (G2 _) (fun p => -1 * J0 (c + zk 189 p)) (-1 * ∑ m ∈ range (nT 0), (tq (m + 1) - tq m) * gL 189 (tm m) c.re c.im) := by
  choose v i l u using fun m => g_bd A (k := 189) (by simp) (tm m) c
  --> v : ℕ → ℝ;  i : ∀ (m : ℕ), HI (G2 (Fin 162)) (fun p => g (tm m) (c + zk 189 p)) (v m)
  --> l : ∀ (m : ℕ), gL 189 (tm m) c.re c.im ≤ v m;  u : ∀ (m : ℕ), v m ≤ gU 189 (tm m) c.re c.im
  refine ((HI.sum (range (nT 0)) fun m _ => (i m).mul (tq (m + 1) - tq m)).mul (-1)).ub.le ?_
  --> ⊢ -1 * ∑ i ∈ range (nT 0), (tq (i + 1) - tq i) * v i ≤ -1 * …
  simp only [neg_one_mul]; gcongr with m h; swap; /-> m : ℕ;  h : m ∈ range (nT 0)  ⊢ gL 189 (tm m) c.re c.im ≤ v m -/ exact l m
  --> m : ℕ;  h : m ∈ range (nT 0)  ⊢ 0 ≤ tq (m + 1) - tq m
  linarith [A.tq.2.1 m ((mem_range.1 h).trans_le A.tq.2.2.1)]
lemma cv_bd (A : FU) {k} (hk : k < 361) : UB (G2 _) (fun p => √π / 2 * cv (⟨Rx k, Ry k⟩ + zk k p)) (cvU k) := by
  choose v i l u using fun m => g_bd A hk (tq m) ⟨Rx k, Ry k⟩
  --> v : ℕ → ℝ
  --> i : ∀ (m : ℕ), HI (G2 (Fin 162)) (fun p => g (tq m) ({ re := Rx k, im := Ry k } + zk k p)) (v m)
  --> l : ∀ (m : ℕ), gL k (tq m) { re := Rx k, im := Ry k }.re { re := Rx k, im := Ry k }.im ≤ v m
  --> u : ∀ (m : ℕ), v m ≤ gU k (tq m) { re := Rx k, im := Ry k }.re { re := Rx k, im := Ry k }.im
  obtain ⟨z, mo, -, -, p⟩ := A.tq
  --> z : tq 0 = 0;  mo : ∀ m < nT 1, 0 ≤ tq m ∧ tq m < tq (m + 1);  p : 0 < tq (nT 1)
  have w (m) (h : m ∈ range (nT 1)) : 0 ≤ tq (m + 1) - tq m - wq m ∧ 0 ≤ wq m := by
    obtain ⟨a, b⟩ := mo m (mem_range.1 h); have := a.trans_lt b
    --> a : 0 ≤ tq m;  b : tq m < tq (m + 1);  this : 0 < tq (m + 1)
    unfold wq; /-> ⊢ 0 ≤ tq (m + 1) - tq m - (tq (m + 1) - tq m) * (2 * tq m + tq (m + 1)) / (3 * (tq m + tq (m + 1))) ∧ 0 ≤ (tq (m + 1) - tq m) * (2 * tq m + tq (m + 1)) / (3 * (tq m + tq (m + 1))) -/ constructor <;> field_simp <;> nlinarith
  refine ((UB.sum _ fun m h => (((i m).ub.le (u m)).mul _ (w m h).1).add (((i (m + 1)).ub.le (u _)).mul _ (w m h).2)).add
    (big_bd A (x := Rx k) (y := Ry k) (d := 0) (c := ⟨Rx k, Ry k⟩) hk p (by simp) (by simp)).2).mono (fun x => ?_) (fun _ => by unfold cv; positivity) (by fun_prop)
  --> x : (Fin 162 → ℝ) × (Fin 162 → ℝ)
  --> ⊢ √π / 2 * cv ({ re := Rx k, im := Ry k } + zk k x) ≤ ∑ i ∈ range (nT 1), ((tq (i + 1) - tq i - wq i) * g (tq i) ({ re := Rx k, im := Ry k } + zk k x) + wq i * g (tq (i + 1)) ({ re := Rx k, im := Ry k } + zk k x)) + GT (tq (nT 1)) ({ re := Rx k, im := Ry k } + zk k x)
  generalize _ + zk k x = w
  --> w : ℂ
  --> ⊢ √π / 2 * cv w ≤ ∑ i ∈ range (nT 1), ((tq (i + 1) - tq i - wq i) * g (tq i) w + wq i * g (tq (i + 1)) w) + GT (tq (nT 1)) w
  have c : Continuous (g · w) := by fun_prop
  grw [cv_split p, ← z, ← intervalIntegral.sum_integral_adjacent_intervals fun _ _ => c.intervalIntegrable _ _]; gcongr with m h
  --> m : ℕ;  h : m ∈ range (nT 1)
  --> ⊢ ∫ (x : ℝ) in tq m..tq (m + 1), g x w ≤ (tq (m + 1) - tq m - wq m) * g (tq m) w + wq m * g (tq (m + 1)) w
  obtain ⟨p, q⟩ := mo m (mem_range.1 h); have := p.trans_lt q
  --> p : 0 ≤ tq m;  q : tq m < tq (m + 1);  this : 0 < tq (m + 1)
  unfold wq; generalize tq m = a at *; generalize tq (m + 1) = b at *
  --> a : ℝ;  p : 0 ≤ a;  b : ℝ;  this : 0 < b;  q : a < b
  --> ⊢ ∫ (x : ℝ) in a..b, g x w ≤ (b - a - (b - a) * (2 * a + b) / (3 * (a + b))) * g a w + (b - a) * (2 * a + b) / (3 * (a + b)) * g b w
  have d : 0 < b ^ 2 - a ^ 2 := by nlinarith
  refine (intervalIntegral.integral_mono_on (g := fun t => (b ^ 2 * g a w - a ^ 2 * g b w + (g b w - g a w) * t ^ 2) / (b ^ 2 - a ^ 2)) q.le (c.intervalIntegrable _ _) (Continuous.intervalIntegrable (by fun_prop) _ _) fun t ⟨u, v⟩ => ?_).trans_eq ?_
  --> i : ∀ (m : ℕ), HI (G2 (Fin 162)) (fun p => g (tq m) ({ re := Rx k, im := Ry k } + zk k p)) (v✝ m)
  --> l : ∀ (m : ℕ), gL k (tq m) { re := Rx k, im := Ry k }.re { re := Rx k, im := Ry k }.im ≤ v✝ m
  --> u✝ : ∀ (m : ℕ), v✝ m ≤ gU k (tq m) { re := Rx k, im := Ry k }.re { re := Rx k, im := Ry k }.im;  t : ℝ
  --> x✝ : t ∈ Set.Icc a b;  u : a ≤ t;  v : t ≤ b
  --> ⊢ g t w ≤ (b ^ 2 * g a w - a ^ 2 * g b w + (g b w - g a w) * t ^ 2) / (b ^ 2 - a ^ 2)
  · have k (a) : g t w * ((t ^ 2 - a ^ 2) * ‖w‖ ^ 2 + 1) ≤ g a w := by unfold g; grw [add_one_le_exp, ← exp_add]; simp; /-> ⊢ (t ^ 2 - a ^ 2) * ‖w‖ ^ 2 + a ^ 2 * ‖w‖ ^ 2 ≤ t ^ 2 * ‖w‖ ^ 2 -/ linarith
    have : 0 ≤ b ^ 2 - t ^ 2 := by nlinarith
    have : 0 ≤ t ^ 2 - a ^ 2 := by nlinarith
    rw [le_div_iff₀ d]; /-> ⊢ g t w * (b ^ 2 - a ^ 2) ≤ b ^ 2 * g a w - a ^ 2 * g b w + (g b w - g a w) * t ^ 2 -/ linear_combination (b ^ 2 - t ^ 2) * k a + (t ^ 2 - a ^ 2) * k b
  --> ⊢ ∫ (u : ℝ) in a..b, (b ^ 2 * g a w - a ^ 2 * g b w + (g b w - g a w) * u ^ 2) / (b ^ 2 - a ^ 2) = …
  rw [intervalIntegral.integral_div, intervalIntegral.integral_add (by simp) (Continuous.intervalIntegrable (by fun_prop) _ _)]; simp; field_simp; /-> ⊢ ((b - a) * (b ^ 2 * g a w - a ^ 2 * g b w) * (2 + 1) + (g b w - g a w) * (b ^ 3 - a ^ 3)) * 3 * (a + b) = (b - a) * (2 + 1) * (b ^ 2 - a ^ 2) * (g a w * (3 * (a + b) - (a * 2 + b)) + g b w * (a * 2 + b)) -/ ring
end WC
end
end

/-! ## Theta sums and the thermodynamic limit -/
section
open MeasureTheory Finset Filter Topology Real ComplexConjugate
noncomputable section
namespace WC
abbrev Z2 := ℤ × ℤ
def lt2 (k : Z2) : T2 := ![k.1, k.2]
def RL (k : Z2) := Lm (lt2 k)
lemma RL_sub (a b) : RL (a - b) = RL a - RL b := by apply Complex.ext <;> simp [RL, Lm, lt2] <;> ring
lemma theta1 {t a : ℝ} (p : 0 < t) (l : t ≤ 0.4) (a0 : 0 < a) (a1 : a ≤ 1.91) (c : ℝ) (S : Finset ℤ) :
    ∑ n ∈ S, exp (-(t ^ 2 * (a * n + c) ^ 2)) ≤ √π / (t * a) * (1 + 3e-6 * t ^ 2) := by
  obtain ⟨s, e⟩ : ∃ s, s = (t * a) ^ 2 / π := ⟨_, rfl⟩
  have s0 : 0 < s := by rw [e]; /-> ⊢ 0 < (t * a) ^ 2 / π -/ positivity
  let q := 1e-6 * t ^ 2
  have q1 : q < 0.1 := by simp only [q]; /-> ⊢ 1e-6 * t ^ 2 < 0.1 -/ nlinarith
  have k : exp (-(π / s)) ≤ q := by
    have e1 : (2.7:ℝ) ^ 16 ≤ exp 16 := by rw [show exp 16 = exp 1 ^ 16 by simp]; gcongr; /-> ⊢ 2.7 ≤ rexp 1 -/ linarith [exp_one_gt_d9]
    trans exp (-(16 + 0.14 / t ^ 2))
    --> ⊢ rexp (-(π / s)) ≤ rexp (-(16 + 0.14 / t ^ 2))
    · grw [e, a1, exp_le_exp]; field_simp; /-> ⊢ -π ^ 2 ≤ -(1.91 ^ 2 * (t ^ 2 * 16 + 0.14)) -/ nlinarith [pi_gt_d2]
    --> ⊢ rexp (-(16 + 0.14 / t ^ 2)) ≤ q
    grw [exp_neg, exp_add, ← e1, ← add_one_le_exp]; simp only [q]; field_simp; /-> ⊢ 1 ≤ 2.7 ^ 16 * (0.14 + t ^ 2) * 1e-6 -/ nlinarith
  have G := hasSum_geometric_of_lt_one (r := q) (by positivity) (by linarith)
  --> G : HasSum (fun n => q ^ n) (1 - q)⁻¹
  have G : HasSum (fun n : ℤ => q ^ n.natAbs) _ := HasSum.of_nat_of_neg_add_one G (G.mul_right q)
  --> G : HasSum (fun n => q ^ n.natAbs) ((1 - q)⁻¹ + (1 - q)⁻¹ * q)
  let b := -t ^ 2 * a * c / π
  have P := Complex.tsum_exp_neg_quadratic (a := s) s0 b
  --> P : ∑' (n : ℤ), Complex.exp (-↑π * ↑s * ↑n ^ 2 + 2 * ↑π * ↑b * ↑n) = 1 / ↑s ^ (1 / 2) * ∑' (n : ℤ), Complex.exp (-↑π / ↑s * (↑n + Complex.I * ↑b) ^ 2)
  have u : Summable fun n : ℤ => exp (-π * s * n ^ 2 + 2 * π * b * n) :=
    ((summable_jacobiTheta₂_term_iff (-b * .I) (s * .I)).2 (by simpa)).norm.congr fun n => by rw [norm_jacobiTheta₂_term]; simp; /-> n : ℤ  ⊢ -(π * ↑n ^ 2 * s) + 2 * π * ↑n * b = -(π * s * ↑n ^ 2) + 2 * π * b * ↑n -/ ring
  have v := tsum_of_norm_bounded (f := fun n : ℤ => Complex.exp (-π / s * (n + .I * b) ^ 2)) (G.mul_left (exp (π / s * b ^ 2))) fun n => by
    --> n : ℤ  ⊢ ‖Complex.exp (-↑π / ↑s * (↑n + Complex.I * ↑b) ^ 2)‖ ≤ rexp (π / s * b ^ 2) * q ^ n.natAbs
    grw [← k, ← exp_nat_mul, ← exp_add, Complex.norm_exp, exp_le_exp, ← Complex.ofReal_neg, ← Complex.ofReal_div, Complex.re_ofReal_mul]
    --> ⊢ -π / s * ((↑n + Complex.I * ↑b) ^ 2).re ≤ π / s * b ^ 2 + ↑n.natAbs * -(π / s)
    have := Int.natAbs_le_self_sq n; rify at this
    --> this : |↑n| ≤ ↑n ^ 2
    simp [sq]; /-> ⊢ -π / s * (↑n * ↑n - b * b) + |↑n| * (π / s) ≤ π / s * (b * b) -/ linear_combination π / s * this
  --> v : ‖∑' (i : ℤ), Complex.exp (-↑π / ↑s * (↑i + Complex.I * ↑b) ^ 2)‖ ≤ rexp (π / s * b ^ 2) * ((1 - q)⁻¹ + (1 - q)⁻¹ * q)
  apply_fun (‖·‖) at P
  --> P : ‖∑' (n : ℤ), Complex.exp (-↑π * ↑s * ↑n ^ 2 + 2 * ↑π * ↑b * ↑n)‖ = ‖1 / ↑s ^ (1 / 2) * ∑' (n : ℤ), Complex.exp (-↑π / ↑s * (↑n + Complex.I * ↑b) ^ 2)‖
  rw [norm_mul, norm_div, Complex.norm_cpow_eq_rpow_re_of_pos s0, show (1 / 2 : ℂ).re = 1 / 2 by simp, ← sqrt_eq_rpow] at P
  --> P : … = ‖1‖ / √s * ‖…‖
  replace P := P.le; grw [v] at P
  --> P : … ≤ ‖1‖ / √s * (rexp (π / s * b ^ 2) * ((1 - q)⁻¹ + (1 - q)⁻¹ * q))
  have w := (u.sum_le_tsum S fun _ _ => exp_nonneg _).trans (le_norm_self _)
  --> w : ∑ i ∈ S, rexp (-π * s * ↑i ^ 2 + 2 * π * b * ↑i) ≤ ‖∑' (i : ℤ), rexp (-π * s * ↑i ^ 2 + 2 * π * b * ↑i)‖
  rw [← Complex.norm_real] at w; push_cast at w
  --> w : … ≤ ‖∑' (a : ℤ), Complex.exp (-↑π * ↑s * ↑a ^ 2 + 2 * ↑π * ↑b * ↑a)‖
  refine le_trans (le_of_eq ?_) ((div_le_div_of_nonneg_right (w.trans P) (exp_nonneg (π / s * b ^ 2))).trans ?_)
  --> ⊢ … = (∑ i ∈ S, rexp (-π * s * ↑i ^ 2 + 2 * π * b * ↑i)) / rexp (π / s * b ^ 2)
  · simp only [sum_div, ← exp_sub, e, b]; congr! 2; field_simp; /-> x✝ : ℤ;  a✝ : x✝ ∈ S  ⊢ -(a * ↑x✝ + c) ^ 2 = a * ↑x✝ * (-(a * ↑x✝) + -(c * 2)) - c ^ 2 -/ ring
  --> ⊢ ‖1‖ / √s * (rexp (π / s * b ^ 2) * ((1 - q)⁻¹ + (1 - q)⁻¹ * q)) / rexp (π / s * b ^ 2) ≤ √π / (t * a) * (1 + 3e-6 * t ^ 2)
  grw [show (1 - q)⁻¹ + (1 - q)⁻¹ * q ≤ 1 + 3e-6 * t ^ 2 by rw [← mul_one_add, inv_mul_le_iff₀ (by linarith)]; simp only [q] at q1 ⊢; /-> q1 : 1e-6 * t ^ 2 < 0.1  ⊢ 1 + 1e-6 * t ^ 2 ≤ (1 - 1e-6 * t ^ 2) * (1 + 3e-6 * t ^ 2) -/ nlinarith [sq_nonneg t]]
  --> ⊢ ‖1‖ / √s * (rexp (π / s * b ^ 2) * (1 + 3e-6 * t ^ 2)) / rexp (π / s * b ^ 2) ≤ √π / (t * a) * (1 + 3e-6 * t ^ 2)
  rw [show √s = t * a / √π by rw [e, sqrt_div' _ pi_pos.le, sqrt_sq (by positivity)], norm_one]; field_simp; /-> ⊢ 1 ≤ 1 -/ rfl
lemma theta {t} (p : 0 < t) (l : t ≤ 0.4) (w) (S : Finset Z2) : ∑ k ∈ S, g t (w - RL k) ≤ dens * π / t ^ 2 + 1e-5 := by
  have := hh_pos
  --> this : 0 < hh
  grw [sum_le_sum_of_subset_of_nonneg S.subset_product fun _ _ _ => g_pos.le, sum_product_right]
  --> ⊢ ∑ y ∈ image Prod.snd S, ∑ x ∈ image Prod.fst S, g t (w - RL (x, y)) ≤ dens * π / t ^ 2 + 1e-5
  have e (i j) : g t (w - RL (i, j)) = exp (-(t ^ 2 * (hh * j + -w.im) ^ 2)) * exp (-(t ^ 2 * (1.9045 * i + (0.95225 * j - w.re)) ^ 2)) := by
    simp [g, ← exp_add, Complex.sq_norm, Complex.normSq_apply, RL, Lm, lt2]; /-> ⊢ -(t ^ 2 * ((w.re - (1.9045 * ↑i + 0.95225 * ↑j)) * (w.re - (1.9045 * ↑i + 0.95225 * ↑j)) + (w.im - hh * ↑j) * (w.im - hh * ↑j))) = -(t ^ 2 * (hh * ↑j + -w.im) ^ 2) + -… -/ ring
  simp only [e, ← mul_sum]
  --> ⊢ ∑ x ∈ image Prod.snd S, rexp (-(t ^ 2 * (hh * ↑x + -w.im) ^ 2)) * ∑ i ∈ image Prod.fst S, rexp (-(t ^ 2 * (1.9045 * ↑i + (0.95225 * ↑x - w.re)) ^ 2)) ≤ dens * π / t ^ 2 + 1e-5
  grw [sum_le_sum fun j _ => mul_le_mul_of_nonneg_left (theta1 (a := 1.9045) p l (by norm_num) (by norm_num) _ _) (exp_nonneg _), ← sum_mul, theta1 p l hh_pos (by linarith [hh_bd.2])]
  --> ⊢ √π / (t * hh) * (1 + 3e-6 * t ^ 2) * (√π / (t * 1.9045) * (1 + 3e-6 * t ^ 2)) ≤ dens * π / t ^ 2 + 1e-5
  trans dens * √π ^ 2 / t ^ 2 + dens * √π ^ 2 * (6e-6 + 9e-12 * t ^ 2)
  --> ⊢ … ≤ dens * √π ^ 2 / t ^ 2 + dens * √π ^ 2 * (6e-6 + 9e-12 * t ^ 2)
  · unfold dens; apply le_of_eq; field_simp; /-> ⊢ (1 + t ^ 2 * 3e-6) ^ 2 = 1 + t ^ 2 * (6e-6 + t ^ 2 * 9e-12) -/ ring
  --> ⊢ dens * √π ^ 2 / t ^ 2 + dens * √π ^ 2 * (6e-6 + 9e-12 * t ^ 2) ≤ dens * π / t ^ 2 + 1e-5
  rw [sq_sqrt pi_pos.le]; gcongr; grw [dens_le, l]; /-> ⊢ 1.01 * (6e-6 + 9e-12 * 0.4 ^ 2) ≤ 1e-5 -/ norm_num
lemma g_add (t a b) : g t (a + b) = g t a * exp (-t ^ 2 * (2 * inner ℝ a b + ‖b‖ ^ 2)) := by rw [g, g, ← exp_add, norm_add_sq_real]; /-> ⊢ rexp (-t ^ 2 * (‖a‖ ^ 2 + 2 * inner ℝ a b + ‖b‖ ^ 2)) = rexp (-t ^ 2 * ‖a‖ ^ 2 + -t ^ 2 * (2 * inner ℝ a b + ‖b‖ ^ 2)) -/ ring_nf
lemma g_diff {t} (p : 0 < t) (l : t ≤ 0.01) (R) {a b : ℂ} (ha : ‖a‖ ≤ 8) (hb : ‖b‖ ≤ 8) : g t (R + a + b) - g t (R + a) - g t (R + b) + g t R ≤ 4000 * exp 4 * t ^ 2 * g (t / 2) R := by
  have e {x y : ℝ} (h : |x| ≤ y) : |exp x - 1| ≤ y * exp y := by
    have := (abs_nonneg _).trans h
    --> this : 0 ≤ y
    trans |x| * exp |x|; swap; /-> ⊢ |x| * rexp |x| ≤ y * rexp y -/ gcongr
    --> ⊢ |rexp x - 1| ≤ |x| * rexp |x|
    rw [← norm_eq_abs, ← Complex.norm_real]; push_cast; /-> ⊢ ‖Complex.exp ↑x - 1‖ ≤ |x| * rexp |x| -/ simpa using Complex.norm_exp_sub_sum_le_norm_mul_exp x 1
  obtain ⟨u, hu⟩ : ∃ u, t * ‖R‖ = u := ⟨_, rfl⟩
  have u0 : 0 ≤ u := by rw [← hu]; /-> ⊢ 0 ≤ t * ‖R‖ -/ positivity
  have k {a : ℂ} (h : ‖a‖ ≤ 8) : |-t ^ 2 * (2 * inner ℝ R a + ‖a‖ ^ 2)| ≤ 16 * t * (u + 1) := by
    grw [abs_mul, abs_add_le, abs_mul, abs_real_inner_le_norm, abs_neg, abs_sq, abs_sq, h, ← hu, abs_two]; /-> ⊢ t ^ 2 * (2 * (‖R‖ * 8) + 8 ^ 2) ≤ 16 * t * (t * ‖R‖ + 1) -/ nlinarith
  have z : |-t ^ 2 * (2 * inner ℝ a b)| ≤ 128 * t ^ 2 := by grw [abs_mul, abs_mul, abs_real_inner_le_norm, ha, hb]; simp; /-> ⊢ t ^ 2 * (2 * (8 * 8)) ≤ 128 * t ^ 2 -/ linarith
  have x := k ha; have y := k hb
  --> x : |-t ^ 2 * (2 * inner ℝ R a + ‖a‖ ^ 2)| ≤ 16 * t * (u + 1)
  --> y : |-t ^ 2 * (2 * inner ℝ R b + ‖b‖ ^ 2)| ≤ 16 * t * (u + 1)
  simp only [g_add]; rw [inner_add_left, mul_add 2, add_assoc, mul_add _ (2 * inner ℝ R b), mul_add _ (2 * inner ℝ a b), add_left_comm, ← mul_add, exp_add]
  --> ⊢ g t R * rexp (-t ^ 2 * (2 * inner ℝ R a + ‖a‖ ^ 2)) * (rexp (-t ^ 2 * (2 * inner ℝ a b)) * rexp (-t ^ 2 * (2 * inner ℝ R b + ‖b‖ ^ 2))) - g t R * rexp (-t ^ 2 * (2 * inner ℝ R a + ‖a‖ ^ 2)) - g t R * rexp (-t ^ 2 * (2 * inner ℝ R b + ‖b‖ ^ 2)) + g t R ≤ 4000 * rexp 4 * t ^ 2 * g (t / 2) R
  generalize -t ^ 2 * (2 * inner ℝ R a + _) = X at *; generalize -t ^ 2 * (2 * inner ℝ R b + _) = Y at *; generalize -t ^ 2 * (2 * inner ℝ a b) = Z at *
  --> X : ℝ;  x : |X| ≤ 16 * t * (u + 1);  Y : ℝ;  y : |Y| ≤ 16 * t * (u + 1);  Z : ℝ
  --> z : |Z| ≤ 128 * t ^ 2
  --> ⊢ g t R * rexp X * (rexp Z * rexp Y) - g t R * rexp X - g t R * rexp Y + g t R ≤ 4000 * rexp 4 * t ^ 2 * g (t / 2) R
  have := @g_pos t R
  --> this : 0 < g t R
  trans g t R * |(exp X - 1) * (exp Y - 1) + exp X * exp Y * (exp Z - 1)|
  --> ⊢ … ≤ g t R * |(rexp X - 1) * (rexp Y - 1) + rexp X * rexp Y * (rexp Z - 1)|
  · grw [← le_abs_self]; /-> ⊢ … ≤ g t R * ((rexp X - 1) * (rexp Y - 1) + rexp X * rexp Y * (rexp Z - 1)) -/ linarith
  --> ⊢ g t R * |(rexp X - 1) * (rexp Y - 1) + rexp X * rexp Y * (rexp Z - 1)| ≤ 4000 * rexp 4 * t ^ 2 * g (t / 2) R
  grw [abs_add_le]; simp only [abs_mul, abs_exp]; grw [e x, e y, e z, le_of_abs_le x, le_of_abs_le y]
  --> ⊢ g t R * (16 * t * (u + 1) * rexp (16 * t * (u + 1)) * (16 * t * (u + 1) * rexp (16 * t * (u + 1))) + rexp (16 * t * (u + 1)) * rexp (16 * t * (u + 1)) * (128 * t ^ 2 * rexp (128 * t ^ 2))) ≤ 4000 * rexp 4 * t ^ 2 * g (t / 2) R
  have q : exp (16 * t * (u + 1)) ≤ exp (u / 4 + 1) := by gcongr; /-> ⊢ 16 * t * (u + 1) ≤ u / 4 + 1 -/ nlinarith
  have r : u + 1 ≤ 4 * exp (u / 4) := by linarith [add_one_le_exp (u / 4)]
  trans g t R * (16 * t * (4 * exp (u / 4)) * exp (u / 4 + 1) * (16 * t * (4 * exp (u / 4)) * exp (u / 4 + 1)) + exp (u / 4 + 1) * exp (u / 4 + 1) * (128 * t ^ 2 * exp (u / 4 + u / 4 + 1)))
  --> ⊢ … ≤ g t R * (16 * t * (4 * rexp (u / 4)) * rexp (u / 4 + 1) * (16 * t * (4 * rexp (u / 4)) * rexp (u / 4 + 1)) + rexp (u / 4 + 1) * rexp (u / 4 + 1) * (128 * t ^ 2 * rexp (u / 4 + u / 4 + 1)))
  · gcongr _ * (_ * ?_ * ?_ * (_ * ?_ * ?_) + ?_ * ?_ * (_ * exp ?_)); /-> ⊢ 128 * t ^ 2 ≤ u / 4 + u / 4 + 1 -/ nlinarith
  --> ⊢ g t R * (16 * t * (4 * rexp (u / 4)) * rexp (u / 4 + 1) * (16 * t * (4 * rexp (u / 4)) * rexp (u / 4 + 1)) + rexp (u / 4 + 1) * rexp (u / 4 + 1) * (128 * t ^ 2 * rexp (u / 4 + u / 4 + 1))) ≤ 4000 * rexp 4 * t ^ 2 * g (t / 2) R
  have : g t R * exp (u / 4 + u / 4 + u / 4 + u / 4 + 1 + 1 + 1) ≤ exp 4 * g (t / 2) R := by
    simp only [g, ← exp_add, exp_le_exp]; subst hu; /-> u0 : 0 ≤ t * ‖R‖;  k : ∀ {a : ℂ}, ‖a‖ ≤ 8 → |-t ^ 2 * (2 * inner ℝ R a + ‖a‖ ^ 2)| ≤ 16 * t * (t * ‖R‖ + 1);  x : |X| ≤ 16 * t * (t * ‖R‖ + 1);  y : |Y| ≤ 16 * t * (t * ‖R‖ + 1);  q : rexp (16 * t * (t * ‖R‖ + 1)) ≤ rexp (t * ‖R‖ / 4 + 1);  r : t * ‖R‖ + 1 ≤ 4 * rexp (t * ‖R‖ / 4)  ⊢ -t ^ 2 * ‖R‖ ^ 2 + (t * ‖R‖ / 4 + t * ‖R‖ / 4 + t * ‖R‖ / 4 + t * ‖R‖ / 4 + 1 + 1 + 1) ≤ 4 + -(t / 2) ^ 2 * ‖R‖ ^ 2 -/ linarith [sq_nonneg (t * ‖R‖ - 2 / 3)]
  simp only [exp_add] at this ⊢
  --> this : g t R * (rexp (u / 4) * rexp (u / 4) * rexp (u / 4) * rexp (u / 4) * rexp 1 * rexp 1 * rexp 1) ≤ rexp 4 * g (t / 2) R
  --> ⊢ g t R * (16 * t * (4 * rexp (u / 4)) * (rexp (u / 4) * rexp 1) * (16 * t * (4 * rexp (u / 4)) * (rexp (u / 4) * rexp 1)) + rexp (u / 4) * rexp 1 * (rexp (u / 4) * rexp 1) * (128 * t ^ 2 * (rexp (u / 4) * rexp (u / 4) * rexp 1))) ≤ 4000 * rexp 4 * t ^ 2 * g (t / 2) R
  linear_combination 4000 * t ^ 2 * this + t ^ 2 * g t R * exp (u / 4) ^ 4 * exp 1 ^ 2 * (by linarith [exp_one_gt_two] : 4096 ≤ 3872 * exp 1)
def Sq (n : ℕ) : Finset Z2 := Ico (0:ℤ) n ×ˢ Ico (0:ℤ) n
lemma card_Sq (n) : (Sq n).card = n ^ 2 := by simp [Sq, sq]
def flo (t : T2) : Z2 := (⌊t 0⌋, ⌊t 1⌋)
@[fun_prop] lemma flo_meas : Measurable flo := ((measurable_pi_apply 0).floor).prodMk (measurable_pi_apply 1).floor
lemma hi_flo (n) (f : Z2 → ℝ) : HI (bx n) (fun t => f (flo t)) (∑ k ∈ Sq n, f k) := by
  have a : bx n = volume.restrict (flo ⁻¹' Sq n) := by
    refine (Measure.restrict_congr_set Measure.univ_pi_Ico_ae_eq_Icc.symm).trans (congrArg _ ?_)
    --> ⊢ (Set.univ.pi fun i => Set.Ico (0 i) ↑n) = flo ⁻¹' ↑(Sq n)
    ext t; /-> t : Fin 2 → ℝ  ⊢ (t ∈ Set.univ.pi fun i => Set.Ico (0 i) ↑n) ↔ t ∈ flo ⁻¹' ↑(Sq n) -/ simp [flo, Sq, Int.le_floor, Int.floor_lt]
  have m : MeasurePreserving flo volume .count := ⟨flo_meas, Measure.ext_of_singleton fun k => by
    --> k : Z2  ⊢ (Measure.map flo volume) {k} = Measure.count {k}
    rw [Measure.map_apply flo_meas (by simp), show flo ⁻¹' {k} = Set.univ.pi fun i => Set.Ico (lt2 k i) (lt2 k i + 1) by ext t; simp [flo, lt2, Prod.ext_iff, Int.floor_eq_iff], Real.volume_pi_Ico]; /-> ⊢ ∏ i, ENNReal.ofReal (lt2 k i + 1 - lt2 k i) = Measure.count {k} -/ simp⟩
  have : IsFiniteMeasure (Measure.count.restrict (Sq n : Set Z2)) := isFiniteMeasure_restrict.2 (by simp)
  have i : IntegrableOn f (Sq n) .count := by rw [← Set.biUnion_of_singleton (Sq n : Set Z2), integrableOn_finite_biUnion (by simp)]; /-> ⊢ ∀ i ∈ ↑(Sq n), IntegrableOn f {i} Measure.count -/ simp
  rw [a]; /-> ⊢ HI (volume.restrict (flo ⁻¹' ↑(Sq n))) (fun t => f (flo t)) (∑ k ∈ Sq n, f k) -/ exact HI.comp ⟨i, by rw [setIntegral_finset _ i]; simp⟩ (m.restrict_preimage (Sq n).measurableSet)
def ES (n : ℕ) (t : ℝ) (U : Z2 → ℂ) := ∑ i ∈ Sq n, (∑ j ∈ (Sq n).erase i, g t (RL i + U i - (RL j + U j)) - 2 * bgp n (g t) (RL i + U i)) + bb n (g t)
lemma ES_small {t} (p : 0 < t) (l : t ≤ 0.01) (n) {U : Z2 → ℂ} (h : ∀ i, ‖U i‖ ≤ 3) : ES n t U ≤ n ^ 2 * (20000 * exp 4) := by
  let X (i) := RL i + U i
  have b (s) : ‖X (flo s) - Lm s‖ ≤ 8 := by
    have : ‖s - lt2 (flo s)‖ ≤ 1 := by rw [pi_norm_le_iff_of_nonneg zero_le_one]; simp only [Pi.sub_apply]; /-> ⊢ ∀ (i : Fin 2), ‖s i - lt2 (flo s) i‖ ≤ 1 -/ simp [lt2, flo, Int.abs_fract, (Int.fract_lt_one _).le]
    grw [add_sub_right_comm, norm_add_le, h, norm_sub_rev, RL, ← Lm_sub, Lm_le, this]; /-> ⊢ 5 * 1 + 3 ≤ 8 -/ norm_num
  have i (t z) : HI (bx n) (fun s => g t (z - Lm s)) (bgp n (g t) z) := ⟨itg_gw t (by fun_prop), rfl⟩
  have a (s) := ((((hi_flo n fun j => g t (X (flo s) - X j)).sub (i t (X (flo s)))).sub (hi_flo n fun j => g t (X j - Lm s))).add (i t (Lm s))).le ((i (t / 2) (Lm s)).mul (4000 * exp 4 * t ^ 2)) fun r => by
    --> s r : T2
    --> ⊢ g t (X (flo s) - X (flo r)) - g t (X (flo s) - Lm r) - g t (X (flo r) - Lm s) + g t (Lm s - Lm r) ≤ 4000 * rexp 4 * t ^ 2 * g (t / 2) (Lm s - Lm r)
    rw [show g t (X (flo r) - Lm s) = g t (Lm s - X (flo r)) by simp only [g, norm_sub_rev]]
    --> ⊢ … - g t (Lm s - X (flo r)) + g t (Lm s - Lm r) ≤ …
    convert g_diff p l (Lm s - Lm r) (b s) ((norm_neg _).trans_le (b r)) using 4 <;> ring_nf
  --> a : ∀ (s : T2), ∑ k ∈ Sq n, g t (X (flo s) - X k) - bgp n (g t) (X (flo s)) - ∑ k ∈ Sq n, g t (X k - Lm s) + bgp n (g t) (Lm s) ≤ 4000 * rexp 4 * t ^ 2 * bgp n (g (t / 2)) (Lm s)
  have := ((((hi_flo n fun i => ∑ j ∈ Sq n, g t (X i - X j)).sub (hi_flo n fun i => bgp n (g t) (X i))).sub (HI.sum (Sq n) fun j _ => i t (X j))).add ⟨itg_bgp p n Lm_meas, rfl⟩).le ⟨integrable_const (20000 * exp 4), rfl⟩ fun s =>
    (a s).trans (by grw [bgp_le (half_pos p), dens_le]; field_simp; /-> s : T2  ⊢ 4000 * 1.01 * 2 ^ 2 ≤ 20000 -/ norm_num)
  --> this : ∑ k ∈ Sq n, ∑ j ∈ Sq n, g t (X k - X j) - ∑ k ∈ Sq n, bgp n (g t) (X k) - ∑ i ∈ Sq n, bgp n (g t) (X i) + ∫ (x : T2), bgp n (g t) (Lm x) ∂bx n ≤ ∫ (x : T2), 20000 * rexp 4 ∂bx n
  simp only [integral_const, bx_univ, smul_eq_mul, ← sum_sub_distrib, sub_sub, ← two_mul] at this
  --> this : ∑ x ∈ Sq n, (∑ j ∈ Sq n, g t (X x - X j) - 2 * bgp n (g t) (X x)) + … ≤ ↑n ^ 2 * (20000 * rexp 4)
  exact le_trans (add_le_add (sum_le_sum fun i _ => sub_le_sub_right (sum_le_sum_of_subset_of_nonneg (erase_subset _ _) fun _ _ _ => g_pos.le) _) le_rfl) this
lemma bgp_lim {t ε} (p : 0 < t) (e : 0 < ε) : ∀ᶠ n : ℕ in atTop, ∀ U : Z2 → ℂ, (∀ i, ‖U i‖ ≤ 3) → n ^ 2 * (dens * π / t ^ 2 - ε) ≤ ∑ i ∈ Sq n, bgp n (g t) (RL i + U i) := by
  obtain ⟨L, l⟩ := (bulk (itg_g p) (half_pos e)).exists
  --> L : ℕ
  --> l : ∀ (n : ℕ) (t_1 : T2), deep (↑L) n t_1 → ‖(∫ (s : T2), g t (Lm t_1 - Lm s)) - ∫ (s : T2), g t (Lm t_1 - Lm s) ∂bx n‖ ≤ ε / 2
  filter_upwards [eventually_gt_atTop 0, eventually_ge_atTop (2 * L + 6), ((sq_lim (2 * L + 6)).mul_const (dens * π / t ^ 2 - ε / 2)).eventually_const_le (u := dens * π / t ^ 2 - ε) (by linarith)] with n n0 hn h U u
  --> n : ℕ;  n0 : 0 < n;  hn : 2 * L + 6 ≤ n
  --> h : dens * π / t ^ 2 - ε ≤ (↑n - (2 * ↑L + 6)) ^ 2 / ↑n ^ 2 * (dens * π / t ^ 2 - ε / 2);  U : Z2 → ℂ
  --> u : ∀ (i : Z2), ‖U i‖ ≤ 3
  let S : Finset ℤ := Ico (L + 3) (n - L - 3)
  refine le_trans (le_trans ?_ (card_nsmul_le_sum (S ×ˢ S) _ (dens * π / t ^ 2 - ε / 2) fun i m => ?_)) (sum_le_sum_of_subset_of_nonneg (fun i => by simp [S, Sq]; omega) fun _ _ _ => bgp_nn)
  --> ⊢ ↑n ^ 2 * (dens * π / t ^ 2 - ε) ≤ #(S ×ˢ S) • (dens * π / t ^ 2 - ε / 2)
  · have : S.card + (2 * L + 6) = n := by simp [S]; /-> ⊢ (↑n - ↑L - 3 - (↑L + 3)).toNat + (2 * L + 6) = n -/ omega
    rify at this; grw [h]; simp [eq_sub_of_add_eq this]; field_simp; /-> this : ↑(#S) + (2 * ↑L + 6) = ↑n  ⊢ (↑n - (2 * ↑L + 6)) ^ 2 * (2 * dens * π - t ^ 2 * ε) ≤ (↑n - (2 * ↑L + 6)) ^ 2 * (2 * dens * π - t ^ 2 * ε) -/ rfl
  --> i : ℤ × ℤ;  m : i ∈ S ×ˢ S  ⊢ dens * π / t ^ 2 - ε / 2 ≤ bgp n (g t) (RL i + U i)
  obtain ⟨s, e⟩ := Lm_surj (RL i + U i)
  --> s : T2;  e : Lm s = RL i + U i
  have := le_of_abs_le (l n s fun k => by
    --> k : Fin 2  ⊢ ↑L ≤ s k ∧ s k + ↑L ≤ ↑n
    have a := le_Lm (s - lt2 i) k; grw [Lm_sub, e, RL, add_sub_cancel_left, u, abs_le, Pi.sub_apply] at a
    --> a : -3 ≤ s k - lt2 i k ∧ s k - lt2 i k ≤ 3
    simp [S] at m; rify at m
    --> m : (↑L + 3 ≤ ↑i.1 ∧ ↑i.1 < ↑n - ↑L - 3) ∧ ↑L + 3 ≤ ↑i.2 ∧ ↑i.2 < ↑n - ↑L - 3
    have : L + 3 ≤ lt2 i k ∧ lt2 i k < n - L - 3 := by fin_cases k; /-> a : -3 ≤ s ((fun i => i) ⟨0, ⋯⟩) - lt2 i ((fun i => i) ⟨0, ⋯⟩) ∧ s ((fun i => i) ⟨0, ⋯⟩) - lt2 i ((fun i => i) ⟨0, ⋯⟩) ≤ 3  ⊢ ↑L + 3 ≤ lt2 i ((fun i => i) ⟨0, ⋯⟩) ∧ lt2 i ((fun i => i) ⟨0, ⋯⟩) < ↑n - ↑L - 3 -/ exacts [m.1, m.2]
    constructor <;> linarith)
  --> this : (∫ (s_1 : T2), g t (Lm s - Lm s_1)) - ∫ (s_1 : T2), g t (Lm s - Lm s_1) ∂bx n ≤ ε / 2
  rw [int_gL p, e] at this; unfold bgp; /-> this : dens * π / t ^ 2 - ∫ (s : T2), g t (RL i + U i - Lm s) ∂bx n ≤ ε / 2  ⊢ dens * π / t ^ 2 - ε / 2 ≤ ∫ (s : T2), g t (RL i + U i - Lm s) ∂bx n -/ linarith
lemma thermo {α : Type} [MeasurableSpace α] {μ : Measure α} [IsProbabilityMeasure μ] {U : Z2 → α → ℂ} (m : ∀ i, Measurable (U i)) (u : ∀ x i, ‖U i x‖ ≤ 3) {F v} (f : UB hl F v)
    (h : ∀ t > 0, ∀ i (S : Finset Z2), UB μ (fun x => ∑ j ∈ S.erase i, g t (RL i + U i x - (RL j + U j x))) (F t + dens * π / t ^ 2)) {ε} (e : 0 < ε) :
    ∀ᶠ n : ℕ in atTop, ∀ s : Fin (n ^ 2) ↪ Z2, univ.map s = Sq n → (∀ᵐ x ∂μ, Function.Injective fun i => RL i + U i x) →
      UB μ (fun x => √π / 2 * En n cv fun i => RL (s i) + U (s i) x) (n ^ 2 * (v + ε)) := by
  have M (n) : Measurable fun p : ℝ × α => ES n p.1 (U · p.2) := .add (by fun_prop) ((bb_meas n).comp measurable_fst)
  have I {t} (p : 0 < t) (n) : Integrable (fun x => ES n t (U · x)) μ := (integrable_finset_sum _ fun i _ => (h t p i _).1.sub ((itg_bgp p n (by fun_prop)).const_mul 2)).add (integrable_const _)
  let G (n : ℕ) (t) := max ((∫ x, ES n t (U · x) ∂μ) / n ^ 2 - F t) 0
  have B {t} (p : 0 < t) {n : ℕ} (n0 : 0 < n) {c} (c0 : 0 ≤ c) (k : ∀ x, n ^ 2 * (dens * π / t ^ 2 - c) ≤ ∑ i ∈ Sq n, bgp n (g t) (RL i + U i x)) : G n t ≤ 2 * c := by
    have a := (UB.sum (Sq n) fun i _ => h t p i (Sq n)).add (HI.const (n ^ 2 * (2 * c - dens * π / t ^ 2))).ub
    --> a : UB μ (fun x => ∑ i ∈ Sq n, ∑ j ∈ (Sq n).erase i, g t (RL i + U i x - (RL j + U j x)) + ↑n ^ 2 * (2 * c - dens * π / t ^ 2)) (∑ i ∈ Sq n, (F t + dens * π / t ^ 2) + ↑n ^ 2 * (2 * c - dens * π / t ^ 2))
    refine max_le ?_ (by positivity)
    --> ⊢ (∫ (x : α), ES n t fun x_1 => U x_1 x ∂μ) / ↑n ^ 2 - F t ≤ 2 * c
    grw [integral_mono (I p n) a.1 fun x => by simp only [ES, sum_sub_distrib, ← mul_sum]; linarith [k x, bb_le p n], a.2, sum_const, card_Sq, nsmul_eq_mul]
    --> ⊢ (↑(n ^ 2) * (F t + dens * π / t ^ 2) + ↑n ^ 2 * (2 * c - dens * π / t ^ 2)) / ↑n ^ 2 - F t ≤ 2 * c
    push_cast; field_simp; /-> ⊢ F t * t ^ 2 + dens * π + (t ^ 2 * 2 * c - dens * π) - F t * t ^ 2 ≤ t ^ 2 * 2 * c -/ linarith
  have AM (n) : AEStronglyMeasurable (G n) hl := ((((meas_int (M n)).div_const _).aemeasurable.sub f.1.aemeasurable).max aemeasurable_const).aestronglyMeasurable
  have ID := (hi_cauchy.mul (40000 * exp 4)).1.add f.1.abs
  --> ID : Integrable ((fun x => 40000 * rexp 4 * (1 + x ^ 2)⁻¹) + fun a => |F a|) hl
  have D : ∀ᶠ n in atTop, ∀ᵐ t ∂hl, ‖G n t‖ ≤ 40000 * exp 4 * (1 + t ^ 2)⁻¹ + |F t| :=
    ((eventually_gt_atTop 0).mono fun n n0 => ae_hl fun t p => by
      --> n : ℕ;  n0 : 0 < n;  t : ℝ;  p : 0 < t  ⊢ ‖G n t‖ ≤ 40000 * rexp 4 * (1 + t ^ 2)⁻¹ + |F t|
      rw [norm_of_nonneg (le_max_right _ _)]; rcases le_total t 0.01 with l | l
      --> l : t ≤ 1e-2
      --> ⊢ max ((∫ (x : α), ES n t fun x_1 => U x_1 x ∂μ) / ↑n ^ 2 - F t) 0 ≤ 40000 * rexp 4 * (1 + t ^ 2)⁻¹ + |F t|
      · refine max_le (add_le_add ?_ (neg_le_abs _)) (by positivity)
        --> ⊢ (∫ (x : α), ES n t fun x_1 => U x_1 x ∂μ) / ↑n ^ 2 ≤ 40000 * rexp 4 * (1 + t ^ 2)⁻¹
        grw [integral_mono (I p n) (integrable_const _) fun x => ES_small p l n (u x), l]; simp; field_simp; /-> ⊢ 20000 * (1 + 1e-2 ^ 2) ≤ 40000 -/ norm_num
      --> l : 1e-2 ≤ t
      --> ⊢ max ((∫ (x : α), ES n t fun x_1 => U x_1 x ∂μ) / ↑n ^ 2 - F t) 0 ≤ 40000 * rexp 4 * (1 + t ^ 2)⁻¹ + |F t|
      refine (B p n0 (c := 1.01 / t ^ 2) (by positivity) fun x => le_trans (by grw [dens_le]; simp) (sum_nonneg fun _ _ => bgp_nn)).trans ?_
      --> ⊢ 2 * (1.01 / t ^ 2) ≤ 40000 * rexp 4 * (1 + t ^ 2)⁻¹ + |F t|
      grw [← abs_nonneg, ← add_one_le_exp]; field_simp; /-> ⊢ 2 * 1.01 * (1 + t ^ 2) ≤ t ^ 2 * (40000 * (4 + 1) + (1 + t ^ 2) * 0) -/ nlinarith)
  have := tendsto_integral_filter_of_dominated_convergence (f := 0) _ (.of_forall AM) D ID
    (ae_hl fun t p => tendsto_order.2 ⟨fun a h => .of_forall fun n => h.trans_le (le_max_right _ _), fun a (h : 0 < a) => by
      --> t : ℝ;  p : 0 < t;  a : ℝ;  h : 0 < a  ⊢ ∀ᶠ (b : ℕ) in atTop, G b t < a
      filter_upwards [eventually_gt_atTop 0, bgp_lim p (ε := a / 3) (by positivity)] with n n0 k
      --> n : ℕ;  n0 : 0 < n
      --> k : ∀ (U : Z2 → ℂ), (∀ (i : Z2), ‖U i‖ ≤ 3) → ↑n ^ 2 * (dens * π / t ^ 2 - a / 3) ≤ ∑ i ∈ Sq n, bgp n (g t) (RL i + U i)
      --> ⊢ G n t < a
      linarith [B p n0 (by positivity : 0 ≤ a / 3) fun x => k _ (u x)]⟩)
  --> this : Tendsto (fun n => ∫ (a : ℝ), G n a ∂hl) atTop (𝓝 (∫ (a : ℝ), 0 a ∂hl))
  filter_upwards [this.eventually_le_const (u := ε) (by simpa), D, eventually_gt_atTop 0] with n l D n0 s hs j
  --> n : ℕ;  l : ∫ (a : ℝ), G n a ∂hl ≤ ε
  --> D : ∀ᵐ (t : ℝ) ∂hl, ‖G n t‖ ≤ 40000 * rexp 4 * (1 + t ^ 2)⁻¹ + |F t|;  n0 : 0 < n
  --> s : Fin (n ^ 2) ↪ Z2;  hs : Finset.map s univ = Sq n
  --> j : ∀ᵐ (x : α) ∂μ, Function.Injective fun i => RL i + U i x
  have E (t x) : ES n t (U · x) = En n (g t) fun i => RL (s i) + U (s i) x := by simp only [ES, En, PS, ← hs, sum_map, ← map_erase, sum_sub_distrib, mul_sum]
  have c := hi_cauchy.mul (4 * n ^ 2)
  --> c : HI hl (fun x => 4 * ↑n ^ 2 * (1 + x ^ 2)⁻¹) (4 * ↑n ^ 2 * (π / 2))
  have a := (((f.add ⟨ID.mono' (AM n) D, l⟩).mul (n ^ 2)).add c.ub).prod (ν := μ) (F := fun p => ES n p.1 (U · p.2) + 4 * n ^ 2 * (1 + p.1 ^ 2)⁻¹)
    (ae_hl fun t p => UB.add ⟨I p n, by simp only [G]; grw [← le_max_left]; field_simp; linarith⟩ (HI.const (4 * (n:ℝ) ^ 2 * (1 + t ^ 2)⁻¹)).ub)
    (ae_hl fun t p x => by dsimp only; grw [E, ← En_ge' p]; simp) ((M n).add (by fun_prop))
  --> a : UB (hl.prod μ) (fun p => (ES n p.1 fun x => U x p.2) + 4 * ↑n ^ 2 * (1 + p.1 ^ 2)⁻¹) (↑n ^ 2 * (v + ε) + 4 * ↑n ^ 2 * (π / 2))
  have b := (a.hi.sub (c.comp measurePreserving_fst)).ub.le (sub_le_sub_right a.2 _)
  --> b : UB (hl.prod μ) (fun x => (ES n x.1 fun x_1 => U x_1 x.2) + 4 * ↑n ^ 2 * (1 + x.1 ^ 2)⁻¹ - 4 * ↑n ^ 2 * (1 + x.1 ^ 2)⁻¹) (↑n ^ 2 * (v + ε) + 4 * ↑n ^ 2 * (π / 2) - 4 * ↑n ^ 2 * (π / 2))
  simp only [add_sub_cancel_right, E] at b
  --> b : UB (hl.prod μ) (fun x => En n (g x.1) fun i => RL (s i) + U (s i) x.2) (↑n ^ 2 * (v + ε))
  have k := j.mono fun x j => (rep n (j.comp s.injective)).2
  --> k : ∀ᵐ (x : α) ∂μ, ∫ (x_1 : ℝ), En n (g x_1) ((fun i => RL i + U i x) ∘ ⇑s) ∂hl = √π / 2 * En n cv ((fun i => RL i + U i x) ∘ ⇑s)
  exact ⟨b.1.integral_prod_right.congr k, ((integral_prod_symm _ b.1).trans (integral_congr_ae k)).symm.trans_le b.2⟩
end WC
end
end

/-! ## Smooth cutoffs -/
section
open MeasureTheory Finset Filter Topology Real ComplexConjugate
noncomputable section
namespace WC
lemma ex_step : ∃ s d : ℝ → ℝ, Sm s ∧ ∀ x, HasDerivAt s (d x) x ∧ (0 ≤ s x ∧ s x ≤ 1) ∧ (0 ≤ d x ∧ d x ≤ 1.05) ∧ (x ≤ 0 → s x = 0 ∧ d x = 0) ∧ (1 ≤ x → s x = 1) := by
  let b : ContDiffBump (0.5 : ℝ) := ⟨0.49, 0.5, by norm_num, by norm_num⟩
  have c := b.continuous_normed (μ := volume)
  --> c : Continuous (b.normed volume)
  have D (x) := (c.integral_hasStrictDerivAt 0 x).hasDerivAt
  --> D : ∀ (x : ℝ), HasDerivAt (fun u => ∫ (x : ℝ) in 0..u, b.normed volume x) (b.normed volume x) x
  have S : Function.support (b.normed volume) = Set.Ioo 0 1 := by rw [b.support_normed_eq, Real.ball_eq_Ioo]; /-> ⊢ Set.Ioo (0.5 - b.rOut) (0.5 + b.rOut) = Set.Ioo 0 1 -/ norm_num [b]
  have z (x) (h : x ≤ 0) : b.normed volume x = 0 := Function.notMem_support.1 (by rw [S]; /-> x : ℝ;  h : x ≤ 0  ⊢ x ∉ Set.Ioo 0 1 -/ grind)
  have z0 (x) (h : x ≤ 0) : ∫ t in 0..x, b.normed volume t = 0 := by
    rw [intervalIntegral.integral_congr (g := 0) fun t m => z t (by rw [Set.uIcc_of_ge h] at m; exact m.2)]; /-> ⊢ ∫ (x : ℝ) in 0..x, 0 x = 0 -/ simp
  have z1 (x) (h : 1 ≤ x) : ∫ t in 0..x, b.normed volume t = 1 := by rw [intervalIntegral.integral_eq_integral_of_support_subset (by rw [S]; grind), b.integral_normed]
  have m := monotone_of_hasDerivAt_nonneg D b.nonneg_normed
  --> m : Monotone fun u => ∫ (x : ℝ) in 0..u, b.normed volume x
  refine ⟨_, _, ?_, fun x => ⟨D x, ⟨(z0 _ (min_le_right x 0)).ge.trans (m (by simp)), (m (by simp)).trans (z1 _ (le_max_right x 1)).le⟩, ⟨b.nonneg_normed x, ?_⟩, fun h => ⟨z0 x h, z x h⟩, z1 x⟩⟩
  --> ⊢ ContDiff ℝ ↑⊤ fun u => ∫ (x : ℝ) in 0..u, b.normed volume x
  · exact contDiff_infty_iff_deriv.2 ⟨fun x => (D x).differentiableAt, by rw [deriv_eq D]; /-> ⊢ ContDiff ℝ (↑⊤) (b.normed volume) -/ exact b.contDiff_normed⟩
  --> x : ℝ  ⊢ b.normed volume x ≤ 1.05
  grw [b.normed_def, ← b.measure_closedBall_le_integral, b.le_one] <;> first | exact b.nonneg | norm_num [b]
def st := ex_step.choose
def sd := ex_step.choose_spec.choose
@[fun_prop] lemma st_sm : Sm st := ex_step.choose_spec.choose_spec.1
lemma stp (x) : HasDerivAt st (sd x) x ∧ (0 ≤ st x ∧ st x ≤ 1) ∧ (0 ≤ sd x ∧ sd x ≤ 1.05) ∧ (x ≤ 0 → st x = 0 ∧ sd x = 0) ∧ (1 ≤ x → st x = 1) := ex_step.choose_spec.choose_spec.2 x
@[fun_prop] lemma st_meas : Measurable st := st_sm.continuous.measurable
lemma hi_Icc (a : ℝ) (h : 0 ≤ a := by norm_num) : HI volume (fun x : ℝ => if |x| ≤ a then 1 else 0) (a + a) :=
  HI.cg ⟨continuous_const.integrableOn_Icc.integrable_indicator measurableSet_Icc, integral_indicator_one (measurableSet_Icc (a := -a) (b := a))⟩ (by simp [Set.indicator, abs_le]) (by simp [h])
lemma ex_bump : ∃ f : ℝ → ℝ, Sm f ∧ (∀ x, 0 ≤ f x ∧ (f x ≠ 0 → |x| ≤ 0.15)) ∧ HI volume (f · ^ 2) 1 ∧ UB volume (deriv f · ^ 2) 331 := by
  let b (x) := st (1.5 + 10 * x) * st (1.5 + -10 * x)
  have n (x) : 0 ≤ b x := mul_nonneg (stp _).2.1.1 (stp _).2.1.1
  have z (x : ℝ) (h : ¬|x| ≤ 0.15) := Or.imp (stp (1.5 + 10 * x)).2.2.2.1 (stp (1.5 + -10 * x)).2.2.2.1 (by clear n; /-> x : ℝ;  h : ¬|x| ≤ 0.15  ⊢ 1.5 + 10 * x ≤ 0 ∨ 1.5 + -10 * x ≤ 0 -/ grind)
  --> z : ∀ (x : ℝ), ¬|x| ≤ 0.15 → st (1.5 + 10 * x) = 0 ∧ sd (1.5 + 10 * x) = 0 ∨ st (1.5 + -10 * x) = 0 ∧ sd (1.5 + -10 * x) = 0
  have i := ((hi_Icc 0.15).ub.mono (k := (b · ^ 2)) (fun x => by
    --> x : ℝ  ⊢ b x ^ 2 ≤ if |x| ≤ 0.15 then 1 else 0
    split_ifs with h; /-> h : |x| ≤ 0.15  ⊢ b x ^ 2 ≤ 1 -/ exact pow_le_one₀ (n x) (mul_le_one₀ (stp _).2.1.2 (stp _).2.1.1 (stp _).2.1.2)
    --> h : ¬|x| ≤ 0.15  ⊢ b x ^ 2 ≤ 0
    rcases z x h with h | h <;> simp only [b, h] <;> simp) (by simp [sq_nonneg]) (by fun_prop)).hi
  --> i : HI volume (fun x => b x ^ 2) (∫ (x : ℝ), b x ^ 2)
  have l := (hi_Icc 0.05).le i fun x => by
    --> x : ℝ  ⊢ (if |x| ≤ 5e-2 then 1 else 0) ≤ b x ^ 2
    split_ifs with h; swap; /-> h : ¬|x| ≤ 5e-2  ⊢ 0 ≤ b x ^ 2 -/ positivity
    --> h : |x| ≤ 5e-2  ⊢ 1 ≤ b x ^ 2
    rw [abs_le] at h; simp only [b]; /-> h : -5e-2 ≤ x ∧ x ≤ 5e-2  ⊢ 1 ≤ (st (1.5 + 10 * x) * st (1.5 + -10 * x)) ^ 2 -/ rw [(stp _).2.2.2.2, (stp _).2.2.2.2] <;> linarith
  --> l : 5e-2 + 5e-2 ≤ ∫ (x : ℝ), b x ^ 2
  generalize ∫ x, b x ^ 2 = v at i l
  --> v : ℝ;  i : HI volume (fun x => b x ^ 2) v;  l : 5e-2 + 5e-2 ≤ v
  have p : 0 < v := by linarith
  refine ⟨(√v⁻¹ * b ·), by fun_prop, fun x => ⟨mul_nonneg (sqrt_nonneg _) (n x), not_imp_comm.1 fun h => ?_⟩, (i.mul v⁻¹).cg (by simp [mul_pow, p.le]) (by field_simp),
    (((hi_Icc 0.15).mul 1102.5).ub.le (by norm_num)).mono (fun x => ?_) (by simp [sq_nonneg]) ((measurable_deriv _).pow_const 2)⟩
  --> x : ℝ;  h : ¬|x| ≤ 0.15  ⊢ (fun x => √v⁻¹ * b x) x = 0
  · rcases z x h with h | h <;> simp only [b, h] <;> simp
  --> x : ℝ  ⊢ deriv (fun x => √v⁻¹ * b x) x ^ 2 ≤ 1102.5 * if |x| ≤ 0.15 then 1 else 0
  have d (c) := (stp _).1.comp x (((hasDerivAt_id x).const_mul c).const_add 1.5)
  --> d : ∀ (c : ℝ), HasDerivAt (st ∘ fun x => 1.5 + c * id x) (sd (1.5 + c * id x) * (c * 1)) x
  erw [(((d 10).mul (d (-10))).const_mul _).deriv]
  --> ⊢ (√v⁻¹ * (sd (1.5 + 10 * id x) * (10 * 1) * (st ∘ fun x => 1.5 + -10 * id x) x + (st ∘ fun x => 1.5 + 10 * id x) x * (sd (1.5 + -10 * id x) * (-10 * 1)))) ^ 2 ≤ …
  grw [mul_pow, sq_sqrt (by positivity), ← l]; simp only [id, Function.comp_apply]
  --> ⊢ (5e-2 + 5e-2)⁻¹ * (sd (1.5 + 10 * x) * (10 * 1) * st (1.5 + -10 * x) + st (1.5 + 10 * x) * (sd (1.5 + -10 * x) * (-10 * 1))) ^ 2 ≤ …
  split_ifs with h; swap; /-> h : ¬|x| ≤ 0.15  ⊢ … ≤ 1102.5 * 0 -/ rcases z x h with h | h <;> simp only [h] <;> simp
  --> h : |x| ≤ 0.15  ⊢ … ≤ 1102.5 * 1
  have k (x y) : 0 ≤ sd x * st y ∧ sd x * st y ≤ 1.05 := by have := (stp x).2.2.1; have := (stp y).2.1; /-> this✝ : 0 ≤ sd x ∧ sd x ≤ 1.05;  this : 0 ≤ st y ∧ st y ≤ 1 -/ constructor <;> nlinarith
  have a := k (1.5 + 10 * x) (1.5 + -10 * x); have b := k (1.5 + -10 * x) (1.5 + 10 * x)
  --> n : ∀ (x : ℝ), 0 ≤ b✝ x;  i : HI volume (fun x => b✝ x ^ 2) v
  --> a : 0 ≤ sd (1.5 + 10 * x) * st (1.5 + -10 * x) ∧ sd (1.5 + 10 * x) * st (1.5 + -10 * x) ≤ 1.05
  --> b : 0 ≤ sd (1.5 + -10 * x) * st (1.5 + 10 * x) ∧ sd (1.5 + -10 * x) * st (1.5 + 10 * x) ≤ 1.05
  grw [sq_le_sq' (b := (10.5:ℝ))] <;> linarith
def bp := ex_bump.choose
lemma bpp : Sm bp ∧ (∀ x, 0 ≤ bp x ∧ (bp x ≠ 0 → |x| ≤ 0.15)) ∧ HI volume (bp · ^ 2) 1 ∧ UB volume (deriv bp · ^ 2) 331 := ex_bump.choose_spec
@[fun_prop] lemma bp_meas : Measurable bp := bpp.1.continuous.measurable
def b2 (z : ℂ) := bp z.re * bp z.im
@[fun_prop] lemma re_sm : Sm Complex.re := Complex.reCLM.contDiff
@[fun_prop] lemma im_sm : Sm Complex.im := Complex.imCLM.contDiff
@[fun_prop] lemma b2_sm : Sm b2 := (bpp.1.comp re_sm).mul (bpp.1.comp im_sm)
lemma hi_b2 : HI volume (b2 · ^ 2) 1 :=
  (HI.comp ⟨bpp.2.2.1.1.mul_prod bpp.2.2.1.1, integral_prod_mul (bp · ^ 2) (bp · ^ 2)⟩ Complex.volume_preserving_equiv_real_prod).cg (by simp [b2, mul_pow]) (by simp [bpp.2.2.1.2])
def wd {α : Type} [MeasureSpace α] (f : α → ℝ) := volume.withDensity fun x => .ofReal (f x ^ 2)
instance {α : Type} [MeasureSpace α] [SigmaFinite (volume : Measure α)] (f : α → ℝ) : SigmaFinite (wd f) := by unfold wd; /-> ⊢ SigmaFinite (volume.withDensity fun x => ENNReal.ofReal (f x ^ 2)) -/ infer_instance
lemma wd_app {α : Type} [MeasureSpace α] {f : α → ℝ} (i : Integrable (f · ^ 2)) {s} (m : MeasurableSet s) : wd f s = .ofReal (∫ x in s, f x ^ 2) := by
  rw [wd, withDensity_apply _ m, ofReal_integral_eq_lintegral_ofReal i.restrict (ae_of_all _ fun _ => sq_nonneg _)]
instance : IsProbabilityMeasure (wd b2) := ⟨by simp [wd_app hi_b2.1, hi_b2.2]⟩
lemma ub_wd {α : Type} [MeasureSpace α] {f k : α → ℝ} {v} (m : Measurable f) : UB (wd f) k v ↔ UB volume (fun x => f x ^ 2 * k x) v := by
  have e (μ) (k : α → ℝ) : UB μ k v ↔ Integrable k μ ∧ ∫ x, k x ∂μ ≤ v := ⟨fun h => ⟨h.1, h.2⟩, fun h => ⟨h.1, h.2⟩⟩
  rw [e, e, wd, integrable_withDensity_iff_integrable_smul' (by fun_prop) (by simp), integral_withDensity_eq_integral_toReal_smul (by fun_prop) (by simp)]; /-> ⊢ Integrable (fun x => (ENNReal.ofReal (f x ^ 2)).toReal • k x) volume ∧ ∫ (x : α), (ENNReal.ofReal (f x ^ 2)).toReal • k x ≤ v ↔ Integrable (fun x => f x ^ 2 * k x) volume ∧ ∫ (x : α), f x ^ 2 * k x ≤ v -/ simp [sq_nonneg]
lemma wd_pi (ι : Type) [Fintype ι] {α : Type} [MeasureSpace α] [SigmaFinite (volume : Measure α)] {f : α → ℝ} (i : Integrable (f · ^ 2)) :
    Measure.pi (fun _ : ι => wd f) = wd fun x => ∏ i, f (x i) := Measure.pi_eq fun s m => by
  --> ⊢ (wd fun x => ∏ i, f (x i)) (Set.univ.pi s) = ∏ i, (wd f) (s i)
  rw [wd_app (by simpa only [prod_pow, volume_pi] using Integrable.fintype_prod fun _ : ι => i) (.univ_pi m), volume_pi, Measure.restrict_pi_pi]
  --> ⊢ ENNReal.ofReal (∫ (x : ι → α), (∏ i, f (x i)) ^ 2 ∂Measure.pi fun i => volume.restrict (s i)) = ∏ i, (wd f) (s i)
  simp only [← prod_pow, wd_app i (m _)]; /-> ⊢ ENNReal.ofReal (∫ (x : ι → α), ∏ x_1, f (x x_1) ^ 2 ∂…) = ∏ x, ENNReal.ofReal (∫ (x : α) in s x, f x ^ 2) -/ rw [integral_fintype_prod_eq_prod fun _ x => f x ^ 2, ENNReal.ofReal_prod_of_nonneg fun _ _ => by positivity]
lemma wd_prod {α β : Type} [MeasureSpace α] [MeasureSpace β] [SigmaFinite (volume : Measure β)] {f : α → ℝ} {k : β → ℝ} (m : Measurable f) (n : Measurable k) :
    (wd f).prod (wd k) = wd fun x => f x.1 * k x.2 := by
  unfold wd; rw [prod_withDensity (by fun_prop) (by fun_prop)]; simp only [mul_pow, ENNReal.ofReal_mul (sq_nonneg _)]; /-> ⊢ ((volume.prod volume).withDensity fun z => ENNReal.ofReal (f z.1 ^ 2) * ENNReal.ofReal (k z.2 ^ 2)) = volume.withDensity fun x => ENNReal.ofReal (f x.1 ^ 2) * ENNReal.ofReal (k x.2 ^ 2) -/ rfl
def sb (z : ℂ) := (deriv bp z.re / bp z.re) ^ 2 + (deriv bp z.im / bp z.im) ^ 2
@[fun_prop] lemma sb_meas : Measurable sb := by have := measurable_deriv bp; unfold sb; /-> this : Measurable (deriv bp)  ⊢ Measurable fun z => (deriv bp z.re / bp z.re) ^ 2 + (deriv bp z.im / bp z.im) ^ 2 -/ fun_prop
@[fun_prop] lemma b2_meas : Measurable b2 := b2_sm.continuous.measurable
lemma ub_sb : UB (wd b2) sb 662 := by
  obtain ⟨-, -, a, b⟩ := bpp
  --> a : HI volume (fun x => bp x ^ 2) 1;  b : UB volume (fun x => deriv bp x ^ 2) 331
  have c : UB (volume.prod volume) (fun p : ℝ × ℝ => bp p.1 ^ 2 * deriv bp p.2 ^ 2) 331 := ⟨a.1.mul_prod b.1, by rw [integral_prod_mul (bp · ^ 2) (deriv bp · ^ 2), a.2, one_mul]; /-> ⊢ ∫ (y : ℝ), deriv bp y ^ 2 ∂volume ≤ 331 -/ exact b.2⟩
  refine (ub_wd b2_meas).2 ((((c.add (c.comp Measure.measurePreserving_swap)).comp Complex.volume_preserving_equiv_real_prod).le (by norm_num)).mono (fun z => ?_) (fun _ => by unfold sb; positivity) (by fun_prop))
  --> z : ℂ
  --> ⊢ b2 z ^ 2 * sb z ≤ bp (Complex.measurableEquivRealProd z).1 ^ 2 * deriv bp (Complex.measurableEquivRealProd z).2 ^ 2 + bp (Complex.measurableEquivRealProd z).swap.1 ^ 2 * deriv bp (Complex.measurableEquivRealProd z).swap.2 ^ 2
  have k (x y : ℝ) : y ^ 2 * (x / y) ^ 2 ≤ x ^ 2 := by by_cases h : y = 0; simp [h, sq_nonneg]; field_simp; /-> h : ¬y = 0  ⊢ x ^ 2 ≤ x ^ 2 -/ rfl
  simp [b2, sb]; /-> ⊢ (bp z.re * bp z.im) ^ 2 * ((deriv bp z.re / bp z.re) ^ 2 + (deriv bp z.im / bp z.im) ^ 2) ≤ bp z.re ^ 2 * deriv bp z.im ^ 2 + bp z.im ^ 2 * deriv bp z.re ^ 2 -/ linear_combination bp z.re ^ 2 * k (deriv bp z.im) (bp z.im) + bp z.im ^ 2 * k (deriv bp z.re) (bp z.re)
end WC
end
end

/-! ## Potential energy of the trial state -/
section
open MeasureTheory Finset Filter Topology Real ComplexConjugate
noncomputable section
namespace WC
open Numerics ProbabilityTheory
def of (a : ℕ) : Z2 := (a / 9 - 4, a % 9 - 4)
def kv (k : ℕ) : Z2 := (k / 19 - 9, k % 19 - 9)
def cn (c : ℕ → ℝ) (f : Z2 → ℝ) (i : Z2) := ∑ a ∈ range 81, c a * f (i + of a)
def sh (f : Z2 → ℝ) (i : Z2) := cn (fl 0) f i + (∑ a ∈ range 81, f (i + of a) * cn (Qs a) f i) / 2
abbrev Ω1 := (Z2 → ℝ) × (Z2 → ℝ)
abbrev Ω0 := Ω1 × (Z2 → ℂ)
abbrev Ω := Ω0 × (Z2 × Fin 5 → ℝ)
def un : Measure ℝ := volume.restrict (Set.Ico 0 1)
instance : IsProbabilityMeasure un := ⟨by simp [un]⟩
abbrev IP {α : Type} [MeasurableSpace α] (ι : Type) (μ : Measure α) := Measure.infinitePi fun _ : ι => μ
abbrev μ1 : Measure Ω1 := (IP _ γ).prod (IP _ γ)
abbrev μ0 : Measure Ω0 := μ1.prod (IP _ (wd b2))
abbrev μΩ : Measure Ω := μ0.prod (IP _ un)
lemma mp_inj {α ι κ : Type} [MeasurableSpace α] (μ : Measure α) [IsProbabilityMeasure μ] {f : ι → κ} (h : f.Injective) :
  MeasurePreserving (fun x i => x (f i)) (IP κ μ) (IP ι μ) := ⟨by fun_prop, Measure.map_infinitePi_infinitePi_of_inj h⟩
lemma mp_fin {α ι κ : Type} [Fintype ι] [MeasurableSpace α] (μ : Measure α) [IsProbabilityMeasure μ] {f : ι → κ} (h : f.Injective) :
  MeasurePreserving (fun x i => x (f i)) (IP κ μ) (.pi fun _ => μ) := Measure.infinitePi_eq_pi (fun _ : ι => μ) ▸ mp_inj μ h
def uf (p : Ω1) (i : Z2) : ℂ := ⟨sh p.1 i + cn (fl 2) p.2 i, cn (fl 1) p.1 i⟩
@[fun_prop] lemma uf_meas (i) : Measurable (uf · i) := by unfold uf sh cn; /-> ⊢ Measurable fun x => { re := ∑ a ∈ range 81, fl 0 a * x.1 (i + of a) + (∑ a ∈ range 81, x.1 (i + of a) * ∑ a_1 ∈ range 81, Qs a a_1 * x.1 (i + of a_1)) / 2 + ∑ a ∈ range 81, fl 2 a * x.2 (i + of a), im := ∑ a ∈ range 81, fl 1 a * x.1 (i + of a) } -/ fun_prop
def em (k j : ℕ) : Z2 := if j < 81 then of j else if JJ k 1 (j - 81) = j then kv k + of (j - 81) else (j, 0)
lemma pair_law {k} (hk : k < 361) (i) : ∃ T, MeasurePreserving T μ1 (G2 _) ∧ ∀ p, zk k (T p) = uf p i + sgn k 1 * uf p (i + kv k) := by
  have J (a) (h : a < 81) : JJ k 1 a < 81 ∧ of (JJ k 1 a) = kv k + of a ∨ JJ k 1 a = 81 + a ∧ ∀ b < 81, of b ≠ kv k + of a := by
    rw [JJ, if_neg one_ne_zero]; split_ifs <;> [left; refine .inr ⟨rfl, fun b _ => ?_⟩] <;> simp only [of, kv, ne_eq, Prod.mk_add_mk, Prod.mk.injEq] <;> omega
  have I : Function.Injective fun j : Fin 162 => i + em k j := by
    rintro ⟨a, p⟩ ⟨b, q⟩; simp only [add_right_inj, em, Fin.mk.injEq]
    --> a : ℕ;  p : a < 162;  b : ℕ;  q : b < 162
    --> ⊢ ((if a < 81 then of a else if JJ k 1 (a - 81) = a then kv k + of (a - 81) else (↑a, 0)) = if b < 81 then of b else if JJ k 1 (b - 81) = b then kv k + of (b - 81) else (↑b, 0)) → a = b
    have u := (J (a - 81) (by omega)).imp (·.1) (·.2 b); have v := (J (b - 81) (by omega)).imp (·.1) (·.2 a); clear J
    --> u : JJ k 1 (a - 81) < 81 ∨ (b < 81 → of b ≠ kv k + of (a - 81))
    --> v : JJ k 1 (b - 81) < 81 ∨ (a < 81 → of a ≠ kv k + of (b - 81))
    split_ifs <;> first | (intro h; exfalso; first | exact v.resolve_left (by omega) ‹_› h | exact u.resolve_left (by omega) ‹_› h.symm) | (clear u v; simp only [of, kv, Prod.mk_add_mk, Prod.mk.injEq]; omega)
  refine ⟨_, (mp_fin γ I).prod (mp_fin γ I), fun p => ?_⟩
  --> p : Ω1  ⊢ zk k (Prod.map (fun x i_1 => x (i + em k ↑i_1)) (fun x i_1 => x (i + em k ↑i_1)) p) = …
  have e (f : Z2 → ℝ) (c : ℕ → ℝ) (s) (h : s < 2) : ∑ j : Fin 162, (∑ a ∈ range 81, if JJ k s a = j then c a else 0) * f (i + em k j) = cn c f (i + s • kv k) := by
    rw [← sum_range fun j => (∑ a ∈ range 81, if JJ k s a = j then c a else 0) * f (i + em k j), cn]; simp only [sum_mul]; rw [sum_comm]; congr! 1 with a m
    --> a : ℕ;  m : a ∈ range 81
    --> ⊢ ∑ x ∈ range 162, (if JJ k s a = x then c a else 0) * f (i + em k x) = c a * f (i + s • kv k + of a)
    rw [mem_range] at m
    --> m : a < 81
    have : JJ k s a < 162 ∧ em k (JJ k s a) = s • kv k + of a := by
      interval_cases s; simp [JJ, em, m]; /-> h : 0 < 2  ⊢ a < 162 -/ omega
      --> h : 1 < 2  ⊢ JJ k 1 a < 162 ∧ em k (JJ k 1 a) = 1 • kv k + of a
      rcases J a m with h | h <;> simp [em, h] <;> omega
    simp [this, add_assoc]
  have l (v) (f : Z2 → ℝ) : lv k v (fun j => f (i + em k j)) = ∑ s ∈ range 2, sgn k s * cn (fl v) f (i + s • kv k) := by
    simp only [lv, vec, sum_mul (range 2)]; rw [sum_comm]; congr! 1 with s m
    --> s : ℕ;  m : s ∈ range 2
    --> ⊢ ∑ x, (∑ a ∈ range 81, if JJ k s a = ↑x then sgn k s * fl v a else 0) * f (i + em k ↑x) = …
    rw [e f _ s (mem_range.1 m)]; /-> ⊢ cn (fun a => sgn k s * fl v a) f (i + s • kv k) = sgn k s * cn (fl v) f (i + s • kv k) -/ simp only [cn, mul_sum, mul_assoc]
  have q (f : Z2 → ℝ) : ∑ a : Fin 162, f (i + em k a) * ∑ b : Fin 162, q1 k a b * f (i + em k b) = ∑ s ∈ range 2, sgn k s * ∑ a ∈ range 81, f (i + s • kv k + of a) * cn (Qs a) f (i + s • kv k) := by
    simp only [q1, sum_mul (range 2), sum_comm (s := univ) (t := range 2), mul_sum (range 2)]; congr! 1 with s m
    --> s : ℕ;  m : s ∈ range 2
    --> ⊢ ∑ x, f (i + em k ↑x) * ∑ x_1, (∑ a ∈ range 81, if JJ k s a = ↑x then ∑ b ∈ range 81, if JJ k s b = ↑x_1 then sgn k s * Qs a b else 0 else 0) * f (i + em k ↑x_1) = …
    refine Eq.trans ?_ ((e f (fun a => cn (sgn k s * Qs a ·) f (i + s • kv k)) s (mem_range.1 m)).trans ?_)
    --> ⊢ … = ∑ j, (∑ a ∈ range 81, if JJ k s a = ↑j then cn (fun x => sgn k s * Qs a x) f (i + s • kv k) else 0) * f (i + em k ↑j)
    · congr! 1; rw [mul_comm]; congr 1; rw [sum_congr rfl fun _ _ => sum_mul _ _ _, sum_comm]; congr! 1; split_ifs; exact e f _ s (mem_range.1 m); /-> x✝¹ : Fin 162;  a✝¹ : x✝¹ ∈ univ;  a✝ : x✝ ∈ range 81;  h✝ : ¬JJ k s x✝ = ↑x✝¹  ⊢ ∑ x, 0 * f (i + em k ↑x) = 0 -/ simp
    --> ⊢ cn (fun a => cn (fun x => sgn k s * Qs a x) f (i + s • kv k)) f (i + s • kv k) = …
    simp only [cn, mul_sum, sum_mul]; congr! 2; /-> a✝¹ : x✝¹ ∈ range 81;  a✝ : x✝ ∈ range 81  ⊢ sgn k s * Qs x✝¹ x✝ * f (i + s • kv k + of x✝) * f (i + s • kv k + of x✝¹) = sgn k s * (f (i + s • kv k + of x✝¹) * (Qs x✝¹ x✝ * f (i + s • kv k + of x✝))) -/ ring
  apply Complex.ext <;> simp [zk, mq, l, q, uf, sh, sum_range_succ _ 1, show sgn k 0 = 1 by simp [sgn]]; ring
def ep : Fin 5 → ℂ := ![1, -1, .I, -.I, 1]
def eq : Fin 5 → ℂ := ![0, 0, 0, 0, -1]
def wl : Fin 5 → ℝ := ![1.694, 1.694, 1.589, 1.589, 1.844]
def ell (u : Z2 → ℂ) (c : Z2 × Fin 5) := dot (ep c.2) (u c.1) + dot (eq c.2) (u (c.1 + (1, 0)))
def al (u : Z2 → ℂ) (c : Z2 × Fin 5) := π / 2 * st ((ell u c - wl c.2) / 0.06)
def dg (u : Z2 → ℂ) (c : Z2 × Fin 5) := ind (wl c.2) (ell u c)
def Dg (u : Z2 → ℂ) (i : Z2) := ∑ c, dg u (i, c)
lemma Dg_nn {u i} : 0 ≤ Dg u i := sum_nonneg fun _ _ => ind_nn
@[fun_prop] lemma al_meas (c) : Measurable fun p => al (uf p) c := by
  have : Measurable uf := measurable_pi_lambda _ uf_meas
  refine Measurable.comp (g := (al · c)) ?_ this; unfold al ell dot; /-> ⊢ Measurable fun x => π / 2 * st (((ep c.2).re * (x c.1).re + (ep c.2).im * (x c.1).im + ((eq c.2).re * (x (c.1 + (1, 0))).re + (eq c.2).im * (x (c.1 + (1, 0))).im) - wl c.2) / 6e-2) -/ fun_prop
lemma Dg_ge {u c} (h : sin (al u c) ≠ 0) : 1 ≤ Dg u c.1 := by
  refine le_trans ?_ (single_le_sum (fun _ _ => ind_nn) (mem_univ c.2))
  --> ⊢ 1 ≤ ind (wl (c.1, c.2).2) (ell u (c.1, c.2))
  rw [ind, if_pos]; contrapose! h; rw [al, ((stp _).2.2.2.1 (by norm_num; linarith)).1]; /-> h : ell u (c.1, c.2) ≤ wl (c.1, c.2).2  ⊢ sin (π / 2 * 0) = 0 -/ simp
lemma ell_le {u i} (h : ∀ c, cos (al u (i, c)) ≠ 0) : |(u i).re| ≤ 1.754 ∧ |(u i).im| ≤ 1.649 ∧ (u i).re - (u (i + (1, 0))).re ≤ 1.904 := by
  have k (c) : ell u (i, c) ≤ wl c + 0.06 := by specialize h c; contrapose! h; rw [al, (stp _).2.2.2.2 (by norm_num; linarith)]; /-> h : wl c + 6e-2 < ell u (i, c)  ⊢ cos (π / 2 * 1) = 0 -/ simp
  simp [Fin.forall_fin_succ, ell, wl, ep, eq, dot] at k; simp only [abs_le]; /-> k : (u i).re ≤ 1.694 + 6e-2 ∧ -(u i).re ≤ 1.694 + 6e-2 ∧ (u i).im ≤ 1.589 + 6e-2 ∧ -(u i).im ≤ 1.589 + 6e-2 ∧ (u i).re ≤ 1.844 + 6e-2 + (u (i + (1, 0))).re  ⊢ (-1.754 ≤ (u i).re ∧ (u i).re ≤ 1.754) ∧ (-1.649 ≤ (u i).im ∧ (u i).im ≤ 1.649) ∧ … -/ and_intros <;> linarith
lemma one_law (i) : ∃ T, MeasurePreserving T μ1 (G2 _) ∧ ∀ p, zk 180 (T p) = uf p i := by simpa [sgn] using pair_law (k := 180) (by simp) i
lemma ub_dg (A : FU) (i) : UB μ1 (fun p => dg (uf p) (i, 4)) prel := by
  obtain ⟨T, m, e⟩ := pair_law (k := 199) (by simp) i
  --> T : Ω1 → (Fin 162 → ℝ) × (Fin 162 → ℝ);  m : MeasurePreserving T μ1 (G2 (Fin 162))
  --> e : ∀ (p : Ω1), zk 199 (T p) = uf p i + ↑(sgn 199 1) * uf p (i + kv 199)
  exact ((tX_bd A (k := 199) (L := 1.844) (by simp) (by norm_num) 1 (by simp)).comp m).cg (by simp [e, dg, ell, wl, ep, eq, dot, sgn, kv])
def four (a b : ℝ) (z : ℂ) := ind a (1 * z.re) + ind a (-1 * z.re) + ind b (1 * z.im) + ind b (-1 * z.im)
lemma ub_four (A : FU) {k} (hk : k < 361) (a b) (p : 0 < a := by norm_num) (q : 0 < b := by norm_num) : UB (G2 _) (fun p => four a b (zk k p)) (tX k 1 a + tX k (-1) a + tY k b + tY k b) :=
  (((tX_bd A hk p 1 (by simp)).add (tX_bd A hk p (-1) (by simp))).add (tY_bd A hk q 1 (by simp))).add (tY_bd A hk q (-1) (by simp))
lemma ub_Dg (A : FU) (i) : UB μ1 (fun p => Dg (uf p) i) pbad := by
  obtain ⟨T, m, e⟩ := one_law i
  --> T : Ω1 → (Fin 162 → ℝ) × (Fin 162 → ℝ);  m : MeasurePreserving T μ1 (G2 (Fin 162))
  --> e : ∀ (p : Ω1), zk 180 (T p) = uf p i
  exact (((ub_four A (k := 180) (by simp) 1.694 1.589).comp m).add (ub_dg A i)).cg (by simp [e, four, Dg, Fin.sum_univ_five, dg, ell, wl, ep, eq, dot])
def cl (z : ℂ) : ℂ := ⟨max (-0.15) (min 0.15 z.re), max (-0.15) (min 0.15 z.im)⟩
@[fun_prop] lemma cl_meas : Measurable cl := by unfold cl; /-> ⊢ Measurable fun z => { re := max (-0.15) (min 0.15 z.re), im := max (-0.15) (min 0.15 z.im) } -/ fun_prop
lemma cl_bd (z) : |(cl z).re| ≤ 0.15 ∧ |(cl z).im| ≤ 0.15 := by norm_num [cl, abs_le]
abbrev coin (x : Ω) (c : Z2 × Fin 5) := Int.fract (x.2 c) < sin (al (uf x.1.1) c) ^ 2
def UU (i : Z2) (x : Ω) := if ∃ c, coin x (i, c) then cl (x.1.2 i) else uf x.1.1 i
@[fun_prop] lemma UU_meas (i) : Measurable (UU i) := .ite (Measurable.exists fun c => measurableSet_setOf.1 (measurableSet_lt (Measurable.fract (by fun_prop)) (((al_meas _).comp measurable_fst.fst).sin.pow_const 2))).setOf (by fun_prop) (by fun_prop)
lemma UU_cases (i x) : (UU i x = uf x.1.1 i ∧ |(UU i x).re| ≤ 1.754 ∧ |(UU i x).im| ≤ 1.649) ∨ (UU i x = cl (x.1.2 i) ∧ |(UU i x).re| ≤ 0.15 ∧ |(UU i x).im| ≤ 0.15) ∧ 1 ≤ Dg (uf x.1.1) i := by
  unfold UU; split_ifs with h
  --> h : ∃ c, coin x (i, c)
  --> ⊢ cl (x.1.2 i) = uf x.1.1 i ∧ |(cl (x.1.2 i)).re| ≤ 1.754 ∧ |(cl (x.1.2 i)).im| ≤ 1.649 ∨ (cl (x.1.2 i) = cl (x.1.2 i) ∧ |(cl (x.1.2 i)).re| ≤ 0.15 ∧ |(cl (x.1.2 i)).im| ≤ 0.15) ∧ 1 ≤ Dg (uf x.1.1) i
  · obtain ⟨c, h⟩ := h; /-> c : Fin 5;  h : coin x (i, c) -/ exact .inr ⟨⟨rfl, cl_bd _⟩, Dg_ge (sq_pos_iff.1 ((Int.fract_nonneg _).trans_lt h))⟩
  --> h : ¬∃ c, coin x (i, c)
  --> ⊢ uf x.1.1 i = uf x.1.1 i ∧ |(uf x.1.1 i).re| ≤ 1.754 ∧ |(uf x.1.1 i).im| ≤ 1.649 ∨ (uf x.1.1 i = cl (x.1.2 i) ∧ |(uf x.1.1 i).re| ≤ 0.15 ∧ |(uf x.1.1 i).im| ≤ 0.15) ∧ 1 ≤ Dg (uf x.1.1) i
  have := @ell_le (uf x.1.1) i fun c e => h ⟨c, by simp [coin, sin_sq, e, Int.fract_lt_one]⟩
  --> this : |(uf x.1.1 i).re| ≤ 1.754 ∧ |(uf x.1.1 i).im| ≤ 1.649 ∧ (uf x.1.1 i).re - (uf x.1.1 (i + (1, 0))).re ≤ 1.904
  exact .inl ⟨rfl, this.1, this.2.1⟩
lemma nrm_le {z : ℂ} {a b c} (p : |z.re| ≤ a) (q : |z.im| ≤ b) (h : 0 ≤ c ∧ a ^ 2 + b ^ 2 ≤ c ^ 2 := by norm_num) : ‖z‖ ≤ c := by
  grw [Complex.norm_eq_sqrt_sq_add_sq, ← sq_abs z.re, ← sq_abs z.im, p, q]; /-> ⊢ √(a ^ 2 + b ^ 2) ≤ c -/ exact sqrt_le_iff.2 h
lemma UU_le (x i) : ‖UU i x‖ ≤ 3 := by rcases UU_cases i x with h | ⟨h, -⟩ <;> exact nrm_le h.2.1 h.2.2
lemma UU_two (i j x) : UU i x - UU j x = uf x.1.1 i - uf x.1.1 j ∨ 1 ≤ Dg (uf x.1.1) i + Dg (uf x.1.1) j ∧ |(UU i x - UU j x).re| ≤ 1.904 ∧ |(UU i x - UU j x).im| ≤ 1.8 ∧
    (‖UU i x - UU j x‖ ≤ 0.5 ∨ UU i x - UU j x = uf x.1.1 i - cl (x.1.2 j) ∨ UU i x - UU j x = cl (x.1.2 i) - uf x.1.1 j) := by
  have := @Dg_nn (uf x.1.1) i; have := @Dg_nn (uf x.1.1) j
  --> this✝ : 0 ≤ Dg (uf x.1.1) i;  this : 0 ≤ Dg (uf x.1.1) j
  rcases UU_cases i x with ⟨a, b, c⟩ | ⟨⟨a, b, c⟩, _⟩ <;> rcases UU_cases j x with ⟨d, e, f⟩ | ⟨⟨d, e, f⟩, _⟩
  --> a : UU i x = uf x.1.1 i;  b : |(UU i x).re| ≤ 1.754;  c : |(UU i x).im| ≤ 1.649
  --> d : UU j x = uf x.1.1 j;  e : |(UU j x).re| ≤ 1.754;  f : |(UU j x).im| ≤ 1.649
  · simp [a, d]
  --> a : UU i x = uf x.1.1 i;  b : |(UU i x).re| ≤ 1.754;  c : |(UU i x).im| ≤ 1.649
  --> right✝ : 1 ≤ Dg (uf x.1.1) j;  d : UU j x = cl (x.1.2 j);  e : |(UU j x).re| ≤ 0.15
  --> f : |(UU j x).im| ≤ 0.15
  all_goals
    have p := (abs_sub _ _).trans (add_le_add b e); have q := (abs_sub _ _).trans (add_le_add c f)
    refine .inr ⟨by linarith, p.trans (by norm_num), q.trans (by norm_num), ?_⟩
  --> p : |(UU i x).re - (UU j x).re| ≤ 1.754 + 0.15;  q : |(UU i x).im - (UU j x).im| ≤ 1.649 + 0.15
  --> ⊢ ‖UU i x - UU j x‖ ≤ 0.5 ∨ …
  simp [a, d]; simp [a, d]; /-> right✝¹ : 1 ≤ Dg (uf x.1.1) i;  a : UU i x = cl (x.1.2 i);  b : |(UU i x).re| ≤ 0.15;  c : |(UU i x).im| ≤ 0.15;  p : |(UU i x).re - (UU j x).re| ≤ 0.15 + 0.15;  q : |(UU i x).im - (UU j x).im| ≤ 0.15 + 0.15  ⊢ ‖UU i x - UU j x‖ ≤ 0.5 ∨ … -/ exact .inl (nrm_le p q)
lemma four_cases (z) : 0 ≤ four 3.1 3.1 z ∧ (‖z‖ ≤ 4.4 ∨ 1 ≤ four 3.1 3.1 z) := by
  refine ⟨by unfold four ind; positivity, or_iff_not_imp_right.2 fun h => nrm_le (a := 3.1) (b := 3.1) ?_ ?_⟩ <;> unfold four ind at h <;> grind
def Rc (k : ℕ) : ℂ := ⟨Rx k, Ry k⟩
lemma Rc_eq (i k) : RL i - RL (i + kv k) = Rc k := by
  rw [← RL_sub, sub_add_cancel_left, show kv k = (((k / 19 : ℕ) : ℤ) - 9, ((k % 19 : ℕ) : ℤ) - 9) from rfl]
  --> ⊢ RL (-(↑(k / 19) - 9, ↑(k % 19) - 9)) = Rc k
  simp [RL, Lm, lt2, Rc, Rx, Ry, hh, -Int.natCast_ediv, -Int.natCast_emod]; norm_cast; /-> ⊢ ↑(k % 19) = ↑(k % 19) ∨ 0.95225 = 0 -/ simp
lemma Rn_eq (k) : Rn k = ‖Rc k‖ := (Complex.norm_eq_sqrt_sq_add_sq (Rc k)).symm
lemma RL_ge (k : Z2) (n : ℕ) (h : n ≤ |k.1| ∨ n ≤ |k.2|) : 1.6 * n ≤ ‖RL k‖ := by
  refine le_of_sq_le_sq ?_ (norm_nonneg _)
  --> ⊢ (1.6 * ↑n) ^ 2 ≤ ‖RL k‖ ^ 2
  have : hh ^ 2 = 0.95225 ^ 2 * 3 := by simp [hh, mul_pow]
  rify at h; simp [Complex.sq_norm, RL, Lm, lt2, ← sq, mul_pow, this]
  --> h : ↑n ≤ |↑k.1| ∨ ↑n ≤ |↑k.2|
  --> ⊢ 1.6 ^ 2 * ↑n ^ 2 ≤ (1.9045 * ↑k.1 + 0.95225 * ↑k.2) ^ 2 + 0.95225 ^ 2 * 3 * ↑k.2 ^ 2
  rcases h with h | h <;> grw [h, sq_abs] <;> linarith [sq_nonneg (k.1:ℝ), sq_nonneg (k.2:ℝ), sq_nonneg (2 * k.1 + k.2:ℝ), sq_nonneg (k.1 + 2 * k.2:ℝ)]
lemma mixed (A : FU) {T} (p : 0 < T) (c : ℂ) (i j) : (∀ᵐ x ∂μ0, c - cl (x.2 j) + uf x.1 i ≠ 0) ∧ UB μ0 (fun x => GT T (c - cl (x.2 j) + uf x.1 i)) (big 180 T c.re c.im 0.15) := by
  obtain ⟨S, m, e⟩ := one_law i
  --> S : Ω1 → (Fin 162 → ℝ) × (Fin 162 → ℝ);  m : MeasurePreserving S μ1 (G2 (Fin 162))
  --> e : ∀ (p : Ω1), zk 180 (S p) = uf p i
  have k (z : Z2 → ℂ) := big_bd A (k := 180) (c := c - cl (z j)) (x := c.re) (y := c.im) (d := 0.15) (by simp) p (by simp [cl_bd]) (by simp [cl_bd])
  --> k : ∀ (z : Z2 → ℂ), (∀ᵐ (p : V162 × V162) ∂G2 (Fin 162), c - cl (z j) + zk 180 p ≠ 0) ∧ UB (G2 (Fin 162)) (fun p => GT T (c - cl (z j) + zk 180 p)) (big 180 T c.re c.im 0.15)
  have M : Measurable (GT T) := by unfold GT; /-> ⊢ Measurable fun w => ∫ (t : ℝ), if t ≤ T then 0 else g t w ∂hl -/ exact meas_int (f := fun w t => if t ≤ T then 0 else g t w) (.ite (measurableSet_le (by fun_prop) (by fun_prop)) (by fun_prop) (by fun_prop))
  have s : MeasurePreserving Prod.swap μ0 _ := Measure.measurePreserving_swap
  --> s : MeasurePreserving Prod.swap μ0 ((IP Z2 (wd b2)).prod μ1)
  have N : Measurable fun x : (Z2 → ℂ) × Ω1 => c - cl (x.1 j) + zk 180 (S x.2) := by have := m.1; /-> this : Measurable S -/ fun_prop
  simp only [← e]
  --> ⊢ (∀ᵐ (x : Ω0) ∂μ0, c - cl (x.2 j) + zk 180 (S x.1) ≠ 0) ∧ UB μ0 (fun x => GT T (c - cl (x.2 j) + zk 180 (S x.1))) (big 180 T c.re c.im 0.15)
  have a : ∀ᵐ x ∂(IP Z2 (wd b2)).prod μ1, c - cl (x.1 j) + zk 180 (S x.2) ≠ 0 := by
    rw [Measure.ae_prod_iff_ae_ae (by exact N (measurableSet_singleton 0).compl)]
    --> ⊢ ∀ᵐ (x : Z2 → ℂ) ∂IP Z2 (wd b2), ∀ᵐ (y : Ω1) ∂μ1, c - cl ((x, y).1 j) + zk 180 (S (x, y).2) ≠ 0
    exact ae_of_all _ fun z => by have := m.quasiMeasurePreserving.ae (k z).1; /-> z : Z2 → ℂ;  this : ∀ᵐ (x : Ω1) ∂μ1, c - cl (z j) + zk 180 (S x) ≠ 0  ⊢ ∀ᵐ (y : Ω1) ∂μ1, c - cl ((z, y).1 j) + zk 180 (S (z, y).2) ≠ 0 -/ exact this
  have b := (HI.const (μ := IP Z2 (wd b2)) (big 180 T c.re c.im 0.15)).ub.prod (ν := μ1) (F := fun x : (Z2 → ℂ) × Ω1 => GT T (c - cl (x.1 j) + zk 180 (S x.2)))
    (ae_of_all _ fun z => by have := (k z).2.comp m; exact this) (ae_of_all _ fun _ _ => GT_nn) (M.comp N)
  --> b : UB ((IP Z2 (wd b2)).prod μ1) (fun x => GT T (c - cl (x.1 j) + zk 180 (S x.2))) (big 180 T c.re c.im 0.15)
  have a := s.quasiMeasurePreserving.ae a; have b := b.comp s
  --> a : ∀ᵐ (x : Ω1 × (Z2 → ℂ)) ∂μ0, c - cl (x.swap.1 j) + zk 180 (S x.swap.2) ≠ 0
  --> b : UB μ0 (fun x => GT T (c - cl (x.swap.1 j) + zk 180 (S x.swap.2))) (big 180 T c.re c.im 0.15)
  simp only [Prod.fst_swap, Prod.snd_swap] at a b; /-> a : ∀ᵐ (x : Ω1 × (Z2 → ℂ)) ∂μ0, c - cl (x.2 j) + zk 180 (S x.1) ≠ 0;  b : UB μ0 (fun x => GT T (c - cl (x.2 j) + zk 180 (S x.1))) (big 180 T c.re c.im 0.15) -/ exact ⟨a, b⟩
lemma cv_split' {T} (h : 0 < T) (w) : √π / 2 * cv w ≤ T + GT T w := by
  grw [cv_split h, intervalIntegral.integral_mono (g := fun _ => 1) h.le (Continuous.intervalIntegrable (by fun_prop) _ _) (by simp) fun _ => g_le]; /-> ⊢ (∫ (u : ℝ) in 0..T, 1) + GT T w ≤ T + GT T w -/ simp
lemma mp1 : MeasurePreserving (fun x : Ω => x.1.1) μΩ μ1 := measurePreserving_fst.comp measurePreserving_fst
lemma pair_up (A : FU) {k} (hk : k < 361) (n : k ≠ 180) (i) : (∀ᵐ x ∂μΩ, Rc k + (UU i x - UU (i + kv k) x) ≠ 0) ∧ UB μΩ (fun x => √π / 2 * cv (Rc k + (UU i x - UU (i + kv k) x))) (pairU k) := by
  obtain ⟨T, m, e⟩ := pair_law hk i
  --> T : Ω1 → (Fin 162 → ℝ) × (Fin 162 → ℝ);  m : MeasurePreserving T μ1 (G2 (Fin 162))
  --> e : ∀ (p : Ω1), zk k (T p) = uf p i + ↑(sgn k 1) * uf p (i + kv k)
  obtain ⟨p, q, r⟩ := A.cp k hk
  --> p : 0 < cut k;  q : 0 < cap k
  --> r : 1 ≤ cap k ∧ cut k ≤ cap k ∨ √π / 2 ≤ cap k * √(max (|Rx k| - 1.904) 0 ^ 2 + max (|Ry k| - 1.8) 0 ^ 2)
  replace m := m.comp mp1
  --> m : MeasurePreserving (T ∘ fun x => x.1.1) μΩ (G2 (Fin 162))
  have f : MeasurePreserving Prod.fst μΩ μ0 := measurePreserving_fst
  have a := mixed A p (Rc k) i (i + kv k); have b := mixed A p (-Rc k) (i + kv k) i
  --> a : (∀ᵐ (x : Ω0) ∂μ0, Rc k - cl (x.2 (i + kv k)) + uf x.1 i ≠ 0) ∧ UB μ0 (fun x => GT (cut k) (Rc k - cl (x.2 (i + kv k)) + uf x.1 i)) (big 180 (cut k) (Rc k).re (Rc k).im 0.15)
  --> b : (∀ᵐ (x : Ω0) ∂μ0, -Rc k - cl (x.2 i) + uf x.1 (i + kv k) ≠ 0) ∧ UB μ0 (fun x => GT (cut k) (-Rc k - cl (x.2 i) + uf x.1 (i + kv k))) (big 180 (cut k) (-Rc k).re (-Rc k).im 0.15)
  have R := RL_ge (i - (i + kv k)) 1 (by simp [kv, le_abs]; omega); rw [RL_sub, Rc_eq] at R
  --> R : 1.6 * ↑1 ≤ ‖Rc k‖
  have c0 : 0 < √π / 2 / (Rn k + 4.4) := by rw [Rn_eq]; /-> ⊢ 0 < √π / 2 / (‖Rc k‖ + 4.4) -/ positivity
  have U := ((((cv_bd A hk).comp m).add ((((ub_Dg A i).add (ub_Dg A (i + kv k))).comp mp1).mul |cap k - √π / 2 / (Rn k + 4.4)|)).add (((ub_four A hk 3.1 3.1).comp m).mul _ c0.le)).add ((a.2.add b.2).comp f)
  have K {w : Ω → ℂ} {f v} (U : UB μΩ f v) (m : Measurable w) (h : ∀ᵐ x ∂μΩ, w x ≠ 0 ∧ √π / 2 * cv (w x) ≤ f x) : (∀ᵐ x ∂μΩ, w x ≠ 0) ∧ UB μΩ (fun x => √π / 2 * cv (w x)) v :=
    have i := U.1.mono' (f := fun x => √π / 2 * cv (w x)) (by aesm) (h.mono fun x l => (norm_of_nonneg (by unfold cv; positivity)).trans_le l.2)
    ⟨h.mono fun _ h => h.1, i, (integral_mono_ae i U.1 (h.mono fun _ h => h.2)).trans U.2⟩
  refine K U (by fun_prop) ?_
  --> ⊢ ∀ᵐ (x : Ω) ∂μΩ, … ∧ … ≤ √π / 2 * cv ({ re := Rx k, im := Ry k } + zk k ((T ∘ fun x => x.1.1) x)) + |cap k - √π / 2 / (Rn k + 4.4)| * (Dg (uf x.1.1) i + Dg (uf x.1.1) (i + kv k)) + √π / 2 / (Rn k + 4.4) * four 3.1 3.1 (zk k ((T ∘ fun x => x.1.1) x)) + (GT (cut k) (Rc k - cl (x.1.2 (i + kv k)) + uf x.1.1 i) + GT (cut k) (-Rc k - cl (x.1.2 i) + uf x.1.1 (i + kv k)))
  filter_upwards [f.quasiMeasurePreserving.ae (a.1.and b.1), m.quasiMeasurePreserving.ae (big_bd A hk p (c := Rc k) (x := Rx k) (y := Ry k) (d := 0) (by simp [Rc]) (by simp [Rc])).1] with x ⟨n1, n2⟩ n3
  --> x : Ω;  n1 : Rc k - cl (x.1.2 (i + kv k)) + uf x.1.1 i ≠ 0
  --> n2 : -Rc k - cl (x.1.2 i) + uf x.1.1 (i + kv k) ≠ 0;  n3 : Rc k + zk k ((T ∘ fun x => x.1.1) x) ≠ 0
  simp only [Function.comp_apply, e, sgn, n, one_ne_zero, if_false, Complex.ofReal_neg, Complex.ofReal_one, neg_one_mul, ← sub_eq_add_neg, ← Rc.eq_1] at n3 ⊢
  --> n3 : Rc k + (uf x.1.1 i - uf x.1.1 (i + kv k)) ≠ 0
  --> ⊢ … ∧ … ≤ √π / 2 * cv (Rc k + (uf x.1.1 i - uf x.1.1 (i + kv k))) + … + √π / 2 / (Rn k + 4.4) * four 3.1 3.1 (uf x.1.1 i - uf x.1.1 (i + kv k)) + …
  clear U K a b e
  generalize i + kv k = j at *
  --> j : Z2;  n1 : Rc k - cl (x.1.2 j) + uf x.1.1 i ≠ 0;  n2 : -Rc k - cl (x.1.2 i) + uf x.1.1 j ≠ 0
  --> n3 : Rc k + (uf x.1.1 i - uf x.1.1 j) ≠ 0
  --> ⊢ Rc k + (UU i x - UU j x) ≠ 0 ∧ √π / 2 * cv (Rc k + (UU i x - UU j x)) ≤ √π / 2 * cv (Rc k + (uf x.1.1 i - uf x.1.1 j)) + |cap k - √π / 2 / (Rn k + 4.4)| * (Dg (uf x.1.1) i + Dg (uf x.1.1) j) + √π / 2 / (Rn k + 4.4) * four 3.1 3.1 (uf x.1.1 i - uf x.1.1 j) + (GT (cut k) (Rc k - cl (x.1.2 j) + uf x.1.1 i) + GT (cut k) (-Rc k - cl (x.1.2 i) + uf x.1.1 j))
  have t := UU_two i j x
  --> t : UU i x - UU j x = uf x.1.1 i - uf x.1.1 j ∨ 1 ≤ Dg (uf x.1.1) i + Dg (uf x.1.1) j ∧ |(UU i x - UU j x).re| ≤ 1.904 ∧ |(UU i x - UU j x).im| ≤ 1.8 ∧ (‖UU i x - UU j x‖ ≤ 0.5 ∨ UU i x - UU j x = uf x.1.1 i - cl (x.1.2 j) ∨ UU i x - UU j x = cl (x.1.2 i) - uf x.1.1 j)
  have d0 := add_nonneg (@Dg_nn (uf x.1.1) i) (@Dg_nn (uf x.1.1) j)
  --> d0 : 0 ≤ Dg (uf x.1.1) i + Dg (uf x.1.1) j
  generalize UU i x - UU j x = w at *; generalize uf x.1.1 i - uf x.1.1 j = z at *
  --> w z : ℂ;  n3 : Rc k + z ≠ 0
  --> t : w = z ∨ … ∧ |w.re| ≤ 1.904 ∧ |w.im| ≤ 1.8 ∧ (‖w‖ ≤ 0.5 ∨ w = uf x.1.1 i - cl (x.1.2 j) ∨ w = cl (x.1.2 i) - uf x.1.1 j)
  --> ⊢ Rc k + w ≠ 0 ∧ √π / 2 * cv (Rc k + w) ≤ √π / 2 * cv (Rc k + z) + … + √π / 2 / (Rn k + 4.4) * four 3.1 3.1 z + …
  obtain ⟨f0, fc⟩ := four_cases z
  --> f0 : 0 ≤ four 3.1 3.1 z;  fc : ‖z‖ ≤ 4.4 ∨ 1 ≤ four 3.1 3.1 z
  obtain rfl | ⟨d, u, v, t⟩ := t
  --> n3 : Rc k + w ≠ 0;  f0 : 0 ≤ four 3.1 3.1 w;  fc : ‖w‖ ≤ 4.4 ∨ 1 ≤ four 3.1 3.1 w
  --> ⊢ Rc k + w ≠ 0 ∧ √π / 2 * cv (Rc k + w) ≤ √π / 2 * cv (Rc k + w) + … + √π / 2 / (Rn k + 4.4) * four 3.1 3.1 w + …
  · refine ⟨n3, ?_⟩; grw [← d0, ← f0, ← GT_nn, ← GT_nn]; /-> ⊢ √π / 2 * cv (Rc k + w) ≤ √π / 2 * cv (Rc k + w) + |cap k - √π / 2 / (Rn k + 4.4)| * 0 + √π / 2 / (Rn k + 4.4) * 0 + (0 + 0) -/ simp
  --> d : 1 ≤ Dg (uf x.1.1) i + Dg (uf x.1.1) j;  u : |w.re| ≤ 1.904;  v : |w.im| ≤ 1.8
  --> t : ‖w‖ ≤ 0.5 ∨ w = uf x.1.1 i - cl (x.1.2 j) ∨ w = cl (x.1.2 i) - uf x.1.1 j
  have c : √π / 2 / (Rn k + 4.4) ≤ √π / 2 * cv (Rc k + z) + √π / 2 / (Rn k + 4.4) * four 3.1 3.1 z := by
    rcases fc with h | h
    --> h : ‖z‖ ≤ 4.4
    · grw [← f0, cv, norm_add_le, h, Rn_eq]; /-> ⊢ √π / 2 / (‖Rc k‖ + 4.4) ≤ √π / 2 * (‖Rc k‖ + 4.4)⁻¹ + √π / 2 / (‖Rc k‖ + 4.4) * 0 -/ simp [div_eq_mul_inv]
    --> h : 1 ≤ four 3.1 3.1 z
    grw [← h, ← cv_nn]; /-> ⊢ √π / 2 / (Rn k + 4.4) ≤ √π / 2 * 0 + √π / 2 / (Rn k + 4.4) * 1 -/ simp
  suffices h : Rc k + w ≠ 0 ∧ √π / 2 * cv (Rc k + w) ≤ cap k + (GT (cut k) (Rc k - cl (x.1.2 j) + uf x.1.1 i) + GT (cut k) (-Rc k - cl (x.1.2 i) + uf x.1.1 j)) from
    ⟨h.1, by grw [← d, ← le_abs_self]; /-> h : Rc k + w ≠ 0 ∧ √π / 2 * cv (Rc k + w) ≤ cap k + (GT (cut k) (Rc k - cl (x.1.2 j) + uf x.1.1 i) + GT (cut k) (-Rc k - cl (x.1.2 i) + uf x.1.1 j))  ⊢ √π / 2 * cv (Rc k + w) ≤ √π / 2 * cv (Rc k + z) + (cap k - √π / 2 / (Rn k + 4.4)) * 1 + … + … -/ linarith [h.2]⟩
  by_cases l : √π / 2 ≤ cap k * ‖Rc k + w‖
  --> l : √π / 2 ≤ cap k * ‖Rc k + w‖
  · have : Rc k + w ≠ 0 := fun h => by simp [h] at l; /-> h : Rc k + w = 0;  l : √π / 2 ≤ 0  ⊢ False -/ linarith [sqpi.1]
    refine ⟨this, ?_⟩; grw [← GT_nn, ← GT_nn, cv, l]; /-> ⊢ cap k * ‖Rc k + w‖ * ‖Rc k + w‖⁻¹ ≤ cap k + (0 + 0) -/ simp [this]
  --> l : ¬√π / 2 ≤ cap k * ‖Rc k + w‖
  rcases r with r | r; swap
  --> r : √π / 2 ≤ cap k * √(max (|Rx k| - 1.904) 0 ^ 2 + max (|Ry k| - 1.8) 0 ^ 2)
  · refine (l (r.trans ?_)).elim
    --> ⊢ cap k * √(max (|Rx k| - 1.904) 0 ^ 2 + max (|Ry k| - 1.8) 0 ^ 2) ≤ cap k * ‖Rc k + w‖
    rw [Complex.norm_eq_sqrt_sq_add_sq, ← sq_abs (Rc k + w).re, ← sq_abs (Rc k + w).im]; /-> ⊢ … ≤ cap k * √(|(Rc k + w).re| ^ 2 + |(Rc k + w).im| ^ 2) -/ gcongr <;> simp only [Complex.add_re, Complex.add_im, Rc] <;> clear * - u v <;> grind
  --> r : 1 ≤ cap k ∧ cut k ≤ cap k
  obtain t | rfl | rfl := t
  --> t : ‖w‖ ≤ 0.5
  · refine (l ?_).elim; grw [← r.1]; push_cast at R; /-> R : 1.6 * 1 ≤ ‖Rc k‖  ⊢ √π / 2 ≤ 1 * ‖Rc k + w‖ -/ linarith [norm_le_add_norm_add (Rc k) w, sqpi.2]
  --> u : |(uf x.1.1 i - cl (x.1.2 j)).re| ≤ 1.904;  v : |(uf x.1.1 i - cl (x.1.2 j)).im| ≤ 1.8
  --> l : ¬√π / 2 ≤ cap k * ‖Rc k + (uf x.1.1 i - cl (x.1.2 j))‖
  --> ⊢ Rc k + (uf x.1.1 i - cl (x.1.2 j)) ≠ 0 ∧ √π / 2 * cv (Rc k + (uf x.1.1 i - cl (x.1.2 j))) ≤ …
  · rw [← add_comm_sub]; refine ⟨n1, ?_⟩; grw [cv_split' p, r.2]; /-> ⊢ cap k + … ≤ cap k + (GT (cut k) (Rc k - cl (x.1.2 j) + uf x.1.1 i) + …) -/ simp [GT_nn]
  --> u : |(cl (x.1.2 i) - uf x.1.1 j).re| ≤ 1.904;  v : |(cl (x.1.2 i) - uf x.1.1 j).im| ≤ 1.8
  --> l : ¬√π / 2 ≤ cap k * ‖Rc k + (cl (x.1.2 i) - uf x.1.1 j)‖
  --> ⊢ Rc k + (cl (x.1.2 i) - uf x.1.1 j) ≠ 0 ∧ √π / 2 * cv (Rc k + (cl (x.1.2 i) - uf x.1.1 j)) ≤ …
  rw [show Rc k + (cl (x.1.2 i) - uf x.1.1 j) = -(-Rc k - cl (x.1.2 i) + uf x.1.1 j) by ring, neg_ne_zero, cv, norm_neg, ← cv]
  --> ⊢ -Rc k - cl (x.1.2 i) + uf x.1.1 j ≠ 0 ∧ √π / 2 * cv (-Rc k - cl (x.1.2 i) + uf x.1.1 j) ≤ …
  refine ⟨n2, ?_⟩; grw [cv_split' p, r.2]; /-> ⊢ cap k + … ≤ cap k + (GT (cut k) (Rc k - cl (x.1.2 j) + uf x.1.1 i) + GT (cut k) (-Rc k - cl (x.1.2 i) + uf x.1.1 j)) -/ simp [GT_nn]
def PG (k l : ℕ) (t : ℝ) := ∫ x, g t (Rc l + (UU 0 x - UU (0 + kv k) x)) ∂μΩ
lemma pair_lo (A : FU) (k) : UB hl (fun t => -1 * if t ≤ 0.4 then PG 189 k t else 0) (-pairL k) := by
  obtain ⟨T, m, e⟩ := pair_law (k := 189) (by simp) 0
  --> T : Ω1 → (Fin 162 → ℝ) × (Fin 162 → ℝ);  m : MeasurePreserving T μ1 (G2 (Fin 162))
  --> e : ∀ (p : Ω1), zk 189 (T p) = uf p 0 + ↑(sgn 189 1) * uf p (0 + kv 189)
  replace m := m.comp mp1
  --> m : MeasurePreserving (T ∘ fun x => x.1.1) μΩ (G2 (Fin 162))
  have i := (hi_le (τ := 0.4) (by norm_num)).ub.prod (ν := μΩ) (F := fun p => if p.1 ≤ 0.4 then g p.1 (Rc k + (UU 0 p.2 - UU (0 + kv 189) p.2)) else 0) (ae_hl fun t _ => by
    --> t : ℝ;  x✝ : 0 < t
    --> ⊢ UB μΩ (fun y => if (t, y).1 ≤ 0.4 then g (t, y).1 (Rc k + (UU 0 (t, y).2 - UU (0 + kv 189) (t, y).2)) else 0) (if t ≤ 0.4 then 1 else 0)
    by_cases l : t ≤ 0.4 <;> simp only [l, if_true, if_false]
    --> l : t ≤ 0.4  ⊢ UB μΩ (fun y => g t (Rc k + (UU 0 y - UU (0 + kv 189) y))) 1
    exacts [(HI.const 1).ub.mono (fun _ => g_le) (fun _ => g_pos.le) (by fun_prop), (HI.const 0).ub]) (ae_hl fun _ _ _ => by unfold g; positivity) (.ite (measurableSet_le (by fun_prop) (by fun_prop)) (by fun_prop) (by fun_prop))
  --> i : UB (hl.prod μΩ) (fun p => if p.1 ≤ 0.4 then g p.1 (Rc k + (UU 0 p.2 - UU (0 + kv 189) p.2)) else 0) 0.4
  refine (((HI.mul ⟨i.1.integral_prod_left, integral_integral_swap i.1⟩ (-1)).ub).cg fun t => by by_cases l : t ≤ 0.4 <;> simp [l, PG]).le ?_
  --> ⊢ -1 * ∫ (y : Ω), ∫ (x : ℝ), if (x, y).1 ≤ 0.4 then g (x, y).1 (Rc k + (UU 0 (x, y).2 - UU (0 + kv 189) (x, y).2)) else 0 ∂hl ∂μΩ ≤ -pairL k
  obtain ⟨z, mo, l1, l2, -⟩ := A.tq
  --> z : tq 0 = 0;  mo : ∀ m < nT 1, 0 ≤ tq m ∧ tq m < tq (m + 1);  l1 : nT 0 ≤ nT 1;  l2 : tq (nT 0) ≤ 0.4
  replace mo (m) (h : m < nT 0) := mo m (by omega)
  --> mo : ∀ m < nT 0, 0 ≤ tq m ∧ tq m < tq (m + 1)
  have an {a b} (p : 0 ≤ a) (l : a ≤ b) : vL b ≤ vL a := by
    simp only [vL, neg_mul]; gcongr with m h; /-> m : ℕ;  h : m ∈ range (nT 0)  ⊢ 0 ≤ tq (m + 1) - tq m -/ linarith [mo m (mem_range.1 h)]
  have nn (a) : 0 ≤ vL a := sum_nonneg fun m h => mul_nonneg (by linarith [mo m (mem_range.1 h)]) (exp_nonneg _)
  have U := (((J0_bd A (Rc k)).comp m).add ((((ub_Dg A 0).add (ub_Dg A (0 + kv 189))).comp mp1).mul |vL (max (Rn k - 4.4) 0) - vL (Rn k + 2.7)|)).add (((ub_four A (k := 189) (by simp) 3.1 3.1).comp m).mul _ (nn 0))
  refine ((HI.mul ⟨i.1.integral_prod_right, rfl⟩ (-1)).le U.hi fun x => ?_).trans (U.2.trans_eq (by simp only [pairL, huge, Rc]; /-> ⊢ -1 * ∑ m ∈ range (nT 0), (tq (m + 1) - tq m) * gL 189 (tm m) (Rx k) (Ry k) + |vL (max (Rn k - 4.4) 0) - vL (Rn k + 2.7)| * (pbad + pbad) + vL 0 * (tX 189 1 3.1 + tX 189 (-1) 3.1 + tY 189 3.1 + tY 189 3.1) = -(∑ m ∈ range (nT 0), (tq (m + 1) - tq m) * gL 189 (tm m) (Rx k) (Ry k) - |vL (max (Rn k - 4.4) 0) - vL (Rn k + 2.7)| * (pbad + pbad) - vL 0 * (tX 189 1 3.1 + tX 189 (-1) 3.1 + tY 189 3.1 + tY 189 3.1)) -/ ring))
  --> x : Ω
  --> ⊢ -1 * ∫ (x_1 : ℝ), if (x_1, x).1 ≤ 0.4 then g (x_1, x).1 (Rc k + (UU 0 (x_1, x).2 - UU (0 + kv 189) (x_1, x).2)) else 0 ∂hl ≤ -1 * J0 (Rc k + zk 189 ((T ∘ fun x => x.1.1) x)) + |vL (max (Rn k - 4.4) 0) - vL (Rn k + 2.7)| * (Dg (uf x.1.1) 0 + Dg (uf x.1.1) (0 + kv 189)) + vL 0 * four 3.1 3.1 (zk 189 ((T ∘ fun x => x.1.1) x))
  have J (w) : vL ‖w‖ ≤ ∫ t, (if t ≤ 0.4 then g t w else 0) ∂hl := by
    refine le_trans (le_of_eq ?_) ((jensen0 tq (nT 0) (fun m h => (mo m h).2.le) (x := w) (S := Set.Ioc 0 0.4) (Continuous.integrableOn_Ioc (by fun_prop)) (by grw [z, l2])).trans (setIntegral_indicator measurableSet_Iic).ge)
    --> ⊢ vL ‖w‖ = ∑ m ∈ range (nT 0), (tq (m + 1) - tq m) * rexp (-((tq m ^ 2 + tq m * tq (m + 1) + tq (m + 1) ^ 2) / 3) * ‖w‖ ^ 2)
    unfold vL tm; congr! 5 with m h; /-> m : ℕ;  h : m ∈ range (nT 0)  ⊢ √… ^ 2 = (tq m ^ 2 + tq m * tq (m + 1) + tq (m + 1) ^ 2) / 3 -/ exact sq_sqrt (by have := mo m (mem_range.1 h); /-> this : 0 ≤ tq m ∧ tq m < tq (m + 1)  ⊢ 0 ≤ (tq m ^ 2 + tq m * tq (m + 1) + tq (m + 1) ^ 2) / 3 -/ nlinarith)
  replace e : zk 189 (T x.1.1) = uf x.1.1 0 - uf x.1.1 (0 + kv 189) := by simp [e, sgn, sub_eq_add_neg]
  simp only [Function.comp_apply, e, neg_one_mul, show ∀ w, J0 w = vL ‖w‖ from fun _ => rfl, Rn_eq]; grw [← J]
  --> ⊢ -vL ‖Rc k + (UU 0 x - UU (0 + kv 189) x)‖ ≤ -vL ‖Rc k + (uf x.1.1 0 - uf x.1.1 (0 + kv 189))‖ + |vL (max (‖Rc k‖ - 4.4) 0) - vL (‖Rc k‖ + 2.7)| * … + vL 0 * four 3.1 3.1 (uf x.1.1 0 - uf x.1.1 (0 + kv 189))
  clear U i e J
  generalize 0 + kv 189 = j
  --> j : Z2
  --> ⊢ -vL ‖Rc k + (UU 0 x - UU j x)‖ ≤ -vL ‖Rc k + (uf x.1.1 0 - uf x.1.1 j)‖ + … * (Dg (uf x.1.1) 0 + Dg (uf x.1.1) j) + vL 0 * four 3.1 3.1 (uf x.1.1 0 - uf x.1.1 j)
  have t := UU_two 0 j x
  --> t : UU 0 x - UU j x = uf x.1.1 0 - uf x.1.1 j ∨ 1 ≤ Dg (uf x.1.1) 0 + Dg (uf x.1.1) j ∧ |(UU 0 x - UU j x).re| ≤ 1.904 ∧ |(UU 0 x - UU j x).im| ≤ 1.8 ∧ (‖UU 0 x - UU j x‖ ≤ 0.5 ∨ UU 0 x - UU j x = uf x.1.1 0 - cl (x.1.2 j) ∨ UU 0 x - UU j x = cl (x.1.2 0) - uf x.1.1 j)
  generalize UU 0 x - UU j x = w at *; generalize uf x.1.1 0 - uf x.1.1 j = z at *
  --> w z : ℂ
  --> t : w = z ∨ … ∧ |w.re| ≤ 1.904 ∧ |w.im| ≤ 1.8 ∧ (‖w‖ ≤ 0.5 ∨ w = uf x.1.1 0 - cl (x.1.2 j) ∨ w = cl (x.1.2 0) - uf x.1.1 j)
  --> ⊢ -vL ‖Rc k + w‖ ≤ -vL ‖Rc k + z‖ + … + vL 0 * four 3.1 3.1 z
  obtain ⟨f0, fc⟩ := four_cases z; have := nn 0
  --> f0 : 0 ≤ four 3.1 3.1 z;  fc : ‖z‖ ≤ 4.4 ∨ 1 ≤ four 3.1 3.1 z;  this : 0 ≤ vL 0
  obtain rfl | ⟨d, u, v, -⟩ := t
  --> z : tq 0 = 0;  f0 : 0 ≤ four 3.1 3.1 w;  fc : ‖w‖ ≤ 4.4 ∨ 1 ≤ four 3.1 3.1 w
  --> ⊢ -vL ‖Rc k + w‖ ≤ -vL ‖Rc k + w‖ + … + vL 0 * four 3.1 3.1 w
  · grw [← Dg_nn, ← Dg_nn, ← f0]; /-> ⊢ -vL ‖Rc k + w‖ ≤ -vL ‖Rc k + w‖ + |vL (max (‖Rc k‖ - 4.4) 0) - vL (‖Rc k‖ + 2.7)| * (0 + 0) + vL 0 * 0 -/ simp
  --> d : 1 ≤ Dg (uf x.1.1) 0 + Dg (uf x.1.1) j;  u : |w.re| ≤ 1.904;  v : |w.im| ≤ 1.8
  grw [← d, ← le_abs_self]
  --> ⊢ -vL ‖Rc k + w‖ ≤ -vL ‖Rc k + z‖ + (vL (max (‖Rc k‖ - 4.4) 0) - vL (‖Rc k‖ + 2.7)) * 1 + vL 0 * four 3.1 3.1 z
  have := an (norm_nonneg _) (norm_add_le_of_le (le_refl ‖Rc k‖) (nrm_le u v (c := 2.7)))
  --> this : vL (‖Rc k‖ + 2.7) ≤ vL ‖Rc k + w‖
  rcases fc with h | h
  --> h : ‖z‖ ≤ 4.4
  · grw [← f0]; /-> ⊢ -vL ‖Rc k + w‖ ≤ -vL ‖Rc k + z‖ + (vL (max (‖Rc k‖ - 4.4) 0) - vL (‖Rc k‖ + 2.7)) * 1 + vL 0 * 0 -/ linarith [an (le_max_right (‖Rc k‖ - 4.4) 0) (max_le (by linarith [norm_le_add_norm_add (Rc k) z]) (norm_nonneg (Rc k + z)))]
  --> h : 1 ≤ four 3.1 3.1 z
  grw [← h]; /-> ⊢ -vL ‖Rc k + w‖ ≤ -vL ‖Rc k + z‖ + (vL (max (‖Rc k‖ - 4.4) 0) - vL (‖Rc k‖ + 2.7)) * 1 + vL 0 * 1 -/ linarith [an le_rfl (norm_nonneg (Rc k + z)), nn (max (‖Rc k‖ - 4.4) 0)]
def Wn : Finset Z2 := Icc (-4) 5 ×ˢ Icc (-4) 4
lemma station {τ : Z2 → Z2} (h : τ.Injective) {i j k} (p : ∀ a ∈ Wn, τ (0 + a) = i + a) (q : ∀ a ∈ Wn, τ (0 + kv k + a) = j + a) (t) :
    HI μΩ (fun x => g t (RL i + UU i x - (RL j + UU j x))) (∫ x, g t (RL i - RL j + (UU 0 x - UU (0 + kv k) x)) ∂μΩ) := by
  have e {i j} (p : ∀ a ∈ Wn, τ (j + a) = i + a) (x : Ω) : UU j (((fun i => x.1.1.1 (τ i), fun i => x.1.1.2 (τ i)), fun i => x.1.2 (τ i)), fun c => x.2 (Prod.map τ id c)) = UU i x := by
    have w : ∀ b ∈ [0, (1, 0)], ∀ a ∈ range 81, b + of a ∈ Wn := by decide +kernel
    have u (b) (m : b ∈ [0, (1, 0)]) : uf (fun i => x.1.1.1 (τ i), fun i => x.1.1.2 (τ i)) (j + b) = uf x.1.1 (i + b) := by
      have o (a h) := p _ (w b m a h)
      --> o : ∀ a ∈ range 81, τ (j + (b + of a)) = i + (b + of a)
      simp +contextual only [uf, sh, cn, add_assoc, o]
    have a := u 0 (by simp); have b := p 0 (by decide); simp only [add_zero] at a b
    --> a : uf (fun i => x.1.1.1 (τ i), fun i => x.1.1.2 (τ i)) j = uf x.1.1 i;  b : τ j = i
    simp only [UU, coin, al, ell, a, b, u (1, 0) (by simp), Prod.map, id]; /-> ⊢ (if ∃ c, Int.fract (x.2 (i, c)) < sin (π / 2 * st ((dot (ep c) (uf x.1.1 i) + dot (eq c) (uf x.1.1 (i + (1, 0))) - wl c) / 6e-2)) ^ 2 then cl (x.1.2 i) else uf x.1.1 i) = if ∃ c, Int.fract (x.2 (i, c)) < sin (π / 2 * st ((dot (ep c) (uf x.1.1 i) + dot (eq c) (uf x.1.1 (i + (1, 0))) - wl c) / 6e-2)) ^ 2 then cl (x.1.2 i) else uf x.1.1 i -/ congr!
  refine (HI.comp ⟨itg_gw t (by fun_prop), rfl⟩ ((((mp_inj γ h).prod (mp_inj γ h)).prod (mp_inj (wd b2) h)).prod (mp_inj un (h.prodMap Function.injective_id)))).cg (fun x => ?_) rfl
  --> x : (((Z2 → ℝ) × (Z2 → ℝ)) × (Z2 → ℂ)) × (Z2 × Fin 5 → ℝ)
  --> ⊢ g t (RL i - RL j + (UU 0 (Prod.map (Prod.map (Prod.map (fun x i => x (τ i)) fun x i => x (τ i)) fun x i => x (τ i)) (fun x i => x (Prod.map τ id i)) x) - UU (0 + kv k) (Prod.map (Prod.map (Prod.map (fun x i => x (τ i)) fun x i => x (τ i)) fun x i => x (τ i)) (fun x i => x (Prod.map τ id i)) x))) = …
  erw [e p, e q]; congr 1; /-> ⊢ RL i - RL j + (UU i x - UU j x) = RL i + UU i x - (RL j + UU j x) -/ ring
def Far (t : ℝ) (f : ℕ → ℝ) := dens * π / t ^ 2 + (∑ k ∈ range 361, -1 * (if t ≤ 0.4 then f k else 0) + (1e-5 * (if t ≤ 0.4 then 1 else 0) + (1e-5 - dens * π) * if t ≤ 0.4 then 0 else (t ^ 2)⁻¹))
def nr (i : Z2) : ℕ ↪ Z2 := ⟨(i + kv ·), fun a b => by simp [kv]; /-> ⊢ ↑a / 19 = ↑b / 19 → ↑a % 19 = ↑b % 19 → a = b -/ omega⟩
lemma far_of {i j} (h : j ∉ (range 361).map (nr i)) : 10 ≤ |i.1 - j.1| ∨ 10 ≤ |i.2 - j.2| := by
  contrapose! h; simp only [abs_lt] at h
  --> h : (-10 < i.1 - j.1 ∧ i.1 - j.1 < 10) ∧ -10 < i.2 - j.2 ∧ i.2 - j.2 < 10
  --> ⊢ j ∈ Finset.map (nr i) (range 361)
  exact mem_map.2 ⟨((j.1 - i.1 + 9) * 19 + (j.2 - i.2 + 9)).toNat, mem_range.2 (by omega), by ext <;> simp only [nr, kv, Function.Embedding.coeFn_mk, Prod.fst_add, Prod.snd_add] <;> omega⟩
lemma far_sum {t} (p : 0 < t) (i w) (h : ‖w‖ ≤ 3 + 3) (S : Finset Z2) : ∑ j ∈ S \ (range 361).map (nr i), g t (RL i - RL j + w) ≤ Far t fun k => g t (Rc k + w) := by
  unfold Far; split_ifs with l
  --> l : t ≤ 0.4
  --> ⊢ … ≤ dens * π / t ^ 2 + (∑ x ∈ range 361, -1 * (fun k => g t (Rc k + w)) x + (1e-5 * 1 + (1e-5 - dens * π) * 0))
  · have := theta p l (RL i + w) (S \ (range 361).map (nr i) ∪ (range 361).map (nr i))
    --> this : ∑ k ∈ S \ Finset.map (nr i) (range 361) ∪ Finset.map (nr i) (range 361), g t (RL i + w - RL k) ≤ dens * π / t ^ 2 + 1e-5
    simp only [sum_union sdiff_disjoint, sum_map, add_sub_right_comm, show ∀ k, RL i - RL (nr i k) = _ from Rc_eq i] at this
    --> this : ∑ x ∈ S \ Finset.map (nr i) (range 361), g t (RL i - RL x + w) + ∑ x ∈ range 361, g t (Rc x + w) ≤ dens * π / t ^ 2 + 1e-5
    rw [← mul_sum]; /-> ⊢ … ≤ dens * π / t ^ 2 + (-1 * ∑ i ∈ range 361, g t (Rc i + w) + (1e-5 * 1 + (1e-5 - dens * π) * 0)) -/ linarith
  --> l : ¬t ≤ 0.4
  --> ⊢ … ≤ dens * π / t ^ 2 + (∑ x ∈ range 361, -1 * 0 + (1e-5 * 0 + (1e-5 - dens * π) * (t ^ 2)⁻¹))
  trans ∑ j ∈ S \ (range 361).map (nr i), exp (-(15 + (100 * t ^ 2 - 16))) * g 0.1 (RL i + w - RL j)
  --> ⊢ … ≤ ∑ j ∈ S \ Finset.map (nr i) (range 361), rexp (-(15 + (100 * t ^ 2 - 16))) * g 0.1 (RL i + w - RL j)
  · gcongr with j m
    --> j : Z2;  m : j ∈ S \ Finset.map (nr i) (range 361)
    --> ⊢ g t (RL i - RL j + w) ≤ rexp (-(15 + (100 * t ^ 2 - 16))) * g 0.1 (RL i + w - RL j)
    have a := RL_ge (i - j) 10 (far_of (mem_sdiff.1 m).2); rw [RL_sub] at a; push_cast at a
    --> a : 1.6 * 10 ≤ ‖RL i - RL j‖
    have b := norm_le_add_norm_add (RL i - RL j) w
    --> b : ‖RL i - RL j‖ ≤ ‖RL i - RL j + w‖ + ‖w‖
    have c : 100 ≤ ‖RL i - RL j + w‖ ^ 2 := by nlinarith
    have : 0 ≤ t ^ 2 - 0.01 := by nlinarith
    simp only [g, ← exp_add, exp_le_exp, add_sub_right_comm (RL i)]; /-> ⊢ -t ^ 2 * ‖RL i - RL j + w‖ ^ 2 ≤ -(15 + (100 * t ^ 2 - 16)) + -0.1 ^ 2 * ‖RL i - RL j + w‖ ^ 2 -/ linear_combination (t ^ 2 - 0.01) * c
  --> ⊢ ∑ j ∈ S \ Finset.map (nr i) (range 361), rexp (-(15 + (100 * t ^ 2 - 16))) * g 0.1 (RL i + w - RL j) ≤ …
  have e1 : (2.7:ℝ) ^ 15 ≤ exp 15 := by rw [show exp 15 = exp 1 ^ 15 by simp]; gcongr; linarith [exp_one_gt_d9]
  have : 0 ≤ 100 * t ^ 2 - 16 := by nlinarith
  grw [← mul_sum, theta (by norm_num) (by norm_num), exp_neg, exp_add]
  --> ⊢ (rexp 15 * rexp (100 * t ^ 2 - 16))⁻¹ * (dens * π / 0.1 ^ 2 + 1e-5) ≤ …
  trans 1e-5 / t ^ 2; swap; simp; apply le_of_eq; /-> ⊢ 1e-5 / t ^ 2 = dens * π / t ^ 2 + (1e-5 - dens * π) * (t ^ 2)⁻¹ -/ ring
  --> ⊢ (rexp 15 * rexp (100 * t ^ 2 - 16))⁻¹ * (dens * π / 0.1 ^ 2 + 1e-5) ≤ 1e-5 / t ^ 2
  grw [dens_le, ← e1, ← add_one_le_exp]; field_simp; /-> ⊢ t ^ 2 * (1.01 + 0.1 ^ 2 * 1e-5) ≤ 2.7 ^ 15 * (100 * t ^ 2 - 16 + 1) * 0.1 ^ 2 * 1e-5 -/ linarith
lemma pot (A : FU) : ∀ᶠ n : ℕ in atTop, ∀ s : Fin (n ^ 2) ↪ Z2, univ.map s = Sq n →
    UB μΩ (fun x => 2⁻¹ * En n cv fun i => RL (s i) + UU (s i) x) (n ^ 2 * (potB + 1e-6)) := by
  have a := UB.sum ((range 361).erase 180) (μ := hl) (f := fun k => PG k k) (a := pairU) fun k m => by
    --> k : ℕ;  m : k ∈ (range 361).erase 180  ⊢ UB hl (PG k k) (pairU k)
    obtain ⟨a, b⟩ := pair_up A (mem_range.1 (mem_of_mem_erase m)) (ne_of_mem_erase m) 0
    --> a : ∀ᵐ (x : Ω) ∂μΩ, Rc k + (UU 0 x - UU (0 + kv k) x) ≠ 0
    --> b : UB μΩ (fun x => √π / 2 * cv (Rc k + (UU 0 x - UU (0 + kv k) x))) (pairU k)
    exact (HI.int (f := fun x t => g t (Rc k + (UU 0 x - UU (0 + kv k) x))) (by fun_prop) (a.mono fun x h => ⟨itg_t h, int_t _⟩) b.1 (integrable_zero _ _ _) fun _ => ae_hl fun _ _ => g_pos.le).ub.le b.2
  --> a : UB hl (fun x => ∑ i ∈ (range 361).erase 180, PG i i x) (∑ i ∈ (range 361).erase 180, pairU i)
  have o : (0:ℝ) < 0.4 := by norm_num
  have T := thermo (μ := μΩ) UU_meas UU_le (a.add ((UB.sum (range 361) fun k _ => pair_lo A k).add (((hi_le o).mul 1e-5).add ((hi_inv o).mul (1e-5 - dens * π))).ub)) (fun t p i S => by
    --> t : ℝ;  p : t > 0;  i : Z2;  S : Finset Z2
    --> ⊢ UB μΩ (fun x => ∑ j ∈ S.erase i, g t (RL i + UU i x - (RL j + UU j x))) (∑ i ∈ (range 361).erase 180, PG i i t + ((∑ i ∈ range 361, -1 * if t ≤ 0.4 then PG 189 i t else 0) + ((1e-5 * if t ≤ 0.4 then 1 else 0) + (1e-5 - dens * π) * if t ≤ 0.4 then 0 else (t ^ 2)⁻¹)) + dens * π / t ^ 2)
    have a := HI.sum ((range 361).erase 180) fun k _ => station (add_right_injective i) (i := i) (j := nr i k) (k := k) (by simp) (fun a _ => by rw [zero_add, ← add_assoc]; rfl) t
    --> a : HI μΩ (fun x => ∑ i_1 ∈ (range 361).erase 180, g t (RL i + UU i x - (RL ((nr i) i_1) + UU ((nr i) i_1) x))) (∑ i_1 ∈ (range 361).erase 180, ∫ (x : Ω), g t (RL i - RL ((nr i) i_1) + (UU 0 x - UU (0 + kv i_1) x)) ∂μΩ)
    have b := HI.sum (S \ (range 361).map (nr i)) (μ := μΩ) (f := fun j x => g t (RL i + UU i x - (RL j + UU j x))) (a := fun j => ∫ x, g t (RL i - RL j + (UU 0 x - UU (0 + kv 189) x)) ∂μΩ) fun j m => by
      --> j : Z2;  m : j ∈ S \ Finset.map (nr i) (range 361)
      --> ⊢ HI μΩ (fun x => …) (∫ (x : Ω), g t (RL i - RL j + (UU 0 x - UU (0 + kv 189) x)) ∂μΩ)
      have I (i j : Z2) (h : 10 ≤ |i.1 - j.1| ∨ 9 ≤ |i.2 - j.2|) : (Sum.elim (fun a : Wn => i + a) fun a : Wn => j + a).Injective :=
        .sumElim (fun _ _ => by simp) (fun _ _ => by simp) fun ⟨a, p⟩ ⟨b, q⟩ => by simp [Wn] at p q; simp only [le_abs] at h; simp [Prod.ext_iff]; omega
      obtain ⟨τ, e⟩ := Equiv.Perm.exists_extending_pair _ _ (I 0 (0 + kv 189) (by decide)) (I i j (by have := far_of (mem_sdiff.1 m).2; /-> this : 10 ≤ |i.1 - j.1| ∨ 10 ≤ |i.2 - j.2|  ⊢ 10 ≤ |i.1 - j.1| ∨ 9 ≤ |i.2 - j.2| -/ omega))
      --> τ : Equiv.Perm Z2
      --> e : ∀ (a : ↥Wn ⊕ ↥Wn), τ (Sum.elim (fun a => 0 + ↑a) (fun a => 0 + kv 189 + ↑a) a) = Sum.elim (fun a => i + ↑a) (fun a => j + ↑a) a
      exact station τ.injective (fun a m => e (.inl ⟨a, m⟩)) (fun a m => e (.inr ⟨a, m⟩)) t
    --> b : HI μΩ (fun x => ∑ i_1 ∈ S \ Finset.map (nr i) (range 361), g t (RL i + UU i x - (RL i_1 + UU i_1 x))) (∑ i_1 ∈ S \ Finset.map (nr i) (range 361), ∫ (x : Ω), g t (RL i - RL i_1 + (UU 0 x - UU (0 + kv 189) x)) ∂μΩ)
    have I (c) : HI μΩ (fun x => g t (c + (UU 0 x - UU (0 + kv 189) x))) _ := ⟨itg_gw t (by fun_prop), rfl⟩
    --> I : ∀ (c : ℂ), HI μΩ (fun x => g t (c + (UU 0 x - UU (0 + kv 189) x))) (∫ (x : Ω), g t (c + (UU 0 x - UU (0 + kv 189) x)) ∂μΩ)
    have c := (HI.sum _ fun j _ => I (RL i - RL j)).le (b := Far t (PG 189 · t)) ((HI.const _).add ((HI.sum _ fun k _ => HI.mul (by split_ifs; exacts [I _, .const 0]) _).add (.const _)))
      fun x => far_sum p i (UU 0 x - UU (0 + kv 189) x) (norm_sub_le_of_le (UU_le _ _) (UU_le _ _)) S
    --> c : ∑ i_1 ∈ S \ Finset.map (nr i) (range 361), ∫ (x : Ω), g t (RL i - RL i_1 + (UU 0 x - UU (0 + kv 189) x)) ∂μΩ ≤ Far t fun x => PG 189 x t
    refine ((a.add b).ub.le ?_).mono (fun x => ?_) (fun _ => sum_nonneg fun _ _ => g_pos.le) (by fun_prop)
    --> ⊢ ∑ i_1 ∈ (range 361).erase 180, ∫ (x : Ω), g t (RL i - RL ((nr i) i_1) + (UU 0 x - UU (0 + kv i_1) x)) ∂μΩ + ∑ i_1 ∈ S \ Finset.map (nr i) (range 361), ∫ (x : Ω), g t (RL i - RL i_1 + (UU 0 x - UU (0 + kv 189) x)) ∂μΩ ≤ … + dens * π / t ^ 2
    · grw [c]; simp only [show ∀ k, RL i - RL (nr i k) = _ from Rc_eq i, Far, PG]; apply le_of_eq; ring
    --> x : Ω
    --> ⊢ … ≤ ∑ i_1 ∈ (range 361).erase 180, g t (RL i + UU i x - (RL ((nr i) i_1) + UU ((nr i) i_1) x)) + ∑ i_1 ∈ S \ Finset.map (nr i) (range 361), g t (RL i + UU i x - (RL i_1 + UU i_1 x))
    rw [← sum_map _ (nr i) fun j => g t (RL i + UU i x - (RL j + UU j x)), map_erase, show nr i 180 = i by simp [nr, kv], ← sum_union (disjoint_sdiff.mono_left (erase_subset _ _))]
    --> ⊢ … ≤ ∑ x_1 ∈ (Finset.map (nr i) (range 361)).erase i ∪ S \ Finset.map (nr i) (range 361), g t (RL i + UU i x - (RL x_1 + UU x_1 x))
    exact sum_le_sum_of_subset_of_nonneg (by clear * -; generalize Finset.map _ _ = T; grind) fun _ _ _ => g_pos.le) (ε := 1e-6 * √π) (by positivity)
  --> T : ∀ᶠ (n : ℕ) in atTop, ∀ (s : Fin (n ^ 2) ↪ Z2), Finset.map s univ = Sq n → (∀ᵐ (x : Ω) ∂μΩ, Function.Injective fun i => RL i + UU i x) → UB μΩ (fun x => √π / 2 * En n cv fun i => RL (s i) + UU (s i) x) (↑n ^ 2 * (∑ i ∈ (range 361).erase 180, pairU i + (∑ i ∈ range 361, -pairL i + (1e-5 * 0.4 + (1e-5 - dens * π) * 0.4⁻¹)) + 1e-6 * √π))
  refine T.mono fun n h s e => (((h s e (ae_all_iff.2 fun i => ae_all_iff.2 fun j => ?_)).mul (√π)⁻¹).cg fun x => by field_simp).le ?_
  --> n : ℕ
  --> h : ∀ (s : Fin (n ^ 2) ↪ Z2), Finset.map s univ = Sq n → (∀ᵐ (x : Ω) ∂μΩ, Function.Injective fun i => RL i + UU i x) → UB μΩ (fun x => √π / 2 * En n cv fun i => RL (s i) + UU (s i) x) (↑n ^ 2 * (∑ i ∈ (range 361).erase 180, pairU i + (∑ i ∈ range 361, -pairL i + (1e-5 * 0.4 + (1e-5 - dens * π) * 0.4⁻¹)) + 1e-6 * √π))
  --> s : Fin (n ^ 2) ↪ Z2;  e : Finset.map s univ = Sq n;  i j : Z2
  --> ⊢ ∀ᵐ (a : Ω) ∂μΩ, (fun i => RL i + UU i a) i = (fun i => RL i + UU i a) j → i = j
  · by_cases m : j ∈ (range 361).map (nr i)
    --> m : j ∈ Finset.map (nr i) (range 361)
    · obtain ⟨k, hk, rfl⟩ := mem_map.1 m
      --> k : ℕ;  hk : k ∈ range 361;  m : (nr i) k ∈ Finset.map (nr i) (range 361)
      --> ⊢ ∀ᵐ (a : Ω) ∂μΩ, (fun i => RL i + UU i a) i = (fun i => RL i + UU i a) ((nr i) k) → i = (nr i) k
      by_cases z : k = 180; /-> z : k = 180 -/ simp [z, nr, kv]
      --> z : ¬k = 180
      exact (pair_up A (mem_range.1 hk) z i).1.mono fun x h (e : RL i + UU i x = RL (i + kv k) + UU (i + kv k) x) => (h (by linear_combination e - Rc_eq i k)).elim
    --> m : j ∉ Finset.map (nr i) (range 361)
    refine ae_of_all _ fun x e => ?_
    --> x : Ω;  e : (fun i => RL i + UU i x) i = (fun i => RL i + UU i x) j
    have := RL_ge (i - j) 10 (far_of m)
    --> this : 1.6 * ↑10 ≤ ‖RL (i - j)‖
    grw [RL_sub, show RL i - RL j = UU j x - UU i x by linear_combination e, norm_sub_le, UU_le, UU_le] at this; /-> this : 1.6 * ↑10 ≤ 3 + 3 -/ norm_num at this
  --> n : ℕ
  --> h : ∀ (s : Fin (n ^ 2) ↪ Z2), Finset.map s univ = Sq n → (∀ᵐ (x : Ω) ∂μΩ, Function.Injective fun i => RL i + UU i x) → UB μΩ (fun x => √π / 2 * En n cv fun i => RL (s i) + UU (s i) x) (↑n ^ 2 * (∑ i ∈ (range 361).erase 180, pairU i + (∑ i ∈ range 361, -pairL i + (1e-5 * 0.4 + (1e-5 - dens * π) * 0.4⁻¹)) + 1e-6 * √π))
  --> s : Fin (n ^ 2) ↪ Z2;  e : Finset.map s univ = Sq n
  --> ⊢ (√π)⁻¹ * (↑n ^ 2 * (∑ i ∈ (range 361).erase 180, pairU i + (∑ i ∈ range 361, -pairL i + (1e-5 * 0.4 + (1e-5 - dens * π) * 0.4⁻¹)) + 1e-6 * √π)) ≤ ↑n ^ 2 * (potB + 1e-6)
  rw [mul_left_comm, potB, ← hh.eq_1, ← dens.eq_1, sum_ite, filter_ne', sum_const_zero, sum_neg_distrib]; gcongr; field_simp; /-> ⊢ (∑ i ∈ (range 361).erase 180, pairU i) * 0.4 + (-((∑ x ∈ range 361, pairL x) * 0.4) + (1e-5 * 0.4 ^ 2 + (1e-5 - dens * π))) + √π * 0.4 * 1e-6 ≤ 0.4 * (0 + … - ∑ x ∈ range 361, pairL x + 3e-5) - dens * π + √π * 0.4 * 1e-6 -/ linarith
end WC
end
end

/-! ## Kinetic energy of the trial state -/
section
open MeasureTheory Finset Filter Topology Real ComplexConjugate
noncomputable section
namespace WC
open Numerics
section
variable {Λ : Finset Z2}
def xt (f : Λ → ℝ) (k : Z2) := ∑ l : Λ, if k = l then f l else 0
lemma xt_mem (f : Λ → ℝ) (l : Λ) : xt f l = f l := by simp [xt]
lemma xt_not (f : Λ → ℝ) {k} (h : k ∉ Λ) : xt f k = 0 := sum_eq_zero fun l _ => if_neg fun (e : k = l) => h (e ▸ l.2)
def Op (c : ℕ → ℝ) (o : Z2) : (Λ → ℝ) →ₗ[ℝ] Λ → ℝ := .pi fun k => ∑ a ∈ range 81, c a • ∑ l : Λ, if k - o + of a = l then .proj l else 0
lemma Op_app (c o f) (k : Λ) : Op c o f k = cn c (xt f) (k - o) := by simp [Op, cn, xt, DFunLike.ite_apply]
def nm : Seminorm ℝ (Λ → ℝ) := (normSeminorm ℝ (EuclideanSpace ℝ Λ)).comp (WithLp.linearEquiv 2 ℝ _).symm.toLinearMap
lemma nm_eq (f : Λ → ℝ) : nm f = √(∑ k, f k ^ 2) := by simp [nm, EuclideanSpace.norm_eq]
lemma nm_sq (f : Λ → ℝ) : nm f ^ 2 = ∑ k, f k ^ 2 := by rw [nm_eq, sq_sqrt (by positivity)]
lemma nm_sum (s : Finset ℕ) (f : ℕ → Λ → ℝ) : nm (∑ a ∈ s, f a) ≤ ∑ a ∈ s, nm (f a) := le_sum_of_subadditive _ (by simp) (map_add_le_add _) _ _
lemma nm_cn (s : Finset ℕ) (c : ℕ → ℝ) (o : ℕ → Z2) (f : Λ → ℝ) : nm (∑ a ∈ s, c a • fun k : Λ => xt f (k + o a)) ≤ (∑ a ∈ s, |c a|) * nm f := by
  grw [nm_sum, sum_mul]; gcongr with a; rw [map_smul_eq_mul, norm_eq_abs, nm_eq, nm_eq]; gcongr _ * √?_
  --> a : ℕ;  a✝ : a ∈ s  ⊢ ∑ k, xt f (↑k + o a) ^ 2 ≤ ∑ k, f k ^ 2
  simp only [← xt_mem f]; rw [sum_coe_sort Λ (xt f · ^ 2), sum_coe_sort Λ fun k => xt f (k + o a) ^ 2]
  --> ⊢ ∑ i ∈ Λ, xt f (i + o a) ^ 2 ≤ ∑ i ∈ Λ, xt f i ^ 2
  refine (sum_map Λ (addRightEmbedding (o a)) (xt f · ^ 2)).ge.trans ((sum_le_sum_of_subset_of_nonneg (subset_union_left (s₂ := Λ)) fun _ _ _ => sq_nonneg _).trans (sum_subset subset_union_right fun _ _ h => by simp [xt_not f h]).ge)
lemma Op_le {c} (h : ∑ a ∈ range 81, |c a| ≤ 1) (o) (f : Λ → ℝ) : nm (Op c o f) ≤ nm f := by
  have := nm_cn (range 81) c (of · - o) f; grw [h, one_mul] at this
  --> this : nm (∑ a ∈ range 81, c a • fun k => xt f (↑k + (of a - o))) ≤ nm f
  refine (congrArg nm ?_).trans_le this; ext k; /-> k : ↥Λ  ⊢ (Op c o) f k = (∑ a ∈ range 81, c a • fun k => xt f (↑k + (of a - o))) k -/ simp [Op_app, cn, add_comm_sub]
lemma Op_ge (A : FU) (v : Fin 2) (f : Λ → ℝ) : nm f ≤ 1000 * nm (Op (fl (v + 1)) 0 f) := by
  have a := nm_cn ((range 81).erase 40) (fl (v + 1)) of f
  --> a : nm (∑ a ∈ (range 81).erase 40, fl (↑v + 1) a • fun k => xt f (↑k + of a)) ≤ (∑ a ∈ (range 81).erase 40, |fl (↑v + 1) a|) * nm f
  rw [sum_erase_eq_sub (by simp), sum_erase_eq_sub (by simp), map_sub_rev, show (fun k : Λ => xt f (k + of 40)) = f by simp [show of 40 = 0 from rfl, xt_mem],
    show (∑ a ∈ range 81, fl (v + 1) a • fun k : Λ => xt f (k + of a)) = Op (fl (v + 1)) 0 f by ext; simp [Op_app, cn]] at a
  --> a : nm (fl (↑v + 1) 40 • f - (Op (fl (↑v + 1)) 0) f) ≤ (∑ x ∈ range 81, |fl (↑v + 1) x| - |fl (↑v + 1) 40|) * nm f
  grw [← abs_sub_map_le_sub, ← le_abs_self, map_smul_eq_mul, norm_eq_abs] at a
  --> a : |fl (↑v + 1) 40| * nm f - nm ((Op (fl (↑v + 1)) 0) f) ≤ …
  linear_combination 1000 * a + 1000 * nm f * (A.dd v v.2).1
def Iv (A : FU) (v : Fin 2) : (Λ → ℝ) ≃ₗ[ℝ] Λ → ℝ := .symm <| .ofInjectiveEndo (Op (fl (v + 1)) 0) <| (injective_iff_map_eq_zero _).2 fun f h => by
  --> ⊢ f = 0
  simpa [h, nm] using Op_ge A v f
lemma Op_Iv (A v) (f : Λ → ℝ) : Op (fl (v.1 + 1)) 0 (Iv A v f) = f := (Iv A v).symm_apply_apply f
def near (r : ℤ) (i k : Z2) := k.1 - i.1 ≤ r ∧ i.1 - k.1 ≤ r ∧ k.2 - i.2 ≤ r ∧ i.2 - k.2 ≤ r
macro "nearby" : tactic => `(tactic| (simp only [WC.near, of, Prod.fst_add, Prod.snd_add, Prod.fst_sub, Prod.snd_sub, mem_range, Prod.ext_iff] at *; omega))
def ap (v : ℕ) (i k : Z2) := ip v (k.1 - i.1 + 58).toNat (k.2 - i.2 + 58).toNat
def sit (i : Z2) (k : ℕ) : Z2 := (i.1 + k / 109 - 54, i.2 + k % 109 - 54)
lemma ap_sit (v i k a) : ap v i (sit i k + of a) = ish v k a := by unfold ap ish sit; /-> ⊢ ip v (((i.1 + ↑k / 109 - 54, i.2 + ↑k % 109 - 54) + of a).1 - i.1 + 58).toNat (((i.1 + ↑k / 109 - 54, i.2 + ↑k % 109 - 54) + of a).2 - i.2 + 58).toNat = ip v (k / 109 + a / 9) (k % 109 + a % 9) -/ congr 1 <;> nearby
lemma ap_sit0 (v i k) : ap v i (sit i k) = ish v k 40 := by simp [← ap_sit v i, show of 40 = 0 from rfl]
lemma ap_far (v) {i k} (h : ¬near 46 i k) : ap v i k = 0 := if_neg (by nearby)
lemma ap_far' (v) {i k a} (h : ¬near 50 i k) (m : a ∈ range 81) : ap v i (k + of a) = 0 := ap_far v (by nearby)
lemma cn_far (c v) {i k} (h : ¬near 50 i k) : cn c (ap v i) k = 0 := sum_eq_zero fun a m => by simp [ap_far' v h m]
def Ins (Λ : Finset Z2) (r : ℤ) (i : Z2) := ∀ k, near r i k → k ∈ Λ
lemma sum_sit {i} (o) (h : Ins Λ 54 (i + o)) (f : Z2 → ℝ) (z : ∀ k, ¬near 54 i k → f k = 0) : ∑ k : Λ, f (k - o) = ∑ k ∈ range 11881, f (sit i k) := by
  symm; apply sum_bij_ne_zero (fun k (m : k ∈ range 11881) _ => (⟨sit i k + o, h _ (by unfold sit; nearby)⟩ : Λ))
  --> ⊢ ∀ (a : ℕ) (h₁ : a ∈ range 11881), f (sit i a) ≠ 0 → ⟨sit i a + o, ⋯⟩ ∈ univ
  · simp
  --> ⊢ ∀ (a₁ : ℕ) (h₁₁ : a₁ ∈ range 11881), f (sit i a₁) ≠ 0 → ∀ (a₂ : ℕ) (h₂₁ : a₂ ∈ range 11881), f (sit i a₂) ≠ 0 → ⟨sit i a₁ + o, ⋯⟩ = ⟨sit i a₂ + o, ⋯⟩ → a₁ = a₂
  · intro a _ _ b _ _; simp [sit]; /-> a : ℕ;  h₁₁✝ : a ∈ range 11881;  h₁₂✝ : f (sit i a) ≠ 0;  b : ℕ;  h₂₁✝ : b ∈ range 11881;  h₂₂✝ : f (sit i b) ≠ 0  ⊢ ↑a / 109 = ↑b / 109 → ↑a % 109 = ↑b % 109 → a = b -/ omega
  swap; /-> ⊢ ∀ (a : ℕ) (h₁ : a ∈ range 11881), f (sit i a) ≠ 0 → f (sit i a) = f (↑⟨sit i a + o, ⋯⟩ - o) -/ simp
  --> ⊢ ∀ b ∈ univ, f (↑b - o) ≠ 0 → ∃ a, ∃ (h₁ : a ∈ range 11881) (_ : f (sit i a) ≠ 0), ⟨sit i a + o, ⋯⟩ = b
  rintro ⟨k, _⟩ _ n
  --> k : Z2;  property✝ : k ∈ Λ;  a✝ : ⟨k, property✝⟩ ∈ univ;  n : f (↑⟨k, property✝⟩ - o) ≠ 0
  --> ⊢ ∃ a, ∃ (h₁ : a ∈ range 11881) (_ : f (sit i a) ≠ 0), ⟨sit i a + o, ⋯⟩ = ⟨k, property✝⟩
  have p := not_imp_comm.1 (z _) n
  --> p : near 54 i (↑⟨k, property✝⟩ - o)
  obtain ⟨a, m, e⟩ : ∃ a ∈ range 11881, sit i a = k - o := ⟨((k.1 - o.1 - i.1 + 54) * 109 + (k.2 - o.2 - i.2 + 54)).toNat, by unfold sit; /-> ⊢ ((k.1 - o.1 - i.1 + 54) * 109 + (k.2 - o.2 - i.2 + 54)).toNat ∈ range 11881 ∧ (i.1 + ↑((k.1 - o.1 - i.1 + 54) * 109 + (k.2 - o.2 - i.2 + 54)).toNat / 109 - 54, i.2 + ↑((k.1 - o.1 - i.1 + 54) * 109 + (k.2 - o.2 - i.2 + 54)).toNat % 109 - 54) = k - o -/ nearby⟩
  exact ⟨a, m, e ▸ n, by simp [e]⟩
lemma nm_sit {i} (h : Ins Λ 54 i) (f : Z2 → ℝ) (z : ∀ k, ¬near 54 i k → f k = 0) : nm (fun k : Λ => f k) = √(∑ k ∈ range 11881, f (sit i k) ^ 2) := by
  rw [nm_eq, ← sum_sit (Λ := Λ) 0 (by simpa) (f · ^ 2) fun k h => by simp [z k h]]; /-> ⊢ √(∑ k, f ↑k ^ 2) = √(∑ k, f (↑k - 0) ^ 2) -/ simp
def dl (i : Z2) (k : Λ) : ℝ := if k = i then 1 else 0
def aq (v : ℕ) (i : Z2) (k : Λ) := ap v i k
lemma xt_aq {i} (h : Ins Λ 54 i) (v) : xt (aq (Λ := Λ) v i) = ap v i := by
  ext k; by_cases m : k ∈ Λ; /-> k : Z2;  m : k ∈ Λ  ⊢ xt (aq v i) k = ap v i k -/ exact xt_mem _ ⟨k, m⟩
  --> k : Z2;  m : k ∉ Λ  ⊢ xt (aq v i) k = ap v i k
  rw [xt_not _ m, ap_far v fun p => m (h k (by nearby))]
lemma nm_aq {i} (h : Ins Λ 54 i) (v) : nm (aq (Λ := Λ) v i) = inm v := by
  unfold aq; rw [nm_sit h (ap v i) fun k p => ap_far v (by nearby)]; /-> ⊢ √(∑ k ∈ range 11881, ap v i (sit i k) ^ 2) = inm v -/ simp only [ap_sit0, inm]
lemma Iv_dl (A : FU) {i} (h : Ins Λ 54 i) (v) : nm (Iv A v (dl i) - aq (Λ := Λ) (v + 1) i) ≤ 1e-10 := by
  grw [Op_ge A v, map_sub, Op_Iv]; simp only [Pi.sub_def, Op_app, xt_aq h, dl, sub_zero]
  --> ⊢ (1000 * nm fun i_1 => (if ↑i_1 = i then 1 else 0) - cn (fl (↑v + 1)) (ap (↑v + 1) i) ↑i_1) ≤ 1e-10
  rw [nm_sit h (fun k => (if k = i then 1 else 0) - cn (fl (v + 1)) (ap (v + 1) i) k) fun k p => by rw [cn_far _ _ (by nearby), if_neg (by nearby), sub_self]]
  --> ⊢ 1000 * √(∑ k ∈ range 11881, ((if sit i k = i then 1 else 0) - cn (fl (↑v + 1)) (ap (↑v + 1) i) (sit i k)) ^ 2) ≤ 1e-10
  have := (A.dd v v.2).2
  --> this : √(∑ k ∈ range 11881, (↑(if k = 5940 then 1 else 0) - icv (↑v + 1) (↑v + 1) k) ^ 2) ≤ 1e-13
  simp only [cn, ap_sit, icv, show ∀ k, sit i k = i ↔ k = 5940 from fun k => by unfold sit; nearby] at this ⊢; push_cast at this; /-> this : √(∑ x ∈ range 11881, ((if x = 5940 then 1 else 0) - ∑ a ∈ range 81, fl (↑v + 1) a * ish (↑v + 1) x a) ^ 2) ≤ 1e-13  ⊢ 1000 * √(∑ x ∈ range 11881, ((if x = 5940 then 1 else 0) - ∑ x_1 ∈ range 81, fl (↑v + 1) x_1 * ish (↑v + 1) x x_1) ^ 2) ≤ 1e-10 -/ linarith
def rq (c : Λ → ℝ) (l : Λ) : Λ → ℝ := ∑ a ∈ range 81, Op (Qs a) (of a) c l • dl (l - of a)
lemma kinQ_bd (A : FU) {i} (H : Ins Λ 120 i) {c} (e : nm (c - aq 1 i) ≤ 1e-10) : ∑ l : Λ, nm (Iv A 1 (rq c l)) ^ 2 ≤ 1.0001 * kinQ + 0.0001 := by
  have h : Ins Λ 54 i := fun k p => H k (by nearby)
  let q (a) := Op (Λ := Λ) (Qs a) (of a) (aq 1 i)
  let d (a) := Op (Qs a) (of a) (c - aq 1 i)
  have qe (a l) : q a l = cn (Qs a) (ap 1 i) (l - of a) := by simp only [q, Op_app, xt_aq h]
  have z (a) (m : a ∈ range 81) (l) : q a l = 0 ∨ Ins Λ 54 l ∧ Ins Λ 54 (l - of a) := by
    by_cases p : near 50 i (l - of a); swap; /-> p : ¬near 50 i (↑l - of a) -/ exact .inl (by rw [qe, cn_far _ _ p])
    --> p : near 50 i (↑l - of a)
    exact .inr ⟨fun k o => H k (by nearby), fun k o => H k (by nearby)⟩
  let V (l : Λ) : Λ → ℝ := ∑ a ∈ range 81, q a l • aq 2 (l - of a)
  have a : ∑ l, nm (V l) ^ 2 = kinQ := by
    simp only [nm_sq]; simp only [V, Finset.sum_apply, sq, sum_mul_sum, sum_comm (s := (univ : Finset Λ)) (t := range 81)]
    --> ⊢ ∑ x ∈ range 81, ∑ y ∈ range 81, ∑ x_1, ∑ x_2, (q x x_1 • aq 2 (↑x_1 - of x)) x_2 * (q y x_1 • aq 2 (↑x_1 - of y)) x_2 = kinQ
    refine sum_congr rfl fun a m => sum_congr rfl fun b n => ?_
    --> a : ℕ;  m : a ∈ range 81;  b : ℕ;  n : b ∈ range 81
    --> ⊢ ∑ x, ∑ x_1, (q a x • aq 2 (↑x - of a)) x_1 * (q b x • aq 2 (↑x - of b)) x_1 = (∑ k ∈ range 11881, iq a k * iq b k) * ∑ k ∈ range 11881, ish 2 k a * ish 2 k b
    have e (a k) : iq a k = cn (Qs a) (ap 1 i) (sit i k - of a) := by clear * -; unfold iq cn ap sit; /-> ⊢ ∑ b ∈ range 81, Qs a b * ip 1 (k / 109 + b / 9 + 4 - a / 9) (k % 109 + b % 9 + 4 - a % 9) = ∑ a_1 ∈ range 81, Qs a a_1 * ip 1 (((i.1 + ↑k / 109 - 54, i.2 + ↑k % 109 - 54) - of a + of a_1).1 - i.1 + 58).toNat (((i.1 + ↑k / 109 - 54, i.2 + ↑k % 109 - 54) - of a + of a_1).2 - i.2 + 58).toNat -/ congr! 3 <;> nearby
    simp only [e]; rw [← sum_sit (Λ := Λ) (i := i) 0 (by simpa) (fun l => cn (Qs a) (ap 1 i) (l - of a) * cn (Qs b) (ap 1 i) (l - of b)) fun k p => by rw [cn_far _ _ (by clear * - p m; nearby), zero_mul], sum_mul]
    --> ⊢ … = ∑ i_1, cn (Qs a) (ap 1 i) (↑i_1 - 0 - of a) * cn (Qs b) (ap 1 i) (↑i_1 - 0 - of b) * …
    congr! 1 with l; simp only [sub_zero, ← qe]
    --> l : ↥Λ;  a✝ : l ∈ univ
    --> ⊢ ∑ x, (q a l • aq 2 (↑l - of a)) x * (q b l • aq 2 (↑l - of b)) x = q a l * q b l * …
    rcases z a m l with z | z; /-> z : q a l = 0 -/ simp [z]
    --> z : Ins Λ 54 ↑l ∧ Ins Λ 54 (↑l - of a)
    simp only [← ap_sit 2 l]; rw [← sum_sit (Λ := Λ) (i := l) 0 (by simp [z]) (fun k => ap 2 l (k + of a) * ap 2 l (k + of b)) fun k p => by rw [ap_far' _ (by clear * - p; nearby) m, zero_mul], mul_sum]
    --> ⊢ … = ∑ i, q a l * q b l * (ap 2 (↑l) (↑i - 0 + of a) * ap 2 (↑l) (↑i - 0 + of b))
    have e (l k o) : ap 2 (l - o) k = ap 2 l (k + o) := by clear * -; unfold ap; /-> ⊢ ip 2 (k.1 - (l - o).1 + 58).toNat (k.2 - (l - o).2 + 58).toNat = ip 2 ((k + o).1 - l.1 + 58).toNat ((k + o).2 - l.2 + 58).toNat -/ congr 1 <;> nearby
    congr! 1; simp only [Pi.smul_apply, smul_eq_mul, aq, e, sub_zero]; /-> a✝ : x✝ ∈ univ  ⊢ q a l * ap 2 (↑l) (↑x✝ + of a) * (q b l * ap 2 (↑l) (↑x✝ + of b)) = q a l * q b l * (ap 2 (↑l) (↑x✝ + of a) * ap 2 (↑l) (↑x✝ + of b)) -/ ring
  have b (l) : nm (Iv A 1 (rq c l) - V l) ≤ ∑ a ∈ range 81, (|d a l| * 1000 + |q a l| * 1e-10) := by
    grw [rq, map_sum, ← sum_sub_distrib, nm_sum]; gcongr with a m
    --> a : ℕ;  m : a ∈ range 81
    --> ⊢ nm ((Iv A 1) ((Op (Qs a) (of a)) c l • dl (↑l - of a)) - q a l • aq 2 (↑l - of a)) ≤ |d a l| * 1000 + |q a l| * 1e-10
    refine le_trans (le_of_eq (congrArg _ ?_)) ((map_add_le_add nm (d a l • Iv A 1 (dl (l - of a))) (q a l • (Iv A 1 (dl (l - of a)) - aq 2 (l - of a)))).trans (add_le_add ?_ ?_))
    --> ⊢ … - q a l • aq 2 (↑l - of a) = d a l • (Iv A 1) (dl (↑l - of a)) + q a l • ((Iv A 1) (dl (↑l - of a)) - aq 2 (↑l - of a))
    · simp only [d, q, map_sub, map_smul, Pi.sub_apply]; /-> ⊢ (Op (Qs a) (of a)) c l • (Iv A 1) (dl (↑l - of a)) - (Op (Qs a) (of a)) (aq 1 i) l • aq 2 (↑l - of a) = ((Op (Qs a) (of a)) c l - (Op (Qs a) (of a)) (aq 1 i) l) • (Iv A 1) (dl (↑l - of a)) + (Op (Qs a) (of a)) (aq 1 i) l • … -/ module
    --> ⊢ nm (d a l • (Iv A 1) (dl (↑l - of a))) ≤ |d a l| * 1000
    all_goals rw [map_smul_eq_mul, norm_eq_abs]
    --> ⊢ |d a l| * nm ((Iv A 1) (dl (↑l - of a))) ≤ |d a l| * 1000
    · gcongr; grw [Op_ge A 1, Op_Iv, nm_eq]; simp [dl, card_le_one]; clear * -; /-> ⊢ ∀ (a_1 b : ℤ), (a_1, b) ∈ Λ → (a_1, b) = ↑l - of a → ∀ (a_3 b_2 : ℤ), (a_3, b_2) ∈ Λ → (a_3, b_2) = ↑l - of a → a_1 = a_3 ∧ b = b_2 -/ grind
    --> ⊢ |q a l| * nm ((Iv A 1) (dl (↑l - of a)) - aq 2 (↑l - of a)) ≤ |q a l| * 1e-10
    rcases z a m l with z | z; simp [z]
    --> z : Ins Λ 54 ↑l ∧ Ins Λ 54 (↑l - of a)
    gcongr; /-> ⊢ nm ((Iv A 1) (dl (↑l - of a)) - aq 2 (↑l - of a)) ≤ 1e-10 -/ exact Iv_dl A z.2 1
  have k (l) : nm (Iv A 1 (rq c l)) ^ 2 ≤ 1.0001 * nm (V l) ^ 2 + 10001 * (81 * ∑ a ∈ range 81, 2 * (d a l ^ 2 * 1000 ^ 2 + q a l ^ 2 * 1e-10 ^ 2)) := by
    grw [le_map_add_map_sub nm _ (V l), show ∀ x y : ℝ, (x + y) ^ 2 ≤ 1.0001 * x ^ 2 + 10001 * y ^ 2 from fun x y => by linarith only [sq_nonneg (x - 10000 * y)], b, sq_sum_le_card_mul_sum_sq]
    --> ⊢ 1.0001 * nm (V l) ^ 2 + 10001 * (↑(#(range 81)) * ∑ i ∈ range 81, (|d i l| * 1000 + |q i l| * 1e-10) ^ 2) ≤ …
    gcongr; simp; grw [add_sq_le]; /-> H : Ins Λ 120 i✝;  e : nm (c - aq 1 i✝) ≤ 1e-10;  h : Ins Λ 54 i✝;  qe : ∀ (a : ℕ) (l : ↥Λ), q a l = cn (Qs a) (ap 1 i✝) (↑l - of a);  i : ℕ;  a✝ : i ∈ range 81  ⊢ 2 * ((|d i l| * 1000) ^ 2 + (|q i l| * 1e-10) ^ 2) ≤ 2 * (d i l ^ 2 * 1000 ^ 2 + q i l ^ 2 * 1e-10 ^ 2) -/ simp [mul_pow]
  grw [sum_le_sum fun l _ => k l]; simp only [sum_add_distrib, ← mul_sum, a, ← sum_mul, sum_comm (s := (univ : Finset Λ)) (t := range 81), ← nm_sq]
  --> ⊢ 1.0001 * kinQ + 10001 * (81 * (2 * ((∑ x ∈ range 81, nm (d x) ^ 2) * 1000 ^ 2 + (∑ x ∈ range 81, nm (q x) ^ 2) * 1e-10 ^ 2))) ≤ 1.0001 * kinQ + 1e-4
  have o {f : Λ → ℝ} {v} (h : nm f ≤ v) : ∑ a ∈ range 81, nm (Op (Qs a) (of a) f) ^ 2 ≤ ∑ a ∈ range 81, v ^ 2 := by
    gcongr with a m; /-> a : ℕ;  m : a ∈ range 81  ⊢ nm ((Op (Qs a) (of a)) f) ≤ v -/ exact (Op_le (A.rs.2.1 a (mem_range.1 m)) _ _).trans h
  simp only [d, q]; grw [o e, o ((nm_aq h 1).trans_le A.rs.2.2.1)]; /-> ⊢ 1.0001 * kinQ + 10001 * (81 * (2 * ((∑ a ∈ range 81, 1e-10 ^ 2) * 1000 ^ 2 + (∑ a ∈ range 81, 10 ^ 2) * 1e-10 ^ 2))) ≤ 1.0001 * kinQ + 1e-4 -/ norm_num
def et (u : Λ → ℂ) (A : FU) := Iv A 0 fun k => (u k).im
def Wh (A : FU) (u : Λ → ℂ) := (et u A, Iv A 1 fun k => (u k).re - sh (xt (et u A)) k)
def Ph (p : (Λ → ℝ) × (Λ → ℝ)) (k : Λ) := uf (xt p.1, xt p.2) k
lemma Wh_Ph (A p) : Wh (Λ := Λ) A (Ph p) = p := by
  have e (v f) : Iv (Λ := Λ) A v (fun k => cn (fl (v + 1)) (xt f) k) = f := (congrArg _ (funext fun k => by simp [Op_app])).trans (show Iv A v (Op (fl (v + 1)) 0 f) = f from (Iv A v).apply_symm_apply f)
  have : et (Ph p) A = p.1 := e 0 _
  simp only [Wh, this]; simp only [Ph, uf, add_sub_cancel_left]; /-> ⊢ (p.1, (Iv A 1) fun k => cn (fl 2) (xt p.2) ↑k) = p -/ exact Prod.ext rfl (e 1 _)
def a0 (A : FU) (v : Λ → ℂ) := Iv A 1 ((fun k => (v k).re) - Op (fl 0) 0 (et v A))
def scr (A : FU) (v : Λ → ℂ) (p : (Λ → ℝ) × (Λ → ℝ)) := ∑ l, et v A l * p.1 l + ∑ k, (a0 A v k + ∑ l, -Iv A 1 (rq (et v A) l) k * p.1 l) * p.2 k
lemma hi_scr (A) (v : Λ → ℂ) : HI (G2 Λ) (scr A v · ^ 2) (nm (et v A) ^ 2 + nm (a0 A v) ^ 2 + ∑ l, nm (Iv A 1 (rq (et v A) l)) ^ 2) :=
  HI.prod (((hi_sq (et v A) 0).add (HI.sum univ fun k _ => hi_sq (fun l => -Iv A 1 (rq (et v A) l) k) (a0 A v k))).cg (fun _ => by rw [zero_add])
    (by simp only [nm_sq, sum_add_distrib, neg_sq]; rw [sum_comm]; ring)) (fun x => hi_sq (fun k => a0 A v k + ∑ l, -Iv A 1 (rq (et v A) l) k * x l) (∑ l, et v A l * x l)) (fun _ => sq_nonneg _) (by unfold scr; /-> ⊢ Measurable fun x => (∑ l, et v A l * x.1 l + ∑ k, (a0 A v k + ∑ l, -(Iv A 1) (rq (et v A) l) k * x.1 l) * x.2 k) ^ 2 -/ fun_prop)
lemma ub_scr (A : FU) {i : Λ} (H : Ins Λ 120 i) : UB (G2 Λ) (fun p => scr A (Pi.single i 1) p ^ 2 + scr A (Pi.single i .I) p ^ 2) kinB := by
  have h : Ins Λ 54 i := fun k p => H k (by nearby)
  have e (f : ℂ → ℝ) (z) (h : f 0 = 0) : (fun k => f ((Pi.single i z : Λ → ℂ) k)) = f z • dl i := by ext k; /-> k : ↥Λ  ⊢ f (Pi.single i z k) = (f z • dl ↑i) k -/ by_cases o : k = i <;> simp [dl, o, h]
  have t {f v} (l : nm (f - aq (Λ := Λ) v i) ≤ 0.000001) : nm f ≤ inm v + 0.000001 := by grw [le_map_add_map_sub nm f (aq v i), l, nm_aq h]
  have c : nm (Iv A 0 (dl i) - aq (Λ := Λ) 1 i) ≤ 1e-10 := Iv_dl A h 0
  refine ((hi_scr A _).ub.le ?_).add ((hi_scr A _).ub.le ?_) <;> simp only [a0, et, e Complex.re _ rfl, e Complex.im _ rfl]
  --> ⊢ nm ((Iv A 0) (Complex.im 1 • dl ↑i)) ^ 2 + nm ((Iv A 1) (Complex.re 1 • dl ↑i - (Op (fl 0) 0) ((Iv A 0) (Complex.im 1 • dl ↑i)))) ^ 2 + ∑ x, nm ((Iv A 1) (rq ((Iv A 0) (Complex.im 1 • dl ↑i)) x)) ^ 2 ≤ (inm 2 + 1e-6) ^ 2
  · grw [← t (v := 2) ((Iv_dl A h 1).trans (by norm_num))]; /-> ⊢ … ≤ nm ((Iv A 1) (dl ↑i)) ^ 2 -/ simp [rq]
  --> ⊢ nm ((Iv A 0) (Complex.I.im • dl ↑i)) ^ 2 + nm ((Iv A 1) (Complex.I.re • dl ↑i - (Op (fl 0) 0) ((Iv A 0) (Complex.I.im • dl ↑i)))) ^ 2 + ∑ x, nm ((Iv A 1) (rq ((Iv A 0) (Complex.I.im • dl ↑i)) x)) ^ 2 ≤ (inm 1 + 1e-6) ^ 2 + (inm 0 + 1e-6) ^ 2 + (1.0001 * kinQ + 1e-4)
  simp only [Complex.I_re, Complex.I_im, one_smul, zero_smul, zero_sub, map_neg, map_neg_eq_map]
  --> ⊢ nm ((Iv A 0) (dl ↑i)) ^ 2 + nm ((Iv A 1) ((Op (fl 0) 0) ((Iv A 0) (dl ↑i)))) ^ 2 + ∑ x, nm ((Iv A 1) (rq ((Iv A 0) (dl ↑i)) x)) ^ 2 ≤ …
  grw [kinQ_bd A H c, t (c.trans (by norm_num))]; gcongr; apply t
  --> ⊢ nm ((Iv A 1) ((Op (fl 0) 0) ((Iv A 0) (dl ↑i))) - aq 0 ↑i) ≤ 1e-6
  grw [Op_ge A 1, map_sub, Op_Iv, le_map_sub_add_map_sub nm _ (Op (fl 0) 0 (aq 1 i)), ← map_sub, Op_le A.rs.1, c]
  --> ⊢ 1000 * (1e-10 + nm ((Op (fl 0) 0) (aq 1 ↑i) - (Op (fl (↑1 + 1)) 0) (aq 0 ↑i))) ≤ 1e-6
  simp only [Pi.sub_def, Op_app, xt_aq h, sub_zero]
  --> ⊢ 1000 * (1e-10 + nm fun i_1 => cn (fl 0) (ap 1 ↑i) ↑i_1 - cn (fl (↑1 + 1)) (ap 0 ↑i) ↑i_1) ≤ 1e-6
  erw [nm_sit h (fun k => cn (fl 0) (ap 1 i) k - cn (fl 2) (ap 0 i) k) fun k p => by clear * - p; /-> k : Z2;  p : ¬near 54 (↑i) k  ⊢ cn (fl 0) (ap 1 ↑i) k - cn (fl 2) (ap 0 ↑i) k = 0 -/ rw [cn_far _ _ (by nearby), cn_far _ _ (by nearby), sub_self]]
  --> ⊢ 1000 * (1e-10 + √(∑ k ∈ range 11881, (cn (fl 0) (ap 1 ↑i) (sit (↑i) k) - cn (fl 2) (ap 0 ↑i) (sit (↑i) k)) ^ 2)) ≤ 1e-6
  have := A.rs.2.2.2
  --> this : √(∑ k ∈ range 11881, (icv 0 1 k - icv 2 0 k) ^ 2) ≤ 1e-13
  simp only [cn, ap_sit, icv] at this ⊢; /-> this : √(∑ k ∈ range 11881, (∑ a ∈ range 81, fl 0 a * ish 1 k a - ∑ a ∈ range 81, fl 2 a * ish 0 k a) ^ 2) ≤ 1e-13  ⊢ 1000 * (1e-10 + √(∑ x ∈ range 11881, (∑ x_1 ∈ range 81, fl 0 x_1 * ish 1 x x_1 - ∑ x_1 ∈ range 81, fl 2 x_1 * ish 0 x x_1) ^ 2)) ≤ 1e-6 -/ linarith only [this]
def gp (p : (Λ → ℝ) × (Λ → ℝ)) := exp (-(∑ k, (p.1 k ^ 2 + p.2 k ^ 2)) / 4)
@[fun_prop] lemma gp_sm : Sm (gp (Λ := Λ)) := by unfold gp; /-> ⊢ ContDiff ℝ ↑⊤ fun p => rexp ((-∑ k, (p.1 k ^ 2 + p.2 k ^ 2)) / 4) -/ fun_prop
@[fun_prop] lemma xt_sm (k) : Sm fun f : Λ → ℝ => xt f k := .sum fun l _ => by split_ifs <;> fun_prop
lemma Wh_sm (A) : Sm (Wh (Λ := Λ) A) := by
  have a (v) : Sm (Iv (Λ := Λ) A v) := (Iv A v).toContinuousLinearEquiv.contDiff
  have : Sm fun u : Λ → ℂ => et u A := (a 0).comp (by fun_prop)
  exact this.prodMk ((a 1).comp (by unfold sh cn; /-> ⊢ ContDiff ℝ ↑⊤ fun x k => (x k).re - (∑ a ∈ range 81, fl 0 a * xt (et x A) (↑k + of a) + (∑ a ∈ range 81, xt (et x A) (↑k + of a) * ∑ a_1 ∈ range 81, Qs a a_1 * xt (et x A) (↑k + of a_1)) / 2) -/ fun_prop))
lemma gp_der (A) (u v : Λ → ℂ) : HasDerivAt (fun t : ℝ => gp (Wh A (u + t • v))) (gp (Wh A u) * (-scr A v (Wh A u) / 2)) 0 := by
  have L (w) {f : ℝ → Λ → ℝ} {d : Λ → ℝ} (h : ∀ k, HasDerivAt (f · k) (d k) 0) (k) : HasDerivAt (fun t => Iv A w (f t) k) (Iv A w d k) 0 :=
    hasDerivAt_pi.1 ((Iv A w).toContinuousLinearEquiv.hasFDerivAt.comp_hasDerivAt 0 (hasDerivAt_pi.2 h : HasDerivAt f d 0) :) k
  have l (a b : ℝ) := (hasDerivAt_mul_const (x := 0) b).const_add a
  --> l : ∀ (a b : ℝ), HasDerivAt (fun x => a + x * b) b 0
  have a (k) : HasDerivAt (fun t : ℝ => et (u + t • v) A k) (et v A k) 0 := L 0 (fun k => by simpa using l (u k).im (v k).im) k
  have b (k) : HasDerivAt (fun t : ℝ => xt (et (u + t • v) A) k) (xt (et v A) k) 0 := .fun_sum fun l _ => by split_ifs; /-> k : Z2;  l : ↥Λ;  x✝ : l ∈ univ;  h✝ : k = ↑l  ⊢ HasDerivAt (fun t => et (u + t • v) A l) (et v A l) 0 -/ exacts [a l, hasDerivAt_const _ _]
  have c (c k) : HasDerivAt (fun t : ℝ => cn c (xt (et (u + t • v) A)) k) (cn c (xt (et v A)) k) 0 := .fun_sum fun l _ => (b _).const_mul _
  have d (k : Λ) : HasDerivAt (fun t : ℝ => ((u + t • v) k).re - sh (xt (et (u + t • v) A)) k) (((fun k => (v k).re) - Op (fl 0) 0 (et v A) - ∑ l, et u A l • rq (et v A) l) k) 0 := by
    refine (HasDerivAt.sub (f' := (v k).re) (by simpa using l (u k).re (v k).re) ((c (fl 0) k).add ((HasDerivAt.fun_sum (u := range 81) fun a _ => (b (k + of a)).mul (c (Qs a) k)).div_const 2))).congr_deriv ?_
    --> ⊢ (v k).re - (cn (fl 0) (xt (et v A)) ↑k + (∑ i ∈ range 81, (xt (et v A) (↑k + of i) * cn (Qs i) (xt (et (u + 0 • v) A)) ↑k + xt (et (u + 0 • v) A) (↑k + of i) * cn (Qs i) (xt (et v A)) ↑k)) / 2) = … k
    simp only [zero_smul, add_zero]; generalize et u A = x; generalize et v A = y
    --> x y : ↥Λ → ℝ
    --> ⊢ (v k).re - (cn (fl 0) (xt y) ↑k + (∑ x_1 ∈ range 81, (xt y (↑k + of x_1) * cn (Qs x_1) (xt x) ↑k + xt x (↑k + of x_1) * cn (Qs x_1) (xt y) ↑k)) / 2) = ((fun k => (v k).re) - (Op (fl 0) 0) y - ∑ l, x l • rq y l) k
    have p : ∑ a ∈ range 81, xt y (k + of a) * cn (Qs a) (xt x) k = ∑ a ∈ range 81, xt x (k + of a) * cn (Qs a) (xt y) k := by
      simp only [cn, mul_sum, Qs]; rw [sum_comm]; congr! 2; /-> x✝¹ : ℕ;  a✝¹ : x✝¹ ∈ range 81;  x✝ : ℕ;  a✝ : x✝ ∈ range 81  ⊢ xt y (↑k + of x✝) * ((fq x✝ x✝¹ + fq x✝¹ x✝) * xt x (↑k + of x✝¹)) = xt x (↑k + of x✝¹) * ((fq x✝¹ x✝ + fq x✝ x✝¹) * xt y (↑k + of x✝)) -/ ring
    have q : (∑ l, x l • rq y l) k = ∑ a ∈ range 81, xt x (k + of a) * cn (Qs a) (xt y) k := by
      simp only [rq, Finset.sum_apply, Pi.smul_apply, smul_eq_mul, mul_sum, xt.eq_1 x, sum_mul, Op_app, dl, ← eq_sub_iff_add_eq]; rw [sum_comm]; congr! 2; /-> x✝¹ : ℕ;  a✝¹ : x✝¹ ∈ range 81;  a✝ : x✝ ∈ univ  ⊢ x x✝ * (cn (Qs x✝¹) (xt y) (↑x✝ - of x✝¹) * if ↑k = ↑x✝ - of x✝¹ then 1 else 0) = (if ↑k = ↑x✝ - of x✝¹ then x x✝ else 0) * cn (Qs x✝¹) (xt y) ↑k -/ split_ifs with h <;> simp [h]
    simp only [sum_add_distrib, p, Pi.sub_apply, q, Op_app, sub_zero]; /-> ⊢ (v k).re - (cn (fl 0) (xt y) ↑k + (∑ a ∈ range 81, xt x (↑k + of a) * cn (Qs a) (xt y) ↑k + ∑ x_1 ∈ range 81, …) / 2) = (v k).re - cn (fl 0) (xt y) ↑k - ∑ a ∈ range 81, xt x (↑k + of a) * cn (Qs a) (xt y) ↑k -/ ring
  refine ((HasDerivAt.fun_sum (u := univ) fun k _ => ((a k).pow 2).add ((L 1 d k).pow 2)).neg.div_const 4).exp.congr_deriv (congrArg₂ _ (by simp [gp, Wh]) ?_)
  --> ⊢ (-∑ i, (↑2 * et (u + 0 • v) A i ^ (2 - 1) * et v A i + ↑2 * (Iv A 1) (fun k => ((u + 0 • v) k).re - sh (xt (et (u + 0 • v) A)) ↑k) i ^ (2 - 1) * (Iv A 1) ((fun k => (v k).re) - (Op (fl 0) 0) (et v A) - ∑ l, et u A l • rq (et v A) l) i)) / 4 = -scr A v (Wh A u) / 2
  rw [map_sub, ← a0, scr, ← sum_add_distrib]; simp only [neg_div, sum_div]; congr! 2
  --> x✝ : ↥Λ;  a✝ : x✝ ∈ univ
  --> ⊢ (↑2 * et (u + 0 • v) A x✝ ^ (2 - 1) * et v A x✝ + ↑2 * (Iv A 1) … x✝ ^ (2 - 1) * (a0 A v - (Iv A 1) (∑ l, et u A l • rq (et v A) l)) x✝) / 4 = (et v A x✝ * (Wh A u).1 x✝ + (a0 A v x✝ + ∑ l, -(Iv A 1) (rq (et v A) l) x✝ * (Wh A u).1 l) * (Wh A u).2 x✝) / 2
  simp [Wh, mul_comm (et u A _)]; /-> ⊢ (2 * et u A x✝ * et v A x✝ + 2 * (Iv A 1) (fun k => (u k).re - sh (xt (et u A)) ↑k) x✝ * (a0 A v x✝ - ∑ x ∈ Λ.attach, (Iv A 1) (rq (et v A) x) x✝ * et u A x)) / 4 = (et v A x✝ * et u A x✝ + (a0 A v x✝ + -∑ x ∈ Λ.attach, (Iv A 1) (rq (et v A) x) x✝ * et u A x) * (Iv A 1) (fun k => (u k).re - sh (xt (et u A)) ↑k) x✝) / 2 -/ ring
lemma mp_wd {α β : Type} [MeasureSpace α] [MeasureSpace β] {T : α → β} {c : NNReal} (h : MeasurePreserving T volume (c • volume)) {f : β → ℝ} (m : Measurable f) :
    MeasurePreserving T (wd fun x => f (T x)) (wd (√c * f ·)) := ⟨h.1, Measure.ext fun s k => by
  --> ⊢ (Measure.map T (wd fun x => f (T x))) s = (wd fun x => √↑c * f x) s
  rw [Measure.map_apply h.1 k, wd, wd, withDensity_apply _ k, withDensity_apply _ (h.1 k), h.setLIntegral_comp_preimage (f := fun x => .ofReal (f x ^ 2)) k (by fun_prop)]
  --> ⊢ ∫⁻ (b : β) in s, ENNReal.ofReal (f b ^ 2) ∂c • volume = ∫⁻ (a : β) in s, ENNReal.ofReal ((√↑c * f a) ^ 2)
  rw [Measure.restrict_smul, lintegral_smul_measure, ENNReal.smul_def]; /-> ⊢ ↑c • ∫⁻ (a : β) in s, ENNReal.ofReal (f a ^ 2) = ∫⁻ (a : β) in s, ENNReal.ofReal ((√↑c * f a) ^ 2) -/ simp [mul_pow, lintegral_const_mul']⟩
lemma mp_Ph (A) : ∃ c : ℝ, MeasurePreserving Ph (G2 Λ) (wd fun u => c * gp (Wh A u)) := by
  have s : MeasurePreserving (fun p : (Λ → ℝ) × (Λ → ℝ) => (p.1, Iv A 1 (sh (xt p.1) ·) + p.2)) := (MeasurePreserving.id _).skew_product (g := fun (x y : Λ → ℝ) => Iv A 1 (sh (xt x) ·) + y)
    (((Iv A 1).toContinuousLinearEquiv.continuous.comp (ContDiff.continuous (𝕜 := ℝ) (n := (⊤ : ℕ∞)) (by unfold sh cn; fun_prop))).measurable.add measurable_snd) (ae_of_all _ fun _ => map_add_left_eq_self _ _)
  let c : ((Λ → ℝ) × (Λ → ℝ)) ≃ₗ[ℝ] Λ → ℂ := {
    toFun p k := ⟨p.2 k, p.1 k⟩, invFun u := (fun k => (u k).im, fun k => (u k).re), map_add' _ _ := rfl
    map_smul' _ _ := by ext; apply Complex.ext <;> simp }
  let e := (((Iv A 0).prodCongr (Iv A 1)).symm.trans c).toContinuousLinearEquiv
  have : (volume : Measure ((Λ → ℝ) × (Λ → ℝ))).IsAddHaarMeasure := Measure.prod.instIsAddHaarMeasure _ _
  have m := MeasurePreserving.comp (g := e) ⟨e.continuous.measurable, Measure.isAddLeftInvariant_eq_smul _ volume⟩ s
  --> m : MeasurePreserving (⇑e ∘ fun p => (p.1, ((Iv A 1) fun x => sh (xt p.1) ↑x) + p.2)) volume ((Measure.map (⇑e) volume).addHaarScalarFactor volume • volume)
  rw [show e ∘ _ = Ph (Λ := Λ) by
    ext p k; show Complex.mk (Op (fl ((1 : Fin 2).1 + 1)) 0 (_ + _) k) (Op (fl 1) 0 p.1 k) = _
    --> p : (↥Λ → ℝ) × (↥Λ → ℝ);  k : ↥Λ
    --> ⊢ { re := (Op (fl (↑1 + 1)) 0) (((Iv A 1) fun x => sh (xt p.1) ↑x) + p.2) k, im := (Op (fl 1) 0) p.1 k } = Ph p k
    rw [map_add, Op_Iv]; simp [Op_app, Ph, uf]] at m
  --> m : MeasurePreserving Ph volume ((Measure.map (⇑e) volume).addHaarScalarFactor volume • volume)
  obtain ⟨a, h⟩ : ∃ a : ℝ, γ = wd fun x => a * exp (-(x ^ 2 / 4)) := ⟨√(√(2 * π))⁻¹, by
    --> ⊢ γ = wd fun x => √(√(2 * π))⁻¹ * rexp (-(x ^ 2 / 4))
    rw [γ, ProbabilityTheory.gaussianReal_of_var_ne_zero _ one_ne_zero, wd]; congr 1; ext x
    --> x : ℝ
    --> ⊢ ProbabilityTheory.gaussianPDF 0 1 x = ENNReal.ofReal ((√(√(2 * π))⁻¹ * rexp (-(x ^ 2 / 4))) ^ 2)
    rw [mul_pow, sq_sqrt (by positivity), ← exp_nat_mul, ProbabilityTheory.gaussianPDF, ProbabilityTheory.gaussianPDFReal]; push_cast; /-> ⊢ ENNReal.ofReal ((√(2 * π * 1))⁻¹ * rexp (-(x - 0) ^ 2 / (2 * 1))) = ENNReal.ofReal ((√(2 * π))⁻¹ * rexp (2 * -(x ^ 2 / 4))) -/ ring_nf⟩
  have := (Wh_sm (Λ := Λ) A).continuous.measurable
  --> this : Measurable (Wh A)
  have k := mp_wd m (f := fun u => (∏ _k : Λ, a) ^ 2 * gp (Wh A u)) ((gp_sm.continuous.measurable.comp this).const_mul _)
  --> k : MeasurePreserving Ph (wd fun x => (∏ _k, a) ^ 2 * gp (Wh A (Ph x))) (wd fun x => √↑((Measure.map (⇑e) volume).addHaarScalarFactor volume) * ((∏ _k, a) ^ 2 * gp (Wh A x)))
  simp only [Wh_Ph, ← mul_assoc] at k
  --> k : MeasurePreserving Ph (wd fun x => (∏ _k, a) ^ 2 * gp x) (wd fun x => … * (∏ _k, a) ^ 2 * gp (Wh A x))
  refine ⟨_, Eq.subst (motive := (MeasurePreserving Ph · _)) ?_ k⟩
  --> ⊢ (wd fun x => (∏ _k, a) ^ 2 * gp x) = G2 ↥Λ
  rw [G2, Γn, h, wd_pi, wd_prod (by fun_prop) (by fun_prop)]
  --> ⊢ (wd fun x => (∏ _k, a) ^ 2 * gp x) = wd fun x => (∏ i, a * rexp (-(x.1 i ^ 2 / 4))) * ∏ i, a * rexp (-(x.2 i ^ 2 / 4))
  · congr 1; ext; simp only [gp, prod_mul_distrib, ← exp_sum, sum_add_distrib, sum_neg_distrib, ← sum_div, neg_add, add_div, exp_add, neg_div]; /-> x✝ : (↥Λ → ℝ) × (↥Λ → ℝ)  ⊢ (∏ _k, a) ^ 2 * (rexp (-((∑ x, x✝.1 x ^ 2) / 4)) * rexp (-((∑ x, x✝.2 x ^ 2) / 4))) = (∏ _k, a) * rexp (-((∑ x, x✝.1 x ^ 2) / 4)) * ((∏ _k, a) * rexp (-((∑ x, x✝.2 x ^ 2) / 4))) -/ ring
  --> ⊢ Integrable (fun x => (a * rexp (-(x ^ 2 / 4))) ^ 2) volume
  exact ((integrable_exp_neg_mul_sq one_half_pos).const_mul (a ^ 2)).congr (ae_of_all _ fun x => by simp only [mul_pow, ← exp_nat_mul]; /-> x : ℝ  ⊢ a ^ 2 * rexp (-(1 / 2) * x ^ 2) = a ^ 2 * rexp (↑2 * -(x ^ 2 / 4)) -/ ring_nf)
end
end WC
end
end

/-! ## Antisymmetrisation -/
section
open MeasureTheory Finset Filter Topology Real ComplexConjugate
noncomputable section
namespace WC
section
variable {ι : Type} [Fintype ι] [DecidableEq ι]
def Gd (s : ι → Z2) : Set (ι → ℂ) := {z | ∀ i, ‖z i - RL (s i)‖ ≤ 3 ∧ |(z i - RL (s i)).im| ≤ 1.649 ∧ ∀ j, s j = s i + (1, 0) → (z i).re + 0.0005 ≤ (z j).re}
lemma Gd_cpt (s : ι → Z2) : IsCompact (Gd s) := by
  refine (isCompact_univ_pi fun i => isCompact_closedBall (RL (s i)) 3).of_isClosed_subset ?_ fun z h i _ => mem_closedBall_iff_norm.2 (h i).1
  --> ⊢ IsClosed (Gd s)
  simp only [Gd, Set.setOf_forall, Set.setOf_and]
  --> ⊢ IsClosed (⋂ i, {a | ‖a i - RL (s i)‖ ≤ 3} ∩ ({a | |(a i - RL (s i)).im| ≤ 1.649} ∩ ⋂ i_1, ⋂ (_ : s i_1 = s i + (1, 0)), {x | (x i).re + 5e-4 ≤ (x i_1).re}))
  refine isClosed_iInter fun i => .inter ?_ (.inter ?_ (isClosed_iInter fun j => isClosed_iInter fun _ => ?_)) <;> apply isClosed_le <;> fun_prop
lemma Dens_perm (n b) (φ : (ι → ℂ) → ℝ) (p : Equiv.Perm ι) (z) : Dens n b (fun z => (p.sign : ℝ) * φ (z ∘ p)) z = Dens n b φ (z ∘ p) := by
  have s : (p.sign : ℝ) ^ 2 = 1 := by rcases Int.units_eq_one_or p.sign with h | h <;> simp [h]
  let e := (LinearEquiv.funCongrLeft ℝ ℂ p).toContinuousLinearEquiv
  have d (v) : fderiv ℝ (fun z : ι → ℂ => (p.sign : ℝ) * φ (z ∘ p)) z v = (p.sign : ℝ) * fderiv ℝ φ (z ∘ p) (v ∘ p) := by
    show fderiv ℝ ((p.sign : ℝ) • (φ ∘ e)) z v = _
    --> ⊢ (fderiv ℝ (↑↑(Equiv.Perm.sign p) • φ ∘ ⇑e) z) v = ↑↑(Equiv.Perm.sign p) * (fderiv ℝ φ (z ∘ ⇑p)) (v ∘ ⇑p)
    rw [fderiv_const_smul_field, Pi.smul_apply, e.comp_right_fderiv]; /-> ⊢ (↑↑(Equiv.Perm.sign p) • fderiv ℝ φ (e z) ∘SL ↑e) v = ↑↑(Equiv.Perm.sign p) * (fderiv ℝ φ (z ∘ ⇑p)) (v ∘ ⇑p) -/ rfl
  simp only [Dens, Kin, d, mul_pow, s, one_mul, Pi.single_comp_equiv, En, PS]; congr 3
  --> ⊢ ∑ x, ((fderiv ℝ φ (z ∘ ⇑p)) (Pi.single ((Equiv.symm p) x) 1) ^ 2 + (fderiv ℝ φ (z ∘ ⇑p)) (Pi.single ((Equiv.symm p) x) Complex.I) ^ 2) = ∑ i, ((fderiv ℝ φ (z ∘ ⇑p)) (Pi.single i 1) ^ 2 + (fderiv ℝ φ (z ∘ ⇑p)) (Pi.single i Complex.I) ^ 2)
  · rw [← Equiv.sum_comp p]; /-> ⊢ ∑ i, ((fderiv ℝ φ (z ∘ ⇑p)) (Pi.single ((Equiv.symm p) (p i)) 1) ^ 2 + (fderiv ℝ φ (z ∘ ⇑p)) (Pi.single ((Equiv.symm p) (p i)) Complex.I) ^ 2) = … -/ simp
  --> ⊢ (∑ i, ∑ j ∈ univ.erase i, cv (z i - z j) - 2 * ∑ i, bgp n cv (z i) + bb n cv) * φ (z ∘ ⇑p) ^ 2 = (∑ i, ∑ j ∈ univ.erase i, cv ((z ∘ ⇑p) i - (z ∘ ⇑p) j) - 2 * ∑ i, bgp n cv ((z ∘ ⇑p) i) + bb n cv) * φ (z ∘ ⇑p) ^ 2
  congr 3; swap; rw [← Equiv.sum_comp p]; /-> ⊢ 2 * ∑ i, bgp n cv (z (p i)) = 2 * ∑ i, bgp n cv ((z ∘ ⇑p) i) -/ rfl
  --> ⊢ ∑ i, ∑ j ∈ univ.erase i, cv (z i - z j) = ∑ i, ∑ j ∈ univ.erase i, cv ((z ∘ ⇑p) i - (z ∘ ⇑p) j)
  rw [← Equiv.sum_comp p]; congr! 1; simp; /-> x✝ : ι;  a✝ : x✝ ∈ univ  ⊢ ∑ j, cv (z (p x✝) - z j) = ∑ x, cv (z (p x✝) - z (p x)) -/ rw [← Equiv.sum_comp p]
end
def site (m : ℕ) (i : Fin ((2 * m) ^ 2)) : Z2 := ((i % (2 * m) : ℕ), (if i / (2 * m) < m then 2 * (i / (2 * m)) else 2 * (i / (2 * m) - m) + 1 : ℕ))
lemma site_sp {m} (i : Fin ((2 * m) ^ 2)) : ∃ q r : ℕ, q < 2 * m ∧ r < 2 * m ∧ i = 2 * m * q + r ∧ (i < (2 * m) ^ 2 / 2 ↔ q < m) ∧ (site m i).1 = r ∧
    (q < m ∧ (site m i).2 = 2 * q ∨ m ≤ q ∧ (site m i).2 = 2 * q - 2 * m + 1) := by
  have p : 0 < 2 * m := by have := i.2; /-> this : ↑i < (2 * m) ^ 2 -/ nlinarith
  refine ⟨i / (2 * m), _, Nat.div_lt_of_lt_mul (by linarith [i.2]), Nat.mod_lt i p, (Nat.div_add_mod _ _).symm, ?_, rfl, ?_⟩
  --> ⊢ ↑i < (2 * m) ^ 2 / 2 ↔ ↑i / (2 * m) < m
  · rw [Nat.div_lt_iff_lt_mul p]; have : (2 * m) ^ 2 = 2 * (m * (2 * m)) := (by ring); /-> ⊢ ↑i < (2 * m) ^ 2 / 2 ↔ ↑i < m * (2 * m) -/ omega
  --> ⊢ ↑i / (2 * m) < m ∧ (site m i).2 = 2 * ↑(↑i / (2 * m)) ∨ m ≤ ↑i / (2 * m) ∧ (site m i).2 = 2 * ↑(↑i / (2 * m)) - 2 * ↑m + 1
  simp only [site]; generalize i / (2 * m) = q; /-> q : ℕ  ⊢ q < m ∧ ↑(if q < m then 2 * q else 2 * (q - m) + 1) = 2 * ↑q ∨ m ≤ q ∧ ↑(if q < m then 2 * q else 2 * (q - m) + 1) = 2 * ↑q - 2 * ↑m + 1 -/ split_ifs <;> omega
lemma site_inj (m) : (site m).Injective := fun i j h => by
  --> ⊢ i = j
  obtain ⟨q, r, a⟩ := site_sp i; obtain ⟨q', r', b⟩ := site_sp j
  --> q r : ℕ
  --> a : q < 2 * m ∧ r < 2 * m ∧ ↑i = 2 * m * q + r ∧ (↑i < (2 * m) ^ 2 / 2 ↔ q < m) ∧ (site m i).1 = ↑r ∧ (q < m ∧ (site m i).2 = 2 * ↑q ∨ m ≤ q ∧ (site m i).2 = 2 * ↑q - 2 * ↑m + 1)
  --> q' r' : ℕ
  --> b : q' < 2 * m ∧ r' < 2 * m ∧ ↑j = 2 * m * q' + r' ∧ (↑j < (2 * m) ^ 2 / 2 ↔ q' < m) ∧ (site m j).1 = ↑r' ∧ (q' < m ∧ (site m j).2 = 2 * ↑q' ∨ m ≤ q' ∧ (site m j).2 = 2 * ↑q' - 2 * ↑m + 1)
  rw [h] at a; obtain rfl : q = q' := by omega
  --> a : q < 2 * m ∧ r < 2 * m ∧ ↑i = 2 * m * q + r ∧ (↑i < (2 * m) ^ 2 / 2 ↔ q < m) ∧ (site m j).1 = ↑r ∧ (q < m ∧ (site m j).2 = 2 * ↑q ∨ m ≤ q ∧ (site m j).2 = 2 * ↑q - 2 * ↑m + 1)
  omega
lemma site_im (m) : univ.map ⟨_, site_inj m⟩ = Sq (2 * m) := eq_of_subset_of_card_le (fun k h => by
  --> ⊢ k ∈ Sq (2 * m)
  obtain ⟨i, -, rfl⟩ := mem_map.1 h; obtain ⟨q, r, a⟩ := site_sp i; simp [Sq]; omega) (by simp [card_Sq])
lemma Gd_mono {m z} (h : z ∈ Gd (site m)) {i j} (a : (site m i).2 = (site m j).2) (b : (site m i).1 < (site m j).1) : (z i).re < (z j).re := by
  obtain ⟨d, e⟩ := Int.le.dest b; clear b
  --> d : ℕ;  e : (site m i).1 + 1 + ↑d = (site m j).1
  induction d generalizing i with
  --> e : (site m i).1 + 1 + ↑0 = (site m j).1
  | zero => linarith [(h i).2.2 j (by ext <;> simp <;> omega)]
  | succ d ih =>
    --> ih : ∀ {i : Fin ((2 * m) ^ 2)}, (site m i).2 = (site m j).2 → (site m i).1 + 1 + ↑d = (site m j).1 → (z i).re < (z j).re
    --> e : (site m i).1 + 1 + ↑(d + 1) = (site m j).1
    have : site m i + (1, 0) ∈ Sq (2 * m) := by obtain ⟨q, r, a⟩ := site_sp i; obtain ⟨q', r', b⟩ := site_sp j; simp [Sq]; omega
    obtain ⟨k, -, (o : site m k = _)⟩ := mem_map.1 (site_im m ▸ this)
    --> k : Fin ((2 * m) ^ 2);  o : site m k = site m i + (1, 0)
    linarith [(h i).2.2 k o, @ih k (by simp [o, a]) (by simp [o]; /-> ⊢ (site m i).1 + 1 + 1 + ↑d = (site m j).1 -/ omega)]
lemma Gd_one {m z} (h : z ∈ Gd (site m)) {p : Fin _ → Fin _} (k : z ∘ p ∈ Gd (site m)) (s : ∀ i, (p i).1 < (2 * m) ^ 2 / 2 ↔ i.1 < (2 * m) ^ 2 / 2) : p = id := by
  have R (i) : (site m (p i)).2 = (site m i).2 := by
    have a := abs_le.1 (h (p i)).2.1; have b := abs_le.1 (k i).2.1; simp [RL, Lm, lt2] at a b
    --> a : hh * ↑(site m (p i)).2 ≤ (z (p i)).im + 1.649 ∧ (z (p i)).im ≤ 1.649 + hh * ↑(site m (p i)).2
    --> b : hh * ↑(site m i).2 ≤ (z (p i)).im + 1.649 ∧ (z (p i)).im ≤ 1.649 + hh * ↑(site m i).2
    have : (site m (p i)).2 < (site m i).2 + 2 ∧ (site m i).2 < (site m (p i)).2 + 2 := by
      rify; /-> ⊢ ↑(site m (p i)).2 < ↑(site m i).2 + 2 ∧ ↑(site m i).2 < ↑(site m (p i)).2 + 2 -/ constructor <;> refine lt_of_mul_lt_mul_left ?_ hh_pos.le <;> linarith [hh_bd.1]
    obtain ⟨q, r, a⟩ := site_sp i; obtain ⟨q', r', b⟩ := site_sp (p i); have := s i; omega
  refine StrictMono.eq_id fun i j (l : i.1 < j.1) => show (p i).1 < (p j).1 from ?_
  --> i j : Fin ((2 * m) ^ 2);  l : ↑i < ↑j  ⊢ ↑(p i) < ↑(p j)
  obtain ⟨q, r, a⟩ := site_sp i; obtain ⟨q', r', b⟩ := site_sp (p i); have u := R i
  --> q r : ℕ
  --> a : q < 2 * m ∧ r < 2 * m ∧ ↑i = 2 * m * q + r ∧ (↑i < (2 * m) ^ 2 / 2 ↔ q < m) ∧ (site m i).1 = ↑r ∧ (q < m ∧ (site m i).2 = 2 * ↑q ∨ m ≤ q ∧ (site m i).2 = 2 * ↑q - 2 * ↑m + 1)
  --> q' r' : ℕ
  --> b : q' < 2 * m ∧ r' < 2 * m ∧ ↑(p i) = 2 * m * q' + r' ∧ (↑(p i) < (2 * m) ^ 2 / 2 ↔ q' < m) ∧ (site m (p i)).1 = ↑r' ∧ (q' < m ∧ (site m (p i)).2 = 2 * ↑q' ∨ m ≤ q' ∧ (site m (p i)).2 = 2 * ↑q' - 2 * ↑m + 1)
  --> u : (site m (p i)).2 = (site m i).2
  obtain rfl : q = q' := by omega
  obtain ⟨Q, t, c⟩ := site_sp j; obtain ⟨Q', t', d⟩ := site_sp (p j); have v := R j
  --> Q t : ℕ
  --> c : Q < 2 * m ∧ t < 2 * m ∧ ↑j = 2 * m * Q + t ∧ (↑j < (2 * m) ^ 2 / 2 ↔ Q < m) ∧ (site m j).1 = ↑t ∧ (Q < m ∧ (site m j).2 = 2 * ↑Q ∨ m ≤ Q ∧ (site m j).2 = 2 * ↑Q - 2 * ↑m + 1)
  --> Q' t' : ℕ
  --> d : Q' < 2 * m ∧ t' < 2 * m ∧ ↑(p j) = 2 * m * Q' + t' ∧ (↑(p j) < (2 * m) ^ 2 / 2 ↔ Q' < m) ∧ (site m (p j)).1 = ↑t' ∧ (Q' < m ∧ (site m (p j)).2 = 2 * ↑Q' ∨ m ≤ Q' ∧ (site m (p j)).2 = 2 * ↑Q' - 2 * ↑m + 1)
  --> v : (site m (p j)).2 = (site m j).2
  obtain rfl : Q = Q' := by clear a b; omega
  rcases lt_trichotomy q Q with o | rfl | o
  --> o : q < Q
  · nlinarith only [o, b.2.1, b.2.2.1, d.2.2.1]
  swap; /-> o : Q < q -/ nlinarith only [o, l, c.2.1, c.2.2.1, a.2.2.1]
  --> c : q < 2 * m ∧ t < 2 * m ∧ ↑j = 2 * m * q + t ∧ (↑j < (2 * m) ^ 2 / 2 ↔ q < m) ∧ (site m j).1 = ↑t ∧ (q < m ∧ (site m j).2 = 2 * ↑q ∨ m ≤ q ∧ (site m j).2 = 2 * ↑q - 2 * ↑m + 1)
  --> d : q < 2 * m ∧ t' < 2 * m ∧ ↑(p j) = 2 * m * q + t' ∧ (↑(p j) < (2 * m) ^ 2 / 2 ↔ q < m) ∧ (site m (p j)).1 = ↑t' ∧ (q < m ∧ (site m (p j)).2 = 2 * ↑q ∨ m ≤ q ∧ (site m (p j)).2 = 2 * ↑q - 2 * ↑m + 1)
  have x := Gd_mono k (i := i) (j := j) (by omega) (by omega)
  --> x : ((z ∘ p) i).re < ((z ∘ p) j).re
  have y : p i ≠ p j := fun e => by simp [e] at x
  by_contra; /-> this : ¬↑(p i) < ↑(p j)  ⊢ False -/ exact x.not_gt (Gd_mono h (by omega) (by omega))
lemma anti {b} (h : Claim b) : ∀ᶠ m : ℕ in atTop, ∀ φ, Sm φ → Function.support φ ⊆ Gd (site m) → 0 ≤ ∫ z, Dens (2 * m) (40 * b) φ z := by
  refine (show ∀ᶠ m : ℕ in atTop, _ from (tendsto_id.const_mul_atTop' two_pos).eventually (of_claim h)).mono fun m h φ s S => ?_
  --> m : ℕ
  --> h : ∀ (φ : (Fin ((2 * id m) ^ 2) → ℂ) → ℝ), ContDiff ℝ (↑⊤) φ → HasCompactSupport φ → (∀ (i j : Fin ((2 * id m) ^ 2)), i ≠ j → (↑i < (2 * id m) ^ 2 / 2 ↔ ↑j < (2 * id m) ^ 2 / 2) → ∀ (x : Fin ((2 * id m) ^ 2) → ℂ), φ (x ∘ ⇑(Equiv.swap i j)) = -φ x) → 0 ≤ ∫ (z : Fin ((2 * id m) ^ 2) → ℂ), Dens (2 * id m) (40 * b) φ z
  --> φ : (Fin ((2 * m) ^ 2) → ℂ) → ℝ;  s : ContDiff ℝ (↑⊤) φ;  S : Function.support φ ⊆ Gd (site m)
  dsimp only [id] at h
  --> h : ∀ (φ : (Fin ((2 * m) ^ 2) → ℂ) → ℝ), ContDiff ℝ (↑⊤) φ → HasCompactSupport φ → (∀ (i j : Fin ((2 * m) ^ 2)), i ≠ j → (↑i < (2 * m) ^ 2 / 2 ↔ ↑j < (2 * m) ^ 2 / 2) → ∀ (x : Fin ((2 * m) ^ 2) → ℂ), φ (x ∘ ⇑(Equiv.swap i j)) = -φ x) → 0 ≤ ∫ (z : Fin ((2 * m) ^ 2) → ℂ), Dens (2 * m) (40 * b) φ z
  have c := HasCompactSupport.of_support_subset_isCompact (Gd_cpt _) S
  --> c : HasCompactSupport φ
  obtain ⟨G, mG⟩ : ∃ G : Finset (Equiv.Perm (Fin ((2 * m) ^ 2))), ∀ p, p ∈ G ↔ ∀ i, (p i).1 < (2 * m) ^ 2 / 2 ↔ i.1 < (2 * m) ^ 2 / 2 := (Set.toFinite _).exists_finset
  let f (p : Equiv.Perm (Fin ((2 * m) ^ 2))) (z : _ → ℂ) := (p.sign : ℝ) * φ (z ∘ p)
  have fs (p) : Sm (f p) := contDiff_const.mul (s.comp (contDiff_pi.2 fun _ => contDiff_apply _ _ _))
  have fc (p) : HasCompactSupport (f p) := (c.comp_homeomorph (LinearEquiv.funCongrLeft ℝ ℂ p).toContinuousLinearEquiv.toHomeomorph).mul_left
  have := h (∑ p ∈ G, f p) (by rw [sum_fn]; exact .sum fun p _ => fs p) (sum_induction _ _ (fun _ _ => HasCompactSupport.add) .zero fun p _ => fc p) fun i j n e x => by
    --> i j : Fin ((2 * m) ^ 2);  n : i ≠ j;  e : ↑i < (2 * m) ^ 2 / 2 ↔ ↑j < (2 * m) ^ 2 / 2
    --> x : Fin ((2 * m) ^ 2) → ℂ  ⊢ (∑ p ∈ G, f p) (x ∘ ⇑(Equiv.swap i j)) = -(∑ p ∈ G, f p) x
    simp only [Finset.sum_apply, ← sum_neg_distrib]
    --> ⊢ ∑ c ∈ G, f c (x ∘ ⇑(Equiv.swap i j)) = ∑ x_1 ∈ G, -f x_1 x
    refine sum_equiv (.mulLeft (.swap i j)) (fun p => ?_) fun p _ => by simp [f, n, Function.comp_assoc]
    --> p : Equiv.Perm (Fin ((2 * m) ^ 2))  ⊢ p ∈ G ↔ (Equiv.mulLeft (Equiv.swap i j)) p ∈ G
    rw [mG, mG]; refine forall_congr' fun k => iff_congr ?_ .rfl
    --> k : Fin ((2 * m) ^ 2)
    --> ⊢ ↑(p k) < (2 * m) ^ 2 / 2 ↔ ↑(((Equiv.mulLeft (Equiv.swap i j)) p) k) < (2 * m) ^ 2 / 2
    simp only [Equiv.coe_mulLeft, Equiv.Perm.mul_apply, Equiv.swap_apply_def]; /-> ⊢ ↑(p k) < (2 * m) ^ 2 / 2 ↔ ↑(if p k = i then j else if p k = j then i else p k) < (2 * m) ^ 2 / 2 -/ split_ifs <;> omega
  --> this : 0 ≤ ∫ (z : Fin ((2 * m) ^ 2) → ℂ), Dens (2 * m) (40 * b) (∑ p ∈ G, f p) z
  have I := HI.sum G (μ := volume) (f := fun p z => Dens (2 * m) (40 * b) (f p) z) fun p _ =>
    (HI.comp ⟨(HI_Dens (2 * m) (40 * b) s c).1, rfl⟩ (volume_preserving_arrowCongr' p.symm (.refl ℂ) (.id _))).cg (fun z => (Dens_perm _ _ φ p z).symm) rfl
  --> I : HI volume (fun x => ∑ i ∈ G, Dens (2 * m) (40 * b) (f i) x) (∑ i ∈ G, ∫ (x : Fin ((2 * m) ^ 2) → ℂ), Dens (2 * m) (40 * b) φ x)
  rw [(I.cg (fun z => ?_) rfl).2, sum_const, nsmul_eq_mul] at this
  --> this : 0 ≤ ↑(#G) * ∫ (x : Fin ((2 * m) ^ 2) → ℂ), Dens (2 * m) (40 * b) φ x
  · exact nonneg_of_mul_nonneg_right this (Nat.cast_pos.2 (card_pos.2 ⟨1, by simp [mG]⟩))
  --> z : Fin ((2 * m) ^ 2) → ℂ
  --> ⊢ ∑ i ∈ G, Dens (2 * m) (40 * b) (f i) z = Dens (2 * m) (40 * b) (∑ p ∈ G, f p) z
  have l {a c} (h : a =ᶠ[𝓝 z] c) : Dens (2 * m) (40 * b) a z = Dens (2 * m) (40 * b) c z := by simp only [Dens, Kin, h.fderiv_eq, h.eq_of_nhds]
  have o (p : Equiv.Perm _) (h : z ∘ p ∉ Gd (site m)) : f p =ᶠ[𝓝 z] 0 := by
    filter_upwards [((Gd_cpt (site m)).isClosed.preimage (f := (· ∘ p)) (by fun_prop)).compl_mem_nhds h] with w h
    --> w : Fin ((2 * m) ^ 2) → ℂ;  h : w ∈ ((fun x => x ∘ ⇑p) ⁻¹' Gd (site m))ᶜ  ⊢ f p w = 0 w
    exact mul_eq_zero_of_right _ (Function.notMem_support.1 fun k => h (S k))
  have z0 : Dens (2 * m) (40 * b) 0 z = 0 := by simp [Dens, Kin]
  obtain ⟨p, a, u⟩ : ∃ p ∈ G, ∀ q ∈ G, q ≠ p → z ∘ q ∉ Gd (site m) := by
    by_contra! h
    --> h : ∀ p ∈ G, ∃ q ∈ G, q ≠ p ∧ z ∘ ⇑q ∈ Gd (site m)  ⊢ False
    obtain ⟨p, a, -, u⟩ := h 1 (by simp [mG]); obtain ⟨q, b, n, v⟩ := h p a
    --> h✝¹ : Claim b✝
    --> h✝ : ∀ (φ : (Fin ((2 * m) ^ 2) → ℂ) → ℝ), ContDiff ℝ (↑⊤) φ → HasCompactSupport φ → (∀ (i j : Fin ((2 * m) ^ 2)), i ≠ j → (↑i < (2 * m) ^ 2 / 2 ↔ ↑j < (2 * m) ^ 2 / 2) → ∀ (x : Fin ((2 * m) ^ 2) → ℂ), φ (x ∘ ⇑(Equiv.swap i j)) = -φ x) → 0 ≤ ∫ (z : Fin ((2 * m) ^ 2) → ℂ), Dens (2 * m) (40 * b✝) φ z
    --> this : 0 ≤ ∫ (z : Fin ((2 * m) ^ 2) → ℂ), Dens (2 * m) (40 * b✝) (∑ p ∈ G, f p) z
    --> I : HI volume (fun x => ∑ i ∈ G, Dens (2 * m) (40 * b✝) (f i) x) (∑ i ∈ G, ∫ (x : Fin ((2 * m) ^ 2) → ℂ), Dens (2 * m) (40 * b✝) φ x)
    --> l : ∀ {a c : (Fin ((2 * m) ^ 2) → ℂ) → ℝ}, a =ᶠ[𝓝 z] c → Dens (2 * m) (40 * b✝) a z = Dens (2 * m) (40 * b✝) c z
    --> z0 : Dens (2 * m) (40 * b✝) 0 z = 0;  p : Equiv.Perm (Fin ((2 * m) ^ 2));  a : p ∈ G
    --> u : z ∘ ⇑p ∈ Gd (site m);  q : Equiv.Perm (Fin ((2 * m) ^ 2));  b : q ∈ G;  n : q ≠ p
    --> v : z ∘ ⇑q ∈ Gd (site m)
    have := Gd_one u (p := p.symm ∘ q) (by simpa [Function.comp_def] using v) fun i => by rw [← (mG p).1 a, ← (mG q).1 b i]; /-> i : Fin ((2 * m) ^ 2)  ⊢ ↑(p ((⇑(Equiv.symm p) ∘ ⇑q) i)) < (2 * m) ^ 2 / 2 ↔ ↑(q i) < (2 * m) ^ 2 / 2 -/ simp
    --> this : ⇑(Equiv.symm p) ∘ ⇑q = id
    exact n (Equiv.ext fun i => p.symm_apply_eq.1 (congrFun this i))
  rw [sum_eq_single_of_mem p a fun q b n => (l (o q (u q b n))).trans z0]; apply l
  --> ⊢ f p =ᶠ[𝓝 z] ∑ p ∈ G, f p
  filter_upwards [(G.erase p).eventually_all.2 fun q h => o q (u q (mem_of_mem_erase h) (ne_of_mem_erase h))] with w h
  --> w : Fin ((2 * m) ^ 2) → ℂ;  h : ∀ i ∈ G.erase p, f i w = 0 w  ⊢ f p w = (∑ p ∈ G, f p) w
  rw [Finset.sum_apply, sum_eq_single_of_mem p a fun q b n => h q (mem_erase.2 ⟨n, b⟩)]
end WC
end
end

/-! ## IMS localisation and the upper bound -/
section
open MeasureTheory Finset Filter Topology Real ComplexConjugate
noncomputable section
namespace WC
open Numerics
lemma UB.ae {α : Type} [MeasurableSpace α] {μ : Measure α} {f k v} (h : UB μ f v) (e : f =ᵐ[μ] k) : UB μ k v := ⟨h.1.congr e, integral_congr_ae e ▸ h.2⟩
section
variable {κ E : Type} [DecidableEq κ] [NormedAddCommGroup E] [NormedSpace ℝ E]
def th (a : κ → ℝ) (T S : Finset κ) := ∏ c ∈ T, if c ∈ S then sin (a c) else cos (a c)
lemma th_sm {a : E → κ → ℝ} (h : ∀ c, Sm (a · c)) (T S) : Sm fun x => th (a x) T S :=
  contDiff_prod fun c _ => by split_ifs; /-> h✝ : c ∈ S  ⊢ ContDiff ℝ ↑⊤ fun x => sin (a x c) -/ exacts [(h c).sin, (h c).cos]
lemma ims {a : E → κ → ℝ} (h : ∀ c, Sm (a · c)) {f : E → ℝ} (s : Sm f) (x v) (T : Finset κ) : ∑ S ∈ T.powerset, th (a x) T S ^ 2 = 1 ∧
    ∑ S ∈ T.powerset, fderiv ℝ (fun x => th (a x) T S * f x) x v ^ 2 = fderiv ℝ f x v ^ 2 + f x ^ 2 * ∑ c ∈ T, fderiv ℝ (a · c) x v ^ 2 := by
  induction T using Finset.induction with
  --> ⊢ ∑ S ∈ ∅.powerset, th (a x) ∅ S ^ 2 = 1 ∧ ∑ S ∈ ∅.powerset, (fderiv ℝ (fun x => th (a x) ∅ S * f x) x) v ^ 2 = (fderiv ℝ f x) v ^ 2 + f x ^ 2 * ∑ c ∈ ∅, (fderiv ℝ (fun x => a x c) x) v ^ 2
  | empty => simp [th]
  | insert c T n ih =>
    --> c : κ;  n : c ∉ T
    --> ih : ∑ S ∈ T.powerset, th (a x) T S ^ 2 = 1 ∧ ∑ S ∈ T.powerset, (fderiv ℝ (fun x => th (a x) T S * f x) x) v ^ 2 = (fderiv ℝ f x) v ^ 2 + f x ^ 2 * ∑ c ∈ T, (fderiv ℝ (fun x => a x c) x) v ^ 2
    --> ⊢ ∑ S ∈ (insert c T).powerset, th (a x) (insert c T) S ^ 2 = 1 ∧ ∑ S ∈ (insert c T).powerset, (fderiv ℝ (fun x => th (a x) (insert c T) S * f x) x) v ^ 2 = (fderiv ℝ f x) v ^ 2 + f x ^ 2 * ∑ c ∈ insert c T, (fderiv ℝ (fun x => a x c) x) v ^ 2
    have p (S) (m : S ∈ T.powerset) (a) : th a (insert c T) S = cos (a c) * th a T S := by rw [th, prod_insert n, if_neg fun k => n (mem_powerset.1 m k), th]
    have q (S a) : th a (insert c T) (insert c S) = sin (a c) * th a T S := by rw [th, prod_insert n, if_pos (by simp), th]; congr! 3; /-> h : ∀ (c : κ), ContDiff ℝ ↑⊤ fun x => a✝¹ x c;  ih : ∑ S ∈ T.powerset, th (a✝¹ x) T S ^ 2 = 1 ∧ ∑ S ∈ T.powerset, (fderiv ℝ (fun x => th (a✝¹ x) T S * f x) x) v ^ 2 = (fderiv ℝ f x) v ^ 2 + f x ^ 2 * ∑ c ∈ T, (fderiv ℝ (fun x => a✝¹ x c) x) v ^ 2;  a✝ : x✝ ∈ T  ⊢ x✝ ∈ insert c S ↔ x✝ ∈ S -/ grind
    simp +contextual only [sum_powerset_insert n, sum_insert n, p, q, ← sum_add_distrib, mul_assoc]
    --> ⊢ ∑ x_1 ∈ T.powerset, ((cos (a x c) * th (a x) T x_1) ^ 2 + (sin (a x c) * th (a x) T x_1) ^ 2) = 1 ∧ ∑ x_1 ∈ T.powerset, ((fderiv ℝ (fun x => cos (a x c) * (th (a x) T x_1 * f x)) x) v ^ 2 + (fderiv ℝ (fun x => sin (a x c) * (th (a x) T x_1 * f x)) x) v ^ 2) = (fderiv ℝ f x) v ^ 2 + f x ^ 2 * ((fderiv ℝ (fun x => a x c) x) v ^ 2 + ∑ c ∈ T, (fderiv ℝ (fun x => a x c) x) v ^ 2)
    constructor; /-> ⊢ ∑ x_1 ∈ T.powerset, ((cos (a x c) * th (a x) T x_1) ^ 2 + (sin (a x c) * th (a x) T x_1) ^ 2) = 1 -/ simp [mul_pow, ← add_mul, ih.1]
    --> ⊢ ∑ x_1 ∈ T.powerset, ((fderiv ℝ (fun x => cos (a x c) * (th (a x) T x_1 * f x)) x) v ^ 2 + (fderiv ℝ (fun x => sin (a x c) * (th (a x) T x_1 * f x)) x) v ^ 2) = (fderiv ℝ f x) v ^ 2 + f x ^ 2 * ((fderiv ℝ (fun x => a x c) x) v ^ 2 + ∑ c ∈ T, (fderiv ℝ (fun x => a x c) x) v ^ 2)
    trans ∑ S ∈ T.powerset, (fderiv ℝ (fun x => th (a x) T S * f x) x v ^ 2 + f x ^ 2 * fderiv ℝ (a · c) x v ^ 2 * th (a x) T S ^ 2)
    swap; rw [sum_add_distrib, ← mul_sum, ih.1, ih.2]; /-> ⊢ (fderiv ℝ f x) v ^ 2 + f x ^ 2 * … + f x ^ 2 * (fderiv ℝ (fun x => a x c) x) v ^ 2 * 1 = (fderiv ℝ f x) v ^ 2 + f x ^ 2 * ((fderiv ℝ (fun x => a x c) x) v ^ 2 + ∑ c ∈ T, (fderiv ℝ (fun x => a x c) x) v ^ 2) -/ ring
    --> ⊢ … = ∑ S ∈ T.powerset, ((fderiv ℝ (fun x => th (a x) T S * f x) x) v ^ 2 + f x ^ 2 * (fderiv ℝ (fun x => a x c) x) v ^ 2 * th (a x) T S ^ 2)
    congr! 1 with S
    --> S : Finset κ;  a✝ : S ∈ T.powerset
    --> ⊢ (fderiv ℝ (fun x => cos (a x c) * (th (a x) T S * f x)) x) v ^ 2 + (fderiv ℝ (fun x => sin (a x c) * (th (a x) T S * f x)) x) v ^ 2 = … + …
    have d := ((th_sm h T S).mul s).differentiable (by simp) x; have e := (h c).differentiable (by simp) x
    --> d : DifferentiableAt ℝ (fun x => th (a x) T S * f x) x;  e : DifferentiableAt ℝ (fun x => a x c) x
    rw [fderiv_fun_mul e.cos d, fderiv_fun_mul e.sin d, fderiv_cos e, fderiv_sin e]
    --> ⊢ (cos (a x c) • fderiv ℝ (fun x => th (a x) T S * f x) x + (th (a x) T S * f x) • -sin (a x c) • fderiv ℝ (fun x => a x c) x) v ^ 2 + (sin (a x c) • fderiv ℝ (fun x => th (a x) T S * f x) x + (th (a x) T S * f x) • cos (a x c) • fderiv ℝ (fun x => a x c) x) v ^ 2 = …
    simp only [ContinuousLinearMap.add_apply, ContinuousLinearMap.smul_apply, smul_eq_mul]
    --> ⊢ (cos (a x c) * … + th (a x) T S * f x * (-sin (a x c) * (fderiv ℝ (fun x => a x c) x) v)) ^ 2 + (sin (a x c) * (fderiv ℝ (fun x => th (a x) T S * f x) x) v + th (a x) T S * f x * (cos (a x c) * (fderiv ℝ (fun x => a x c) x) v)) ^ 2 = (fderiv ℝ (fun x => th (a x) T S * f x) x) v ^ 2 + …
    have := sin_sq_add_cos_sq (a x c); clear * - this; /-> this : sin (a x c) ^ 2 + cos (a x c) ^ 2 = 1 -/ grobner
lemma coins [Fintype κ] {e : κ → Z2 × Fin 5} (h : e.Injective) (a : κ → ℝ) (f : Finset κ → ℝ) :
    HI (IP _ un) (fun v => f {c | Int.fract (v (e c)) < sin (a c) ^ 2}) (∑ S, f S * th a univ S ^ 2) := by
  have i (c) : HI un (fun v => if Int.fract v < sin (a c) ^ 2 then 1 else 0) (sin (a c) ^ 2) := by
    have m := measurableSet_Iio (a := sin (a c) ^ 2) |>.preimage measurable_fract
    --> m : MeasurableSet (Int.fract ⁻¹' Set.Iio (sin (a c) ^ 2))
    refine ⟨(integrable_const 1).indicator m, (integral_indicator_one m).trans ?_⟩
    --> ⊢ un.real (Int.fract ⁻¹' Set.Iio (sin (a c) ^ 2)) = sin (a c) ^ 2
    rw [un, measureReal_restrict_apply m, show _ ∩ _ = Set.Ico 0 (sin (a c) ^ 2) by ext v; have := sin_sq_le_one (a c); have := Int.fract_eq_self (a := v); grind]; /-> ⊢ volume.real (Set.Ico 0 (sin (a c) ^ 2)) = sin (a c) ^ 2 -/ simp [sq_nonneg]
  let k (S : Finset κ) (c) (v : ℝ) : ℝ := if c ∈ S ↔ Int.fract v < sin (a c) ^ 2 then 1 else 0
  have j (S c) : HI un (k S c) ((if c ∈ S then sin (a c) else cos (a c)) ^ 2) := by
    by_cases m : c ∈ S; /-> m : c ∈ S -/ simpa [k, m] using i c
    --> m : c ∉ S
    exact ((HI.const 1).sub (i c)).cg (by grind) (by simp [m, sin_sq])
  refine ((HI.sum univ fun S _ => HI.mul ⟨Integrable.fintype_prod fun c => (j S c).1, integral_fintype_prod_eq_prod _⟩ (f S)).comp (mp_fin un h)).cg (fun v => ?_) (by simp only [(j _ _).2, prod_pow, th])
  --> v : Z2 × Fin 5 → ℝ
  --> ⊢ ∑ i, f i * ∏ i_1, k i i_1 ((fun i => v (e i)) i_1) = f {c | Int.fract (v (e c)) < sin (a c) ^ 2}
  have (S : Finset κ) : (∀ c, c ∈ S ↔ Int.fract (v (e c)) < sin (a c) ^ 2) ↔ S = ({c | Int.fract (v (e c)) < sin (a c) ^ 2} : Finset κ) := by simp [Finset.ext_iff]
  simp [k, Fintype.prod_boole, this]
lemma mp_invol [MeasurableSpace E] [BorelSpace E] [FiniteDimensional ℝ E] (μ : Measure E) [μ.IsAddHaarMeasure] (l : E →ₗ[ℝ] E) (h : ∀ x, l (l x) = x) : MeasurePreserving l μ μ := by
  have d := congrArg LinearMap.det (LinearMap.ext h : l * l = 1); rw [map_mul, map_one, mul_self_eq_one_iff] at d
  --> d : LinearMap.det l = 1 ∨ LinearMap.det l = -1
  exact ⟨l.continuous_of_finiteDimensional.measurable, by rw [Measure.map_linearMap_addHaar_eq_smul_addHaar] <;> rcases d with d | d <;> simp [d]⟩
lemma line {f : E → ℝ} (s : Sm f) (x v) : HasDerivAt (fun t : ℝ => f (x + t • v)) (fderiv ℝ f x v) 0 := (s.differentiable (by simp) x).hasFDerivAt.hasLineDerivAt v
end
lemma b2_der (z v : ℂ) : HasDerivAt (fun t : ℝ => b2 (z + t • v)) (b2 z * (deriv bp z.re / bp z.re * v.re + deriv bp z.im / bp z.im * v.im)) 0 := by
  have d (x v : ℝ) : HasDerivAt (fun t => bp (x + t * v)) (bp x * (deriv bp x / bp x) * v) 0 := (line bpp.1 x v).congr_deriv (by
    --> x v : ℝ  ⊢ (fderiv ℝ bp x) v = bp x * (deriv bp x / bp x) * v
    rw [mul_div_cancel_of_imp' fun h => IsLocalMin.deriv_eq_zero (.of_forall fun y => h.trans_le (bpp.2.1 y).1)]; /-> ⊢ (fderiv ℝ bp x) v = deriv bp x * v -/ simp [mul_comm])
  simp only [b2, Complex.add_re, Complex.add_im, Complex.smul_re, Complex.smul_im]
  --> ⊢ HasDerivAt (fun t => bp (z.re + t • v.re) * bp (z.im + t • v.im)) (bp z.re * bp z.im * …) 0
  exact ((d z.re v.re).mul (d z.im v.im)).congr_deriv (by simp; /-> ⊢ bp z.re * (deriv bp z.re / bp z.re) * v.re * bp z.im + bp z.re * (bp z.im * (deriv bp z.im / bp z.im) * v.im) = bp z.re * bp z.im * … -/ ring)
section
variable {Λ : Finset Z2} {ι : Type} [Fintype ι] [DecidableEq ι] (s : ι ↪ Λ)
def xc (u : Λ → ℂ) (k : Z2) := if h : k ∈ Λ then u ⟨k, h⟩ else 0
@[fun_prop] lemma xc_sm (k) : Sm fun u : Λ → ℂ => xc u k := by unfold xc; /-> ⊢ ContDiff ℝ ↑⊤ fun u => if h : k ∈ Λ then u ⟨k, h⟩ else 0 -/ split_ifs <;> fun_prop
def as (u : Λ → ℂ) (c : ι × Fin 5) := al (xc u) (s c.1, c.2)
lemma as_sm (c) : Sm (as s · c) := by unfold as al ell dot; /-> ⊢ ContDiff ℝ ↑⊤ fun x => π / 2 * st (((ep (↑(s c.1), c.2).2).re * (xc x (↑(s c.1), c.2).1).re + (ep (↑(s c.1), c.2).2).im * (xc x (↑(s c.1), c.2).1).im + ((eq (↑(s c.1), c.2).2).re * (xc x ((↑(s c.1), c.2).1 + (1, 0))).re + (eq (↑(s c.1), c.2).2).im * (xc x ((↑(s c.1), c.2).1 + (1, 0))).im) - wl (↑(s c.1), c.2).2) / 6e-2) -/ fun_prop
lemma as_der (u v c) : fderiv ℝ (as s · c) u v ^ 2 ≤ 757 * dg (xc u) (s c.1, c.2) * ell (xc v) (s c.1, c.2) ^ 2 := by
  have l := line (as_sm s c) u v
  --> l : HasDerivAt (fun t => as s (u + t • v) c) ((fderiv ℝ (fun x => as s x c) u) v) 0
  have e (t : ℝ) (c) : ell (xc (u + t • v)) c = ell (xc u) c + t * ell (xc v) c := by unfold ell xc dot; split_ifs <;> simp <;> ring
  generalize fderiv ℝ (as s · c) u v = d at *; simp only [as, al, e] at l
  --> d : ℝ
  --> l : HasDerivAt (fun t => π / 2 * st ((ell (xc u) (↑(s c.1), c.2) + t * ell (xc v) (↑(s c.1), c.2) - wl c.2) / 6e-2)) d 0
  --> ⊢ d ^ 2 ≤ 757 * dg (xc u) (↑(s c.1), c.2) * ell (xc v) (↑(s c.1), c.2) ^ 2
  rw [l.unique (((stp _).1.comp 0 ((((hasDerivAt_mul_const _).const_add _).sub_const _).div_const _)).const_mul _), dg, ind]
  --> ⊢ (π / 2 * (sd ((ell (xc u) (↑(s c.1), c.2) + 0 * ell (xc v) (↑(s c.1), c.2) - wl c.2) / 6e-2) * (ell (xc v) (↑(s c.1), c.2) / 6e-2))) ^ 2 ≤ (757 * if wl (↑(s c.1), c.2).2 < ell (xc u) (↑(s c.1), c.2) then 1 else 0) * ell (xc v) (↑(s c.1), c.2) ^ 2
  split_ifs with h; swap; rw [((stp _).2.2.2.1 (by dsimp only at h ⊢; norm_num; linarith)).2]; /-> h : ¬wl (↑(s c.1), c.2).2 < ell (xc u) (↑(s c.1), c.2)  ⊢ (π / 2 * (0 * (ell (xc v) (↑(s c.1), c.2) / 6e-2))) ^ 2 ≤ 757 * 0 * ell (xc v) (↑(s c.1), c.2) ^ 2 -/ simp
  --> h : wl (↑(s c.1), c.2).2 < ell (xc u) (↑(s c.1), c.2)  ⊢ … ≤ 757 * 1 * ell (xc v) (↑(s c.1), c.2) ^ 2
  simp only [mul_pow]; have := fun x => (stp x).2.2.1.1
  --> this : ∀ (x : ℝ), 0 ≤ sd x  ⊢ (π / 2) ^ 2 * (… ^ 2 * (ell (xc v) (↑(s c.1), c.2) / 6e-2) ^ 2) ≤ …
  grw [pi_lt_d4, (stp _).2.2.1.2] <;> first | exact this _ | (norm_num; linarith [sq_nonneg (ell (xc v) (s c.1, c.2))])
def KL (f : (Λ → ℂ) → ℝ) (u : Λ → ℂ) (k : Λ) := fderiv ℝ f u (Pi.single k 1) ^ 2 + fderiv ℝ f u (Pi.single k .I) ^ 2
lemma as_kin (u) : ∑ c, ∑ i, KL (as s · c) u (s i) ≤ ∑ i, 757 * (Dg (xc u) (s i) + dg (xc u) (s i, 4)) := by
  trans ∑ c : ι × Fin 5, 757 * dg (xc u) (s c.1, c.2) * (1 + (if c.2 = 4 then 1 else 0) * 1); swap
  --> ⊢ ∑ c, 757 * dg (xc u) (↑(s c.1), c.2) * (1 + (if c.2 = 4 then 1 else 0) * 1) ≤ …
  · rw [Fintype.sum_prod_type]; gcongr; simp [Dg, Fin.sum_univ_five]; /-> x : ι;  a✝ : x ∈ univ  ⊢ 757 * dg (xc u) (↑(s x), 0) + 757 * dg (xc u) (↑(s x), 1) + 757 * dg (xc u) (↑(s x), 2) + 757 * dg (xc u) (↑(s x), 3) + 757 * dg (xc u) (↑(s x), 4) * (1 + 1) ≤ 757 * (dg (xc u) (↑(s x), 0) + dg (xc u) (↑(s x), 1) + dg (xc u) (↑(s x), 2) + dg (xc u) (↑(s x), 3) + dg (xc u) (↑(s x), 4) + dg (xc u) (↑(s x), 4)) -/ linarith
  --> ⊢ … ≤ ∑ c, 757 * dg (xc u) (↑(s c.1), c.2) * (1 + (if c.2 = 4 then 1 else 0) * 1)
  refine sum_le_sum fun ⟨j, c⟩ _ => ?_
  --> x✝¹ : ι × Fin 5;  j : ι;  c : Fin 5;  x✝ : (j, c) ∈ univ
  --> ⊢ ∑ i, KL (fun x => as s x (j, c)) u (s i) ≤ 757 * dg (xc u) (↑(s (j, c).1), (j, c).2) * (1 + (if (j, c).2 = 4 then 1 else 0) * 1)
  have o (k) : ∑ i, (if k = (s i).1 then 1 else 0 : ℝ) ≤ 1 := by simp +contextual [card_le_one]
  have : 0 ≤ dg (xc u) (s j, c) := ind_nn
  trans 757 * dg (xc u) (s j, c) * (∑ i, (if (s j).1 = s i then 1 else 0) + (if c = 4 then 1 else 0) * ∑ i, if (s j).1 + (1, 0) = (s i).1 then 1 else 0); swap; /-> ⊢ 757 * dg (xc u) (↑(s j), c) * ((∑ i, if ↑(s j) = ↑(s i) then 1 else 0) + (if c = 4 then 1 else 0) * ∑ i, if ↑(s j) + (1, 0) = ↑(s i) then 1 else 0) ≤ … -/ grw [o, o]
  --> ⊢ … ≤ 757 * dg (xc u) (↑(s j), c) * ((∑ i, if ↑(s j) = ↑(s i) then 1 else 0) + (if c = 4 then 1 else 0) * ∑ i, if ↑(s j) + (1, 0) = ↑(s i) then 1 else 0)
  rw [mul_sum, ← sum_add_distrib, mul_sum]; gcongr with i
  --> i : ι;  a✝ : i ∈ univ
  --> ⊢ KL (fun x => as s x (j, c)) u (s i) ≤ 757 * dg (xc u) (↑(s j), c) * ((if ↑(s j) = ↑(s i) then 1 else 0) + (if c = 4 then 1 else 0) * …)
  grw [KL, as_der, as_der, ← mul_add]; gcongr _ * ?_
  --> ⊢ ell (xc (Pi.single (s i) 1)) (↑(s (j, c).1), (j, c).2) ^ 2 + ell (xc (Pi.single (s i) Complex.I)) (↑(s (j, c).1), (j, c).2) ^ 2 ≤ (if ↑(s j) = ↑(s i) then 1 else 0) + …
  have e (z k) : xc (Pi.single (s i) z) k = if k = s i then z else 0 := by unfold xc; /-> ⊢ (if h : k ∈ Λ then Pi.single (s i) z ⟨k, h⟩ else 0) = if k = ↑(s i) then z else 0 -/ split_ifs <;> simp_all [Pi.single_apply, Subtype.ext_iff]
  have n : (s j).1 + (1, 0) ≠ (s j).1 := by simp
  simp only [ell, e]; generalize (s j).1 + (1, 0) = a at *; generalize (s j).1 = b at *; clear * - n
  --> a b : Z2;  n : a ≠ b
  --> ⊢ (dot (ep c) (if b = ↑(s i) then 1 else 0) + dot (eq c) (if a = ↑(s i) then 1 else 0)) ^ 2 + (dot (ep c) (if b = ↑(s i) then Complex.I else 0) + dot (eq c) (if a = ↑(s i) then Complex.I else 0)) ^ 2 ≤ (if b = ↑(s i) then 1 else 0) + (if c = 4 then 1 else 0) * if a = ↑(s i) then 1 else 0
  by_cases p : a = s i <;> by_cases q : b = s i; /-> p : a = ↑(s i);  q : b = ↑(s i) -/ grind
  --> p : a = ↑(s i);  q : ¬b = ↑(s i)
  all_goals fin_cases c <;> simp [p, q, ep, eq, dot]
variable (B : Finset ι)
def Sw (w : (Λ → ℂ) × (ι → ℂ)) := (Function.extend s (fun i => if i ∈ B then w.1 (s i) else w.2 i) w.1, fun i => if i ∈ B then w.2 i else w.1 (s i))
lemma Sw_eq {w w' : (Λ → ℂ) × (ι → ℂ)} (a : ∀ i, w'.2 i = if i ∈ B then w.2 i else w.1 (s i)) (b : ∀ i, w'.1 (s i) = if i ∈ B then w.1 (s i) else w.2 i) (c : ∀ k, (∀ i, s i ≠ k) → w'.1 k = w.1 k) : Sw s B w = w' := by
  unfold Sw; ext k <;> dsimp only; swap; /-> k : ι  ⊢ (if k ∈ B then w.2 k else w.1 (s k)) = w'.2 k -/ exact (a k).symm
  --> k : ↥Λ  ⊢ Function.extend (⇑s) (fun i => if i ∈ B then w.1 (s i) else w.2 i) w.1 k = w'.1 k
  by_cases h : ∃ i, s i = k
  --> h : ∃ i, s i = k
  · obtain ⟨i, rfl⟩ := h; /-> i : ι  ⊢ Function.extend (⇑s) (fun i => if i ∈ B then w.1 (s i) else w.2 i) w.1 (s i) = w'.1 (s i) -/ exact (s.injective.extend_apply _ _ _).trans (b i).symm
  --> h : ¬∃ i, s i = k
  exact (Function.extend_apply' _ _ _ h).trans (c k (not_exists.1 h)).symm
@[simp] lemma Sw1 (w i) : (Sw s B w).1 (s i) = if i ∈ B then w.1 (s i) else w.2 i := by simp only [Sw, s.injective.extend_apply]
@[simp] lemma Sw2 (w i) : (Sw s B w).2 i = if i ∈ B then w.2 i else w.1 (s i) := rfl
lemma Sw3 {k} (h : ∀ i, s i ≠ k) (w) : (Sw s B w).1 k = w.1 k := by simp only [Sw, Function.extend_apply' _ _ _ (not_exists.2 h)]
attribute [irreducible] Sw
lemma Sw_Sw (w) : Sw s B (Sw s B w) = w := Sw_eq s B (fun i => by split_ifs <;> simp [*]) (fun i => by split_ifs <;> simp [*]) fun k h => by simp [Sw3 s B h]
def SwL : (Λ → ℂ) × (ι → ℂ) →ₗ[ℝ] (Λ → ℂ) × (ι → ℂ) where
  toFun := Sw s B
  map_add' _ _ := Sw_eq s B (fun i => by split_ifs <;> simp [*]) (fun i => by split_ifs <;> simp [*]) fun k h => by simp [Sw3 s B h]
  map_smul' _ _ := Sw_eq s B (fun i => by split_ifs <;> simp [*]) (fun i => by split_ifs <;> simp [*]) fun k h => by simp [Sw3 s B h]
def XS (w : (Λ → ℂ) × (ι → ℂ)) (i : ι) := RL (s i) + (Sw s B w).2 i
def Bp (z : ι → ℂ) := ∏ i, b2 (z i)
lemma Bp_sm : Sm (Bp (ι := ι)) := contDiff_prod fun _ _ => by fun_prop
def FS (n : ℕ) (C : ℝ) (f : (Λ → ℂ) → ℝ) (w : (Λ → ℂ) × (ι → ℂ)) :=
  Bp w.2 ^ 2 * ((∑ i, (KL f w.1 (s i) + f w.1 ^ 2 * (Dg (xc w.1) (s i) * sb (w.2 i)))) / 80 + f w.1 ^ 2 * (2⁻¹ * En n cv (XS s B w) + C))
lemma slice {n b} (H : ∀ φ, Sm φ → Function.support φ ⊆ Gd (s ·) → 0 ≤ ∫ z, Dens n b φ z) {f : (Λ → ℂ) → ℝ} (sf : Sm f)
    (p : ∀ u, f u ≠ 0 → ∀ i, (i ∈ B → 1 ≤ Dg (xc u) (s i)) ∧ (i ∉ B → ∀ c, cos (as s u (i, c)) ≠ 0)) {v} (I : HI volume (FS s B n (-(n ^ 2 * b)) f) v) : 0 ≤ v := by
  let T (w : (Λ → ℂ) × (ι → ℂ)) := Sw s B (w.1, w.2 - fun i => RL (s i))
  have := Measure.prod.instIsAddHaarMeasure (volume : Measure (Λ → ℂ)) (volume : Measure (ι → ℂ))
  --> this : (volume.prod volume).IsAddHaarMeasure
  have m : MeasurePreserving T (volume.prod volume) volume := by
    have := (mp_invol (volume.prod volume) (SwL s B) (Sw_Sw s B)).comp ((MeasurePreserving.id volume).prod (measurePreserving_sub_right volume fun i => RL (s i)))
    --> this : MeasurePreserving (⇑(SwL s B) ∘ Prod.map id fun x => x - fun i => RL ↑(s i)) (volume.prod volume) (volume.prod volume)
    exact this
  replace I := I.comp m
  --> I : HI (volume.prod volume) (fun x => FS s B n (-(↑n ^ 2 * b)) f (T x)) v
  rw [← I.2, integral_prod _ I.1]; refine integral_nonneg_of_ae (I.1.prod_right_ae.mono fun h J => ?_)
  --> h : ↥Λ → ℂ;  J : Integrable (fun y => FS s B n (-(↑n ^ 2 * b)) f (T (h, y))) volume
  --> ⊢ 0 h ≤ (fun x => ∫ (y : ι → ℂ), FS s B n (-(↑n ^ 2 * b)) f (T (x, y))) h
  have sT : Sm fun z => T (h, z) := by
    have : Sm (Sw s B) := (SwL s B).toContinuousLinearMap.contDiff
    exact this.fun_comp (by fun_prop)
  let φ (z) := f (T (h, z)).1 * Bp (T (h, z)).2
  have sφ : Sm φ := by have := (sf.comp sT.fst).mul (Bp_sm.comp sT.snd); /-> this : ContDiff ℝ ↑⊤ fun x => (f ∘ fun x => (T (h, x)).1) x * (Bp ∘ fun x => (T (h, x)).2) x -/ exact this
  have X (z) : XS s B (T (h, z)) = z := by ext; simp only [XS, T, Sw_Sw]; /-> x✝ : ι  ⊢ RL ↑(s x✝) + (z - fun i => RL ↑(s i)) x✝ = z x✝ -/ simp
  have S : Function.support φ ⊆ Gd (s ·) := fun z k => by
    --> z : ι → ℂ;  k : z ∈ Function.support φ  ⊢ z ∈ Gd fun x => ↑(s x)
    obtain ⟨a, b⟩ := mul_ne_zero_iff.1 k; rw [← X z]; generalize T (h, z) = w at a b; replace a := p _ a; clear * - a b
    --> w : (↥Λ → ℂ) × (ι → ℂ);  b : Bp w.2 ≠ 0
    --> a : ∀ (i : ι), (i ∈ B → 1 ≤ Dg (xc w.1) ↑(s i)) ∧ (i ∉ B → ∀ (c : Fin 5), cos (as s w.1 (i, c)) ≠ 0)
    --> ⊢ XS s B w ∈ Gd fun x => ↑(s x)
    replace b (i) := (mul_ne_zero_iff.1 (prod_ne_zero_iff.1 b i (mem_univ _))).imp (bpp.2.1 _).2 (bpp.2.1 _).2
    --> b : ∀ (i : ι), |(w.2 i).re| ≤ 0.15 ∧ |(w.2 i).im| ≤ 0.15
    replace a (i h) := ell_le (u := xc w.1) (i := s i) ((a i).2 h)
    --> a : ∀ i ∉ B, |(xc w.1 ↑(s i)).re| ≤ 1.754 ∧ |(xc w.1 ↑(s i)).im| ≤ 1.649 ∧ (xc w.1 ↑(s i)).re - (xc w.1 (↑(s i) + (1, 0))).re ≤ 1.904
    have e (k : Λ) : xc w.1 k = w.1 k := dif_pos k.2
    simp only [e] at a; intro i; simp only [XS, add_sub_cancel_left, Sw2]; refine ⟨?_, ?_, fun j o => ?_⟩
    --> a : ∀ i ∉ B, |(w.1 (s i)).re| ≤ 1.754 ∧ |(w.1 (s i)).im| ≤ 1.649 ∧ (w.1 (s i)).re - (xc w.1 (↑(s i) + (1, 0))).re ≤ 1.904
    --> i : ι  ⊢ ‖if i ∈ B then w.2 i else w.1 (s i)‖ ≤ 3
    · split_ifs with h; /-> h : i ∈ B  ⊢ ‖w.2 i‖ ≤ 3 -/ exacts [nrm_le (b i).1 (b i).2, nrm_le (a i h).1 (a i h).2.1]
    --> a : ∀ i ∉ B, |(w.1 (s i)).re| ≤ 1.754 ∧ |(w.1 (s i)).im| ≤ 1.649 ∧ (w.1 (s i)).re - (xc w.1 (↑(s i) + (1, 0))).re ≤ 1.904
    --> i : ι  ⊢ |(if i ∈ B then w.2 i else w.1 (s i)).im| ≤ 1.649
    · split_ifs with h; /-> h : i ∈ B  ⊢ |(w.2 i).im| ≤ 1.649 -/ exacts [(b i).2.trans (by norm_num), (a i h).2.1]
    --> a : ∀ i ∉ B, |(w.1 (s i)).re| ≤ 1.754 ∧ |(w.1 (s i)).im| ≤ 1.649 ∧ (w.1 (s i)).re - (xc w.1 (↑(s i) + (1, 0))).re ≤ 1.904
    --> i j : ι;  o : ↑(s j) = ↑(s i) + (1, 0)
    --> ⊢ (RL ↑(s i) + if i ∈ B then w.2 i else w.1 (s i)).re + 5e-4 ≤ (RL ↑(s j) + if j ∈ B then w.2 j else w.1 (s j)).re
    have r : (RL (s j)).re = (RL (s i)).re + 1.9045 := by simp [o, RL, Lm, lt2]; /-> ⊢ 1.9045 * (↑(↑(s i)).1 + 1) + 0.95225 * ↑(↑(s i)).2 = 1.9045 * ↑(↑(s i)).1 + 0.95225 * ↑(↑(s i)).2 + 1.9045 -/ ring
    have ai := a i; rw [← o, e] at ai
    --> ai : i ∉ B → |(w.1 (s i)).re| ≤ 1.754 ∧ |(w.1 (s i)).im| ≤ 1.649 ∧ (w.1 (s i)).re - (w.1 (s j)).re ≤ 1.904
    have aj := a j; have bi := b i; have bj := b j; simp only [abs_le, Complex.add_re] at ai aj bi bj ⊢
    --> ai : i ∉ B → (-1.754 ≤ (w.1 (s i)).re ∧ (w.1 (s i)).re ≤ 1.754) ∧ (-1.649 ≤ (w.1 (s i)).im ∧ (w.1 (s i)).im ≤ 1.649) ∧ …
    --> aj : j ∉ B → (-1.754 ≤ (w.1 (s j)).re ∧ (w.1 (s j)).re ≤ 1.754) ∧ (-1.649 ≤ (w.1 (s j)).im ∧ (w.1 (s j)).im ≤ 1.649) ∧ (w.1 (s j)).re - (xc w.1 (↑(s j) + (1, 0))).re ≤ 1.904
    --> bi : (-0.15 ≤ (w.2 i).re ∧ (w.2 i).re ≤ 0.15) ∧ -0.15 ≤ (w.2 i).im ∧ (w.2 i).im ≤ 0.15
    --> bj : (-0.15 ≤ (w.2 j).re ∧ (w.2 j).re ≤ 0.15) ∧ -0.15 ≤ (w.2 j).im ∧ (w.2 j).im ≤ 0.15
    --> ⊢ (RL ↑(s i)).re + (if i ∈ B then w.2 i else w.1 (s i)).re + 5e-4 ≤ (RL ↑(s j)).re + (if j ∈ B then w.2 j else w.1 (s j)).re
    split_ifs with p q q; linarith; linarith [aj q]; linarith [ai p]; /-> p : i ∉ B;  q : j ∉ B  ⊢ (RL ↑(s i)).re + (w.1 (s i)).re + 5e-4 ≤ (RL ↑(s j)).re + (w.1 (s j)).re -/ linarith [ai p]
  refine (H φ sφ S).trans (integral_mono (HI_Dens n b sφ (.of_support_subset_isCompact (Gd_cpt _) S)).1 J fun z => ?_)
  --> z : ι → ℂ  ⊢ Dens n b φ z ≤ FS s B n (-(↑n ^ 2 * b)) f (T (h, z))
  obtain ⟨w, e⟩ : ∃ w, T (h, z) = w := ⟨_, rfl⟩
  suffices k : Kin φ z ≤ Bp w.2 ^ 2 * ∑ i, (KL f w.1 (s i) + f w.1 ^ 2 * (Dg (xc w.1) (s i) * sb (w.2 i))) by
    --> k : Kin φ z ≤ Bp w.2 ^ 2 * ∑ i, (KL f w.1 (s i) + f w.1 ^ 2 * (Dg (xc w.1) ↑(s i) * sb (w.2 i)))
    simp only [Dens, FS, X]; grw [k]; simp only [φ, e]; apply le_of_eq; /-> ⊢ 80⁻¹ * (Bp w.2 ^ 2 * ∑ i, (KL f w.1 (s i) + f w.1 ^ 2 * (Dg (xc w.1) ↑(s i) * sb (w.2 i)))) + 2⁻¹ * (En n cv z * (f w.1 * Bp w.2) ^ 2) - ↑n ^ 2 * b * (f w.1 * Bp w.2) ^ 2 = Bp w.2 ^ 2 * ((∑ i, (KL f w.1 (s i) + f w.1 ^ 2 * (Dg (xc w.1) ↑(s i) * sb (w.2 i)))) / 80 + f w.1 ^ 2 * (2⁻¹ * En n cv z + -(↑n ^ 2 * b))) -/ ring
  rw [mul_sum]; refine sum_le_sum fun i _ => ?_
  --> i : ι;  x✝ : i ∈ univ
  --> ⊢ (fderiv ℝ φ z) (Pi.single i 1) ^ 2 + (fderiv ℝ φ z) (Pi.single i Complex.I) ^ 2 ≤ Bp w.2 ^ 2 * …
  have L (t : ℝ) (v) : T (h, z + t • v) = w + t • Sw s B (0, v) := by
    rw [← e]; refine Eq.trans (congrArg (Sw s B) ?_) (((SwL s B).map_add _ _).trans (congrArg _ ((SwL s B).map_smul t _))); simp; /-> ⊢ (z + t • v - fun i => RL ↑(s i)) = (z - fun i => RL ↑(s i)) + t • v -/ abel
  have l (v) := line sφ z (Pi.single i v)
  --> l : ∀ (v : ℂ), HasDerivAt (fun t => φ (z + t • Pi.single i v)) ((fderiv ℝ φ z) (Pi.single i v)) 0
  generalize fderiv ℝ φ z = D at l ⊢; simp only [φ, L] at l
  --> D : (ι → ℂ) →L[ℝ] ℝ
  --> l : ∀ (v : ℂ), HasDerivAt (fun t => f (w + t • Sw s B (0, Pi.single i v)).1 * Bp (w + t • Sw s B (0, Pi.single i v)).2) (D (Pi.single i v)) 0
  --> ⊢ D (Pi.single i 1) ^ 2 + D (Pi.single i Complex.I) ^ 2 ≤ …
  have : 0 ≤ sb (w.2 i) := by unfold sb; /-> ⊢ 0 ≤ (deriv bp (w.2 i).re / bp (w.2 i).re) ^ 2 + (deriv bp (w.2 i).im / bp (w.2 i).im) ^ 2 -/ positivity
  clear * - this l p sf
  by_cases m : i ∈ B; swap
  --> m : i ∉ B
  · have e (v) : Sw s B (0, Pi.single i v) = (Pi.single (s i) v, 0) := by apply Sw_eq <;> intro j <;> simp [Pi.single_apply] <;> grind
    simp only [e, Prod.fst_add, Prod.snd_add, Prod.smul_mk, smul_zero, add_zero] at l
    --> l : ∀ (v : ℂ), HasDerivAt (fun t => f (w.1 + t • Pi.single (s i) v) * Bp w.2) (D (Pi.single i v)) 0
    simp only [(l _).unique ((line sf _ _).mul_const _), KL]; grw [← Dg_nn]; /-> ⊢ ((fderiv ℝ f w.1) (Pi.single (s i) 1) * Bp w.2) ^ 2 + ((fderiv ℝ f w.1) (Pi.single (s i) Complex.I) * Bp w.2) ^ 2 ≤ Bp w.2 ^ 2 * ((fderiv ℝ f w.1) (Pi.single (s i) 1) ^ 2 + (fderiv ℝ f w.1) (Pi.single (s i) Complex.I) ^ 2 + f w.1 ^ 2 * (0 * sb (w.2 i))) -/ linarith
  --> m : i ∈ B
  have e (v) : Sw s B (0, Pi.single i v) = (0, Pi.single i v) := by apply Sw_eq <;> intro j <;> simp [Pi.single_apply] <;> grind
  have k (t : ℝ) (v) : Bp (w.2 + t • (Pi.single i v : ι → ℂ)) = b2 (w.2 i + t • v) * ∏ j ∈ univ.erase i, b2 (w.2 j) := by
    rw [Bp, ← mul_prod_erase _ _ (mem_univ i)]; congr 1; simp; /-> ⊢ ∏ x ∈ univ.erase i, b2 ((w.2 + t • Pi.single i v) x) = ∏ j ∈ univ.erase i, b2 (w.2 j) -/ exact prod_congr rfl (by simp +contextual)
  simp only [e, Prod.fst_add, Prod.snd_add, Prod.smul_mk, smul_zero, add_zero, k] at l
  --> l : ∀ (v : ℂ), HasDerivAt (fun t => f w.1 * (b2 (w.2 i + t • v) * ∏ j ∈ univ.erase i, b2 (w.2 j))) (D (Pi.single i v)) 0
  simp only [(l _).unique (((b2_der _ _).mul_const _).const_mul _)]
  --> ⊢ (f w.1 * (b2 (w.2 i) * (deriv bp (w.2 i).re / bp (w.2 i).re * Complex.re 1 + deriv bp (w.2 i).im / bp (w.2 i).im * Complex.im 1) * ∏ j ∈ univ.erase i, b2 (w.2 j))) ^ 2 + (f w.1 * (b2 (w.2 i) * (deriv bp (w.2 i).re / bp (w.2 i).re * Complex.I.re + deriv bp (w.2 i).im / bp (w.2 i).im * Complex.I.im) * ∏ j ∈ univ.erase i, b2 (w.2 j))) ^ 2 ≤ …
  grw [← show 0 ≤ KL f w.1 (s i) by unfold KL; /-> ⊢ 0 ≤ (fderiv ℝ f w.1) (Pi.single (s i) 1) ^ 2 + (fderiv ℝ f w.1) (Pi.single (s i) Complex.I) ^ 2 -/ positivity]
  --> ⊢ … ≤ Bp w.2 ^ 2 * (0 + …)
  by_cases o : f w.1 = 0; /-> o : f w.1 = 0 -/ simp [o]
  --> o : ¬f w.1 = 0
  grw [← (p _ o i).1 m, Bp, ← mul_prod_erase _ _ (mem_univ i)]; simp [sb]; /-> ⊢ (f w.1 * (b2 (w.2 i) * (deriv bp (w.2 i).re / bp (w.2 i).re) * ∏ j ∈ univ.erase i, b2 (w.2 j))) ^ 2 + (f w.1 * (b2 (w.2 i) * (deriv bp (w.2 i).im / bp (w.2 i).im) * ∏ j ∈ univ.erase i, b2 (w.2 j))) ^ 2 ≤ (b2 (w.2 i) * ∏ j ∈ univ.erase i, b2 (w.2 j)) ^ 2 * (f w.1 ^ 2 * ((deriv bp (w.2 i).re / bp (w.2 i).re) ^ 2 + (deriv bp (w.2 i).im / bp (w.2 i).im) ^ 2)) -/ linarith
lemma variational (A : FU) {n b} (H : ∀ φ, Sm φ → Function.support φ ⊆ Gd (s ·) → 0 ≤ ∫ z, Dens n b φ z) (ins : ∀ i, Ins Λ 120 (s i)) {v}
    (V : UB μΩ (fun x => 2⁻¹ * En n cv fun i => RL (s i) + UU (s i) x) v) : n ^ 2 * b ≤ 80⁻¹ * ∑ _i : ι, (4⁻¹ * kinB + 757 * (pbad + prel) + pbad * 662) + v := by
  obtain ⟨c, mp⟩ := mp_Ph (Λ := Λ) A
  --> c : ℝ;  mp : MeasurePreserving Ph (G2 ↥Λ) (wd fun u => c * gp (Wh A u))
  obtain ⟨f, sf, mp, df⟩ : ∃ f, Sm f ∧ MeasurePreserving Ph (G2 Λ) (wd f) ∧ ∀ u v, fderiv ℝ f u v = f u * (-scr A v (Wh A u) / 2) := by
    have sf : Sm fun u : Λ → ℂ => c * gp (Wh A u) := contDiff_const.mul (gp_sm.comp (Wh_sm A))
    exact ⟨_, sf, mp, fun u v => ((line sf u v).unique ((gp_der A u v).const_mul c)).trans (by ring)⟩
  have si : (fun i => (s i).1).Injective := Subtype.val_injective.comp s.injective
  let r (p : Ω1) := (fun k : Λ => p.1 k, fun k : Λ => p.2 k)
  have mr : MeasurePreserving r μ1 (G2 Λ) := (mp_fin γ Subtype.val_injective).prod (mp_fin γ Subtype.val_injective)
  have fm := sf.continuous.measurable; have bm := (Bp_sm (ι := ι)).continuous.measurable
  --> fm : Measurable f;  bm : Measurable Bp
  let Ξ (x : Ω0) := (Ph (r x.1), fun i => x.2 (s i))
  have M : MeasurePreserving Ξ μ0 (wd fun w => f w.1 * Bp w.2) := by
    rw [← wd_prod fm bm]; unfold Bp; rw [← wd_pi ι hi_b2.1]; /-> ⊢ MeasurePreserving Ξ μ0 ((wd f).prod (Measure.pi fun x => wd b2)) -/ exact (mp.comp mr).prod (mp_fin _ si)
  have push {G v} (m : Measurable G) (h : UB μ0 (fun x => G (Ξ x)) v) : UB volume (fun w => (f w.1 * Bp w.2) ^ 2 * G w) v := (ub_wd (by fun_prop)).1 (by
    --> V : UB μΩ (fun x => 2⁻¹ * En n cv fun i => RL ↑(s i) + UU (↑(s i)) x) v✝;  G : (↥Λ → ℂ) × (ι → ℂ) → ℝ
    --> m : Measurable G;  h : UB μ0 (fun x => G (Ξ x)) v  ⊢ UB (wd fun w => f w.1 * Bp w.2) G v
    rw [← M.2]; /-> ⊢ UB (Measure.map Ξ μ0) G v -/ exact ⟨(integrable_map_measure m.aestronglyMeasurable M.aemeasurable).2 h.1, (integral_map M.aemeasurable m.aestronglyMeasurable).trans_le h.2⟩)
  have one : HI volume (fun w : (Λ → ℂ) × (ι → ℂ) => (f w.1 * Bp w.2) ^ 2) 1 := by
    have k (c) := push (G := fun _ => c) (by fun_prop) (HI.const c).ub
    --> k : ∀ (c : ℝ), UB volume (fun w => (f w.1 * Bp w.2) ^ 2 * c) c
    have a := k 1; have b := (k (-1)).2; simp [integral_neg] at a b; /-> H : ∀ (φ : (ι → ℂ) → ℝ), ContDiff ℝ (↑⊤) φ → … → 0 ≤ ∫ (z : ι → ℂ), Dens n b✝ φ z;  a : UB volume (fun w => (f w.1 * Bp w.2) ^ 2) 1;  b : 1 ≤ ∫ (a : (↥Λ → ℂ) × (ι → ℂ)), (f a.1 * Bp a.2) ^ 2 -/ exact ⟨a.1, a.2.antisymm b⟩
  have loc (p i k) (h : WC.near 1 (s i) k) : xc (Ph (r p)) k = uf p k := by
    have e (f : Z2 → ℝ) (a) (m : a ∈ range 81) : xt (fun k : Λ => f k) (k + of a) = f (k + of a) := xt_mem _ ⟨_, ins i _ (by clear * - h m; /-> a : ℕ;  m : a ∈ range 81  ⊢ near 120 (↑(s i)) (k + of a) -/ nearby)⟩
    rw [xc, dif_pos (ins i k (by clear * - h; nearby))]; /-> ⊢ Ph (r p) ⟨k, ⋯⟩ = uf p k -/ simp +contextual only [Ph, uf, sh, cn, r, e]
  have le (p i c) : ell (xc (Ph (r p))) (s i, c) = ell (uf p) (s i, c) := by rw [ell, loc p i, loc p i, ell] <;> simp [WC.near]
  obtain ⟨C, hC⟩ : ∃ C, ∀ z : ι → ℂ, 0 ≤ 2⁻¹ * En n cv z + C := by
    obtain ⟨C, h⟩ := bgp_cv n
    --> C : ℝ;  h : ∀ (z : ℂ), ‖bgp n cv z‖ ≤ C
    refine ⟨∑ _i : ι, C - bb n cv / 2, fun z => ?_⟩
    --> z : ι → ℂ  ⊢ 0 ≤ 2⁻¹ * En n cv z + (∑ _i, C - bb n cv / 2)
    have : 0 ≤ PS cv z := by unfold PS cv; /-> ⊢ 0 ≤ ∑ i, ∑ j ∈ univ.erase i, ‖z i - z j‖⁻¹ -/ positivity
    unfold En; /-> ⊢ 0 ≤ 2⁻¹ * (PS cv z - 2 * ∑ i, bgp n cv (z i) + bb n cv) + (∑ _i, C - bb n cv / 2) -/ linarith [sum_le_sum (s := univ) fun i _ => le_of_abs_le (h (z i))]
  have xm (k) := (xc_sm (Λ := Λ) k).continuous.measurable
  --> xm : ∀ (k : Z2), Measurable fun u => xc u k
  have Em (B) : Measurable fun w => En n cv (XS s B w) := by
    have : Measurable (Sw s B) := (SwL s B).continuous_of_finiteDimensional.measurable
    unfold En PS XS; /-> ⊢ Measurable fun w => ∑ i, ∑ j ∈ univ.erase i, cv (RL ↑(s i) + (Sw s B w).2 i - (RL ↑(s j) + (Sw s B w).2 j)) - 2 * ∑ i, bgp n cv (RL ↑(s i) + (Sw s B w).2 i) + bb n cv -/ fun_prop
  have ts := th_sm (as_sm s) univ; have tm (S) : Measurable fun w : (Λ → ℂ) × (ι → ℂ) => th (as s w.1) univ S := (ts S).continuous.measurable.comp measurable_fst
  --> ts : ∀ (S : Finset (ι × Fin 5)), ContDiff ℝ ↑⊤ fun x => th (as s x) univ S
  have U1 := push (G := fun w => ∑ S : Finset (ι × Fin 5), (2⁻¹ * En n cv (XS s (S.image (·.1)) w) + C) * th (as s w.1) univ S ^ 2) (v := v + C) (Finset.measurable_sum _ fun S _ => (((Em _).const_mul _).add_const _).mul ((tm S).pow_const 2)) (by
    --> ⊢ UB μ0 (fun x => ∑ S, (2⁻¹ * En n cv (XS s (image (fun x => x.1) S) (Ξ x)) + C) * th (as s (Ξ x).1) univ S ^ 2) (v + C)
    have V := V.add (HI.const C).ub
    --> V : UB μΩ (fun x => (2⁻¹ * En n cv fun i => RL ↑(s i) + UU (↑(s i)) x) + C) (v + C)
    refine UB.ae ⟨V.1.integral_prod_left, (integral_prod _ V.1).symm.trans_le V.2⟩ ?_
    --> ⊢ (fun x => ∫ (y : Z2 × Fin 5 → ℝ), (2⁻¹ * En n cv fun i => RL ↑(s i) + UU ↑(s i) (x, y)) + C ∂IP (Z2 × Fin 5) un) =ᵐ[μ0] fun x => …
    have : ∀ᵐ z ∂wd b2, cl z = z := (ae_withDensity_iff (by fun_prop)).2 (ae_of_all _ fun z h => by
      --> z : ℂ;  h : ENNReal.ofReal (b2 z ^ 2) ≠ 0  ⊢ cl z = z
      have := (mul_ne_zero_iff.1 (show b2 z ≠ 0 by simpa using h)).imp (bpp.2.1 _).2 (bpp.2.1 _).2
      --> this : |z.re| ≤ 0.15 ∧ |z.im| ≤ 0.15
      simp only [abs_le] at this; /-> this : (-0.15 ≤ z.re ∧ z.re ≤ 0.15) ∧ -0.15 ≤ z.im ∧ z.im ≤ 0.15 -/ simp [cl, this])
    filter_upwards [ae_all_iff.2 fun k : Z2 => ((measurePreserving_eval_infinitePi (fun _ => wd b2) k).comp (measurePreserving_snd (μ := μ1))).quasiMeasurePreserving.ae this] with x h
    --> x : Ω0;  h : ∀ (i : Z2), cl ((Function.eval i ∘ Prod.snd) x) = (Function.eval i ∘ Prod.snd) x
    --> ⊢ ∫ (y : Z2 × Fin 5 → ℝ), (2⁻¹ * En n cv fun i => RL ↑(s i) + UU ↑(s i) (x, y)) + C ∂IP (Z2 × Fin 5) un = ∑ S, (2⁻¹ * En n cv (XS s (image (fun x => x.1) S) (Ξ x)) + C) * th (as s (Ξ x).1) univ S ^ 2
    refine ((coins (si.prodMap Function.injective_id) _ _).cg (fun y => ?_) rfl).2
    --> y : Z2 × Fin 5 → ℝ
    --> ⊢ 2⁻¹ * En n cv (XS s (image (fun x => x.1) {c | Int.fract (y (Prod.map (fun i => ↑(s i)) id c)) < sin (as s (Ξ x).1 c) ^ 2}) (Ξ x)) + C = …
    congr 3; ext i; replace h : cl (x.2 (s i)) = x.2 (s i) := h _
    --> i : ι  ⊢ XS s … (Ξ x) i = RL ↑(s i) + UU ↑(s i) (x, y)
    have e : Ph (r x.1) (s i) = uf x.1 (s i) := (dif_pos (s i).2).symm.trans (loc x.1 i (s i) (by simp [WC.near]))
    simp [XS, UU, Ξ, h, e, as, coin, al, le])
  --> U1 : UB volume (fun w => (f w.1 * Bp w.2) ^ 2 * ∑ S, (2⁻¹ * En n cv (XS s (image (fun x => x.1) S) w) + C) * th (as s w.1) univ S ^ 2) (v + C)
  have Wm (v) : Measurable fun w : (Λ → ℂ) × (ι → ℂ) => scr A v (Wh A w.1) :=
    Measurable.comp (g := scr A v) (by unfold scr; fun_prop) ((Wh_sm (Λ := Λ) A).continuous.measurable.comp measurable_fst)
  have U2 := push (G := fun w => 80⁻¹ * ∑ i, (4⁻¹ * (scr A (Pi.single (s i) 1) (Wh A w.1) ^ 2 + scr A (Pi.single (s i) .I) (Wh A w.1) ^ 2) + 757 * (Dg (xc w.1) (s i) + dg (xc w.1) (s i, 4)) + Dg (xc w.1) (s i) * sb (w.2 i)))
    (v := 80⁻¹ * ∑ _i : ι, (4⁻¹ * kinB + 757 * (pbad + prel) + pbad * 662)) (by
    --> ⊢ Measurable fun w => 80⁻¹ * ∑ i, (4⁻¹ * (scr A (Pi.single (s i) 1) (Wh A w.1) ^ 2 + scr A (Pi.single (s i) Complex.I) (Wh A w.1) ^ 2) + 757 * (Dg (xc w.1) ↑(s i) + dg (xc w.1) (↑(s i), 4)) + Dg (xc w.1) ↑(s i) * sb (w.2 i))
    refine .const_mul (Finset.measurable_sum _ fun i _ => .add (.add (.const_mul (.add ((Wm _).pow_const 2) ((Wm _).pow_const 2)) _) ?_) ?_) _ <;> unfold Dg dg ell dot <;> fun_prop) (by
    --> ⊢ UB μ0 (fun x => 80⁻¹ * ∑ i, (4⁻¹ * (scr A (Pi.single (s i) 1) (Wh A (Ξ x).1) ^ 2 + scr A (Pi.single (s i) Complex.I) (Wh A (Ξ x).1) ^ 2) + 757 * (Dg (xc (Ξ x).1) ↑(s i) + dg (xc (Ξ x).1) (↑(s i), 4)) + Dg (xc (Ξ x).1) ↑(s i) * sb ((Ξ x).2 i))) (80⁻¹ * …)
    refine .mul (.sum _ fun i _ => ?_) _
    --> i : ι;  x✝ : i ∈ univ  ⊢ UB μ0 (fun x => … + …) …
    have d := ub_Dg A (s i); have e := ub_sb.comp (measurePreserving_eval_infinitePi (fun _ : Z2 => wd b2) (s i))
    --> d : UB μ1 (fun p => Dg (uf p) ↑(s i)) pbad
    --> e : UB (Measure.infinitePi fun x => wd b2) (fun x => sb (Function.eval (↑(s i)) x)) 662
    simp only [Ξ, Wh_Ph, Dg, dg, le]
    --> ⊢ UB μ0 (fun x => 4⁻¹ * (scr A (Pi.single (s i) 1) (r x.1) ^ 2 + scr A (Pi.single (s i) Complex.I) (r x.1) ^ 2) + 757 * (∑ c, ind (wl c) (ell (uf x.1) (↑(s i), c)) + ind (wl 4) (ell (uf x.1) (↑(s i), 4))) + (∑ c, ind (wl c) (ell (uf x.1) (↑(s i), c))) * sb (x.2 ↑(s i))) …
    exact (((((ub_scr A (ins i)).comp mr).mul 4⁻¹).add ((d.add (ub_dg A (s i))).mul 757)).comp measurePreserving_fst).add ⟨d.1.mul_prod e.1,
      (integral_prod_mul (fun p => Dg (uf p) (s i)) fun z : Z2 → ℂ => sb (z (s i))).trans_le (mul_le_mul d.2 e.2 (by unfold sb; positivity) ((integral_nonneg fun _ => Dg_nn).trans d.2))⟩)
  --> U2 : UB volume (fun w => (f w.1 * Bp w.2) ^ 2 * (80⁻¹ * ∑ i, (4⁻¹ * (scr A (Pi.single (s i) 1) (Wh A w.1) ^ 2 + scr A (Pi.single (s i) Complex.I) (Wh A w.1) ^ 2) + 757 * (Dg (xc w.1) ↑(s i) + dg (xc w.1) (↑(s i), 4)) + Dg (xc w.1) ↑(s i) * sb (w.2 i)))) (80⁻¹ * ∑ _i, (4⁻¹ * kinB + 757 * (pbad + prel) + pbad * 662))
  have U := U2.add U1
  let F (S : Finset (ι × Fin 5)) := FS s (S.image (·.1)) n C fun u => th (as s u) univ S * f u
  have F0 (S w) : 0 ≤ F S w := by have := hC (XS s (S.image (·.1)) w); simp only [F, FS, KL, Dg, dg, ind, sb]; /-> this : 0 ≤ 2⁻¹ * En n cv (XS s (image (fun x => x.1) S) w) + C  ⊢ (long) -/ positivity
  have Fm (S) : Measurable (F S) := by 
    have t := ((tm S).mul (fm.comp measurable_fst)).pow_const 2
    --> t : Measurable fun x => ((fun w => th (as s w.1) univ S) * f ∘ Prod.fst) x ^ 2
    refine .mul (by fun_prop) (.add (.div_const (Finset.measurable_sum _ fun i _ => .add ?_ (t.mul ?_)) _) (t.mul (((Em _).const_mul _).add_const _)))
    --> i : ι;  x✝ : i ∈ univ  ⊢ Measurable fun w => KL (fun u => th (as s u) univ S * f u) w.1 (s i)
    unfold KL; fun_prop; unfold Dg dg ell dot; /-> i : ι;  x✝ : i ∈ univ  ⊢ Measurable fun w => (∑ c, ind (wl (↑(s i), c).2) ((ep (↑(s i), c).2).re * (xc w.1 (↑(s i), c).1).re + (ep (↑(s i), c).2).im * (xc w.1 (↑(s i), c).1).im + ((eq (↑(s i), c).2).re * (xc w.1 ((↑(s i), c).1 + (1, 0))).re + (eq (↑(s i), c).2).im * (xc w.1 ((↑(s i), c).1 + (1, 0))).im))) * sb (w.2 i) -/ fun_prop
  have im (u v) := ims (as_sm s) sf u v univ; simp only [powerset_univ] at im
  --> im : ∀ (u v : ↥Λ → ℂ), ∑ x, th (as s u) univ x ^ 2 = 1 ∧ ∑ x, (fderiv ℝ (fun x_1 => th (as s x_1) univ x * f x_1) u) v ^ 2 = (fderiv ℝ f u) v ^ 2 + f u ^ 2 * ∑ c, (fderiv ℝ (fun x => as s x c) u) v ^ 2
  replace U := U.mono (k := (∑ S, F S ·)) (fun w => by
    --> w : (↥Λ → ℂ) × (ι → ℂ)
    --> ⊢ ∑ S, F S w ≤ (f w.1 * Bp w.2) ^ 2 * (80⁻¹ * ∑ i, (4⁻¹ * (scr A (Pi.single (s i) 1) (Wh A w.1) ^ 2 + scr A (Pi.single (s i) Complex.I) (Wh A w.1) ^ 2) + 757 * (Dg (xc w.1) ↑(s i) + dg (xc w.1) (↑(s i), 4)) + Dg (xc w.1) ↑(s i) * sb (w.2 i))) + (f w.1 * Bp w.2) ^ 2 * ∑ S, (2⁻¹ * En n cv (XS s (image (fun x => x.1) S) w) + C) * th (as s w.1) univ S ^ 2
    have k := as_kin s w.1; rw [sum_comm] at k
    --> k : ∑ y, ∑ x, KL (fun x_1 => as s x_1 x) w.1 (s y) ≤ ∑ i, 757 * (Dg (xc w.1) ↑(s i) + dg (xc w.1) (↑(s i), 4))
    simp only [F, FS, KL, mul_pow, sum_add_distrib, ← mul_sum, ← sum_div, sum_comm (s := (univ : Finset (Finset (ι × Fin 5)))) (t := (univ : Finset ι)), (im _ _).2, ← sum_mul, (im _ 0).1, df, div_pow, neg_sq] at k ⊢
    --> k : ∑ x, ∑ x_1, (fderiv ℝ (fun x => as s x x_1) w.1) (Pi.single (s x) 1) ^ 2 + ∑ x, ∑ x_1, (fderiv ℝ (fun x => as s x x_1) w.1) (Pi.single (s x) Complex.I) ^ 2 ≤ 757 * (∑ x, Dg (xc w.1) ↑(s x) + ∑ x, dg (xc w.1) (↑(s x), 4))
    --> ⊢ (long)
    simp only [← mul_rotate (2⁻¹ * _ + C), ← sum_mul]
    linear_combination (f w.1 * Bp w.2) ^ 2 / 80 * k) (fun _ => sum_nonneg fun _ _ => F0 _ _) (Finset.measurable_sum _ fun S _ => Fm S)
  --> U : UB volume (fun x => ∑ S, F S x) (80⁻¹ * ∑ _i, (4⁻¹ * kinB + 757 * (pbad + prel) + pbad * 662) + (v + C))
  have one := one.cg (k := fun w => ∑ S, th (as s w.1) univ S ^ 2 * (f w.1 * Bp w.2) ^ 2) (fun w => by rw [← sum_mul, (im _ 0).1, one_mul]) rfl
  --> one : HI volume (fun w => ∑ S, th (as s w.1) univ S ^ 2 * (f w.1 * Bp w.2) ^ 2) 1
  have I (S) := (U.mono (fun w => single_le_sum (fun _ _ => F0 _ w) (mem_univ S)) (F0 S) (Fm S)).hi.sub
    ((one.ub.mono (fun w => single_le_sum (fun _ _ => by positivity) (mem_univ S)) (fun _ => by positivity) (by fun_prop)).hi.mul (n ^ 2 * b + C))
  --> I : ∀ (S : Finset (ι × Fin 5)), HI volume (fun x => F S x - (↑n ^ 2 * b + C) * (th (as s x.1) univ S ^ 2 * (f x.1 * Bp x.2) ^ 2)) ((∫ (x : (↥Λ → ℂ) × (ι → ℂ)), F S x) - (↑n ^ 2 * b + C) * ∫ (x : (↥Λ → ℂ) × (ι → ℂ)), th (as s x.1) univ S ^ 2 * (f x.1 * Bp x.2) ^ 2)
  have := (sum_nonneg fun S _ => slice s (S.image (·.1)) H ((ts S).mul sf) (fun u h i => by
    --> S : Finset (ι × Fin 5);  x✝ : S ∈ univ;  u : ↥Λ → ℂ;  h : th (as s u) univ S * f u ≠ 0;  i : ι
    --> ⊢ (i ∈ image (fun x => x.1) S → 1 ≤ Dg (xc u) ↑(s i)) ∧ (i ∉ image (fun x => x.1) S → ∀ (c : Fin 5), cos (as s u (i, c)) ≠ 0)
    have h := prod_ne_zero_iff.1 (left_ne_zero_of_mul h)
    --> h : ∀ a ∈ univ, (if a ∈ S then sin (as s u a) else cos (as s u a)) ≠ 0
    refine ⟨fun m => ?_, fun m c => ?_⟩
    --> m : i ∈ image (fun x => x.1) S  ⊢ 1 ≤ Dg (xc u) ↑(s i)
    · obtain ⟨c, k, rfl⟩ := mem_image.1 m; have := h c (mem_univ _); rw [if_pos k] at this; /-> mp✝ : MeasurePreserving Ph (G2 ↥Λ) (wd fun u => c✝ * gp (Wh A u));  c : ι × Fin 5;  k : c ∈ S;  m : c.1 ∈ image (fun x => x.1) S;  this : sin (as s u c) ≠ 0  ⊢ 1 ≤ Dg (xc u) ↑(s c.1) -/ exact Dg_ge (u := xc u) (c := (s c.1, c.2)) this
    --> mp✝ : MeasurePreserving Ph (G2 ↥Λ) (wd fun u => c✝ * gp (Wh A u));  m : i ∉ image (fun x => x.1) S
    --> c : Fin 5  ⊢ cos (as s u (i, c)) ≠ 0
    have := h (i, c) (mem_univ _); rwa [if_neg fun k => m (mem_image_of_mem _ k)] at this) ((I S).cg (fun w => by simp only [F, FS]; ring) rfl)).trans
    ((HI.sum univ fun S _ => I S).le (U.hi.sub (one.mul (n ^ 2 * b + C))) fun w => by rw [sum_sub_distrib, mul_sum])
  --> this : 0 ≤ (∫ (x : (↥Λ → ℂ) × (ι → ℂ)), ∑ S, F S x) - (↑n ^ 2 * b + C) * 1
  linarith only [this, U.2]
end
theorem upper (A : FU) : ¬Claim upB := fun h => by
  --> ⊢ False
  obtain ⟨m, a, p, z⟩ := ((anti h).and (((tendsto_id.const_mul_atTop' two_pos).eventually (pot A)).and (eventually_gt_atTop 0))).exists
  --> m : ℕ
  --> a : ∀ (φ : (Fin ((2 * m) ^ 2) → ℂ) → ℝ), ContDiff ℝ (↑⊤) φ → Function.support φ ⊆ Gd (site m) → 0 ≤ ∫ (z : Fin ((2 * m) ^ 2) → ℂ), Dens (2 * m) (40 * upB) φ z
  --> p : ∀ (s : Fin ((2 * id m) ^ 2) ↪ Z2), Finset.map s univ = Sq (2 * id m) → UB μΩ (fun x => 2⁻¹ * En (2 * id m) cv fun i => RL (s i) + UU (s i) x) (↑(2 * id m) ^ 2 * (potB + 1e-6))
  --> z : 0 < m
  obtain ⟨Λ, ins⟩ : ∃ Λ, ∀ i, Ins Λ 120 (site m i) := ⟨Icc (-120 : ℤ) (2 * m + 120) ×ˢ Icc (-120 : ℤ) (2 * m + 120), fun i k h => by
    --> i : Fin ((2 * m) ^ 2);  k : Z2;  h : near 120 (site m i) k
    --> ⊢ k ∈ Icc (-120) (2 * ↑m + 120) ×ˢ Icc (-120) (2 * ↑m + 120)
    obtain ⟨q, r, a⟩ := site_sp i; unfold WC.near at h; simp; /-> h : k.1 - (site m i).1 ≤ 120 ∧ (site m i).1 - k.1 ≤ 120 ∧ k.2 - (site m i).2 ≤ 120 ∧ (site m i).2 - k.2 ≤ 120;  q r : ℕ;  a : q < 2 * m ∧ r < 2 * m ∧ ↑i = 2 * m * q + r ∧ (↑i < (2 * m) ^ 2 / 2 ↔ q < m) ∧ (site m i).1 = ↑r ∧ (q < m ∧ (site m i).2 = 2 * ↑q ∨ m ≤ q ∧ (site m i).2 = 2 * ↑q - 2 * ↑m + 1)  ⊢ (-120 ≤ k.1 ∧ k.1 ≤ 2 * ↑m + 120) ∧ -120 ≤ k.2 ∧ k.2 ≤ 2 * ↑m + 120 -/ omega⟩
  dsimp only [id] at p
  --> p : ∀ (s : Fin ((2 * m) ^ 2) ↪ Z2), Finset.map s univ = Sq (2 * m) → UB μΩ (fun x => 2⁻¹ * En (2 * m) cv fun i => RL (s i) + UU (s i) x) (↑(2 * m) ^ 2 * (potB + 1e-6))
  replace p := p _ (site_im m)
  --> p : UB μΩ (fun x => 2⁻¹ * En (2 * m) cv fun i => RL ({ toFun := site m, inj' := ⋯ } i) + UU ({ toFun := site m, inj' := ⋯ } i) x) (↑(2 * m) ^ 2 * (potB + 1e-6))
  obtain ⟨s, e⟩ : ∃ s : Fin ((2 * m) ^ 2) ↪ Λ, ∀ i, site m i = s i := ⟨⟨fun i => ⟨site m i, ins i _ (by simp [WC.near])⟩, fun i j h => site_inj m (congrArg Subtype.val h)⟩, fun _ => rfl⟩
  simp only [Function.Embedding.coeFn_mk, e] at p ins; rw [funext e] at a
  --> a : ∀ (φ : (Fin ((2 * m) ^ 2) → ℂ) → ℝ), ContDiff ℝ (↑⊤) φ → (Function.support φ ⊆ Gd fun x => ↑(s x)) → …
  --> p : UB μΩ (fun x => 2⁻¹ * En (2 * m) cv fun i => RL ↑(s i) + UU (↑(s i)) x) (↑(2 * m) ^ 2 * (potB + 1e-6))
  --> ins : ∀ (i : Fin ((2 * m) ^ 2)), Ins Λ 120 ↑(s i)
  have := variational s A a ins p
  --> this : ↑(2 * m) ^ 2 * (40 * upB) ≤ 80⁻¹ * ∑ _i, (4⁻¹ * kinB + 757 * (pbad + prel) + pbad * 662) + ↑(2 * m) ^ 2 * (potB + 1e-6)
  simp only [sum_const, card_univ, Fintype.card_fin, nsmul_eq_mul, id, Nat.cast_pow] at this
  --> this : ↑(2 * m) ^ 2 * (40 * upB) ≤ 80⁻¹ * (↑(2 * m) ^ 2 * …) + ↑(2 * m) ^ 2 * (potB + 1e-6)
  linarith only [this, mul_lt_mul_of_pos_left A.fin (by positivity : 0 < ((2 * m : ℕ) : ℝ) ^ 2)]
end WC
end
end

theorem main : Facts → Claim (-0.02490282) ∧ ¬Claim (-0.0243169) := by
  rintro ⟨a0, a1, a2, a3, a4, a5, a6, a7, a8, a9, a10, a11, a12, a13, b0, b1, b2, b3, b4, b5, -⟩
  --> a0 : (∀ e < Numerics.nE, 0 < Numerics.ea e ∧ Numerics.fc 1 e = 0) ∧ 0 < Numerics.nE ∧ ∑ e ∈ Finset.range Numerics.nE, Numerics.fc 2 e = 1
  --> a1 : 0 < Numerics.jt 0 ∧ ∀ m < Numerics.nJ, Numerics.jt m ≤ Numerics.jt (m + 1)
  --> a2 : Numerics.sc 0 = 1 ∧ Numerics.sc 1 = 80 ∧ 0 < Numerics.sc 3
  --> a3 : Numerics.knot 0 = 0 ∧ Numerics.knot 1 = 0 ∧ Numerics.knot (Numerics.nK + 2) = 1 ∧ ∀ p < Numerics.nK + 3, Numerics.knot p ≤ Numerics.knot (p + 1)
  --> a4 : (∀ P < 3, Numerics.grid (Numerics.first P) = 0 ∧ Numerics.tl (Numerics.first P + (Numerics.nI P + 1)) = 1 ∧ (∀ i < Numerics.nI P + 1, Numerics.tl (Numerics.first P + i) = 0) ∧ ∀ i < Numerics.nI P + 2 - P / 2, Numerics.pr (Numerics.first P + i) = P ∧ Numerics.first P + i < Numerics.first 3) ∧ Numerics.grid (Numerics.first 2 + (Numerics.nI 2 + 1)) = 1
  --> a7 : ∀ P < 3, ∀ m < Numerics.nM P, Numerics.acode P (Numerics.aslot P (Numerics.fa (Numerics.cd P m))) = Numerics.fa (Numerics.cd P m) ∧ Numerics.acode P (Numerics.aslot P (Numerics.fb (Numerics.cd P m))) = Numerics.fb (Numerics.cd P m) ∧ Numerics.fa (Numerics.cd P m) ≠ 9
  --> a8 : ∀ P < 2, ∀ m < Numerics.nM P, Numerics.fn (Numerics.cd P m) = 0 ∨ P = 0 ∧ Numerics.fa (Numerics.cd P m) = 1 ∧ Numerics.fn (Numerics.cd P m) = 1 ∨ Numerics.ld P (Numerics.fa (Numerics.cd P m)) = 0
  --> a9 : (∀ P < 2, 0 < Numerics.grid (Numerics.first P + (Numerics.nI P + 1)) ∧ ∀ e < Numerics.nE + (1 - P) * Numerics.nJ, e < P ∨ 7 ≤ (Numerics.ex P e - ↑P * Numerics.ex P 0) * Numerics.grid (Numerics.first P + (Numerics.nI P + 1)) ^ 2) ∧ ∀ m < Numerics.nM 1, Numerics.fa (Numerics.cd 1 m) ≠ 10 ∧ Numerics.fb (Numerics.cd 1 m) = 9
  --> a10 : 8 ≤ Numerics.grid (Numerics.first 0 + (Numerics.nI 0 + 1))
  --> a12 : ∀ I < Numerics.first 3, ∀ t < 2, ∀ p < Numerics.nS (Numerics.pr I), ∀ q < Numerics.nS (Numerics.pr I), ∀ e < 2, Numerics.psd (Numerics.dim (Numerics.pr I)) fun u v => if u < e * Numerics.nR (Numerics.pr I) ∨ v < e * Numerics.nR (Numerics.pr I) then ↑(if u = v then 1 else 0) else Numerics.entry I t e p q u v
  --> a13 : 40 * Numerics.lowB ≤ Numerics.sc 2 - 5 * Numerics.sc 3 - (1 - 1 / 524288 - 1e-9) / √Real.pi * (Numerics.jt 0 + 1 / (1.9045 * (0.95225 * √3)) * Real.pi / Numerics.jt 0 + 1e-9) - 9 / 1048576 - 6e-9
  --> b0 : ∀ k < 361, 0 < Numerics.eig k ∧ Numerics.trq k 8 ≤ Numerics.eig k ^ 8 ∧ 0 < Numerics.vr k 0 ∧ 0 < Numerics.vr k 1 ∧ (4 * Numerics.eig k) ^ 2 ≤ Numerics.vr k 2
  --> b1 : Numerics.tq 0 = 0 ∧ (∀ m < Numerics.nT 1, 0 ≤ Numerics.tq m ∧ Numerics.tq m < Numerics.tq (m + 1)) ∧ Numerics.nT 0 ≤ Numerics.nT 1 ∧ Numerics.tq (Numerics.nT 0) ≤ 0.4 ∧ 0 < Numerics.tq (Numerics.nT 1)
  --> b2 : ∀ k < 361, 0 < Numerics.cut k ∧ 0 < Numerics.cap k ∧ (1 ≤ Numerics.cap k ∧ Numerics.cut k ≤ Numerics.cap k ∨ √Real.pi / 2 ≤ Numerics.cap k * √(max (|Numerics.Rx k| - 1.904) 0 ^ 2 + max (|Numerics.Ry k| - 1.8) 0 ^ 2))
  --> b3 : ∀ v < 2, ∑ a ∈ Finset.range 81, |Numerics.fl (v + 1) a| + 1e-3 ≤ 2 * |Numerics.fl (v + 1) 40| ∧ √(∑ k ∈ Finset.range 11881, (↑(if k = 5940 then 1 else 0) - Numerics.icv (v + 1) (v + 1) k) ^ 2) ≤ 1e-13
  --> b4 : ∑ a ∈ Finset.range 81, |Numerics.fl 0 a| ≤ 1 ∧ (∀ a < 81, ∑ b ∈ Finset.range 81, |Numerics.Qs a b| ≤ 1) ∧ Numerics.inm 1 ≤ 10 ∧ √(∑ k ∈ Finset.range 11881, (Numerics.icv 0 1 k - Numerics.icv 2 0 k) ^ 2) ≤ 1e-13
  --> b5 : Numerics.potB + (Numerics.kinB / 4 + 662 * Numerics.pbad + 757 * (Numerics.pbad + Numerics.prel)) / 80 + 1e-6 < 40 * Numerics.upB
  exact ⟨WC.lower ⟨a0, a1, a2, a3, a4, a5, a6, a7, a8, a9, a10, a11, a12, a13⟩, WC.upper ⟨b0, b1, b2, b3, b4, b5⟩⟩
```
